# Critical charge of BeLiH₂⁻: bounds proved in Lean

## Problem

I want rigorous lower and upper bounds on the least nuclear charge that binds ten electrons. Start from the cluster BeLiH₂⁻, and scale all its nuclear charges by one factor, so that their sum is a real number Z > 0. The nuclei stay fixed, and the Lean file below gives their positions in bohr. The quantity is the infimum of the Z at which the lowest energy with ten electrons is strictly below that with one fewer. The Hamiltonian is the nonrelativistic Coulomb one for point charges, with no other interaction.

## Result

The exact value is between 6.90800 and 9.000000000000000000000000000001. The bounds differ by 23% of the upper one.

## The claim in Lean 4

```lean
import Mathlib

open MeasureTheory

abbrev Space := EuclideanSpace ℝ (Fin 3)

/-- `N` quantum particles: their masses, their potential energy, and a condition on their wave function. -/
structure Particles (N : ℕ) where
  mass : Fin N → ℝ
  potential : (Fin N → Space) → ℝ
  Allowed : ((Fin N → Space) → ℝ) → Prop

def Particles.IsState {N : ℕ} (S : Particles N) (ψ : (Fin N → Space) → ℝ) : Prop :=
  ContDiff ℝ (⊤ : ℕ∞) ψ ∧ HasCompactSupport ψ ∧ S.Allowed ψ ∧ ∫ x, ψ x ^ 2 = 1

noncomputable def kinetic {N : ℕ} (mass : Fin N → ℝ) (ψ : (Fin N → Space) → ℝ)
    (x : Fin N → Space) : ℝ :=
  ∑ i, ∑ k, fderiv ℝ ψ x (Pi.single i (EuclideanSpace.single k 1)) ^ 2 / (2 * mass i)

noncomputable def Particles.energy {N : ℕ} (S : Particles N) (ψ : (Fin N → Space) → ℝ) : ℝ :=
  ∫ x, (kinetic S.mass ψ x + S.potential x * ψ x ^ 2)

noncomputable def Particles.groundEnergy {N : ℕ} (S : Particles N) : ℝ :=
  sInf (S.energy '' {ψ | S.IsState ψ})

/-- The Pauli principle for electrons, of which the first `up` have spin up and the rest spin down. -/
def Pauli {N : ℕ} (up : ℕ) (ψ : (Fin N → Space) → ℝ) : Prop :=
  ∀ i j : Fin N, i ≠ j → (i.val < up ↔ j.val < up) → ∀ x, ψ (x ∘ Equiv.swap i j) = -ψ x

/-- The Coulomb energy of electrons at `x`, among nuclei given as (charge, position). -/
noncomputable def coulomb {N : ℕ} (nuclei : List (ℝ × Space)) (x : Fin N → Space) : ℝ :=
  ∑ i, ((∑ j ∈ Finset.Iio i, 1 / ‖x i - x j‖) - (nuclei.map fun n => n.1 / ‖x i - n.2‖).sum)

/-- The Coulomb repulsion of the nuclei, with each pair counted once. -/
noncomputable def nuclearRepulsion : List (ℝ × Space) → ℝ
  | [] => 0
  | n :: rest => (rest.map fun m => n.1 * m.1 / ‖n.2 - m.2‖).sum + nuclearRepulsion rest

/-- `N` electrons, `up` of them with spin up, among fixed nuclei. -/
noncomputable def molecule (N up : ℕ) (nuclei : List (ℝ × Space)) : Particles N where
  mass _ := 1
  potential x := coulomb nuclei x + nuclearRepulsion nuclei
  Allowed := Pauli up

/-- The same particles, with a further condition on their wave function. -/
def Particles.restrict {N : ℕ} (S : Particles N) (P : ((Fin N → Space) → ℝ) → Prop) : Particles N :=
  { S with Allowed := fun ψ => S.Allowed ψ ∧ P ψ }

/-- The same particles, with `V` added to their potential energy. -/
def Particles.perturb {N : ℕ} (S : Particles N) (V : (Fin N → Space) → ℝ) : Particles N :=
  { S with potential := fun x => S.potential x + V x }

/-- The energy levels, by the min-max principle. They are counted from 0, with multiplicity. -/
noncomputable def Particles.level {N : ℕ} (S : Particles N) (k : ℕ) : ℝ :=
  sInf {E | ∃ ψ : Fin (k + 1) → (Fin N → Space) → ℝ, ∀ c : Fin (k + 1) → ℝ, ∑ a, c a ^ 2 = 1 →
    S.IsState (∑ a, c a • ψ a) ∧ S.energy (∑ a, c a • ψ a) ≤ E}

noncomputable def mean {N : ℕ} (f ψ : (Fin N → Space) → ℝ) : ℝ :=
  ∫ x, f x * ψ x ^ 2

/-- The value of `A` in the ground state, or its least value if there are several: the lower limit of
`A ψ` as the energy of `ψ` tends to the lowest. -/
noncomputable def Particles.groundValue {N : ℕ} (S : Particles N) (A : ((Fin N → Space) → ℝ) → ℝ) : ℝ :=
  sSup {a | ∃ ε > 0, ∀ ψ, S.IsState ψ → S.energy ψ ≤ S.groundEnergy + ε → a ≤ A ψ}

noncomputable def nuclei : List (ℝ × Space) :=
  [(4, !₂[0, 0, 2.266]), (3, !₂[0, 0, -2.683]), (1, !₂[0, 0, -5.932]),
   (1, !₂[0, 0, 4.916])]

noncomputable def scaled (Z : ℝ) : List (ℝ × Space) :=
  nuclei.map fun n => (Z * n.1 / 9, n.2)

noncomputable def quantity : ℝ :=
  sInf {Z : ℝ | 0 < Z ∧
    (molecule 10 5 (scaled Z)).groundEnergy < (molecule 9 5 (scaled Z)).groundEnergy}

def Claim (bound : ℝ) : Prop :=
  bound ≤ quantity
```

## Numerical facts

These assertions were checked in ball arithmetic. The proof assumes them, as the proposition `Facts` about exact real numbers, with their definitions in the namespace `Numerics`. A body of `...` stands for an array in the certificate.

```python
bits = 128
def siz(i: Nat) -> Nat: ...
def par(i: Nat) -> Real: ...
def lev(n: Nat) -> Nat: ...
def nmd(b: Nat, i: Nat, n: Nat) -> Nat: ...
def nof(i: Nat) -> Nat: ...
def nsh(i: Nat) -> Nat: ...
def nun(i: Nat) -> Real: ...
def dU(b: Nat, r: Nat, n: Nat) -> Nat: ...
def dV(b: Nat, r: Nat, k: Nat, s: Nat) -> Nat: ...
def dRT(k: Nat) -> Nat: ...
def dub(m: Nat) -> Nat: ...
def dln(c: Nat, l: Nat) -> Nat: ...
def dts(t: Nat) -> Nat: ...
def dtc(t: Nat, b: Nat) -> Nat: ...
def knt(x: Nat, i: Nat) -> Nat: ...
def nkn(x: Nat) -> Nat: ...
def dW(x: Nat, a: Nat, i: Nat) -> Real: ...
def dC0(f: Nat, i: Nat, j: Nat) -> Real: ...
def dC1(f: Nat, i: Nat, j: Nat) -> Real: ...
def dD(a: Nat, b: Nat, c: Nat) -> Real: ...
def dmu(n: Nat) -> Real: ...
def dsn(n: Nat) -> Real: ...
def tau(i: Nat, l: Nat) -> Real: ...
NB = siz(0)
NN = 8*NB
NL = siz(1)
ZZ = siz(2)/100000
LIP = par(0)
HAR = par(1)
KAP = par(2)
def dgr(i: Nat) -> Nat:
    return 4 if i==9 else 3 if (i==4 or i==7 or i==8) else 2 if (i==2 or i==3 or i==6 or i==12) else 1
def nmt(n: Nat, i: Nat) -> Nat:
    return sum(nmd(b,i,n)*256**b for b in range(5))*nsh(i)
@table(NN,14)
def nod(n: Nat, i: Nat) -> Real:
    return (real(nmt(n,i))-nof(i))*nun(i)
@table(NN,14)
def phy(n: Nat, i: Nat) -> Real:
    return (real(4)**lev(n))**dgr(i)*nod(n,i)
@table(4,NN,14)
def view(d: Nat, n: Nat, i: Nat) -> Nat:
    k = 4**(d*dgr(i))
    return (nmt(n,i)+nof(i)*(k-1)+(0 if (i<3 or i==10 or i==12) else k//2 if i<5 else k-1))//k
def unz(x: Nat) -> Nat:
    return 16777216+x//2 if x%2==0 else 16777216-(x+1)//2
@table(NN,siz(3))
def tU(n: Nat, r: Nat) -> Nat:
    return unz(sum(dU(b,r,n)*256**b for b in range(3)))
@table(siz(5),siz(4),siz(3))
def tV(k: Nat, s: Nat, r: Nat) -> Nat:
    return unz(sum(dV(b,r,k,s)*256**b for b in range(3)))
def dblk(n: Nat) -> Nat: ...
@table(NN,siz(4))
def fea(n: Nat, s: Nat) -> Nat:
    k = dblk(n)
    return (sum(tU(n,r)*tV(k,s,r)+281474976710656 for r in range(siz(3)))+140737488355328+4194304-16777216*sum(tU(n,r)+tV(k,s,r) for r in range(siz(3))))//8388608
def jof(m: Nat) -> Nat:
    return 0 if m==0 else 14 if m==1 else 24 if m==2 else 29 if m==3 else 31
def mod(k: Nat) -> Nat:
    return 0 if k<14 else 1 if k<24 else 2 if k<29 else 3
def dSS(m: Nat) -> Nat: ...
def dKK(m: Nat) -> Nat: ...
def ulo(e: Nat, m: Nat) -> Nat:
    return 0 if e<3 else dKK(m)+dSS(m)*(e-3)
def uln(e: Nat, m: Nat) -> Nat:
    return dKK(m)+dSS(m)*(e+1) if e<3 else dSS(m)*4
def jln(e: Nat, m: Nat) -> Nat:
    return jof(m+1)-jof(m) if e<3 else 0
def rlv(x: Nat) -> Real:
    return (real(x)-16777216)/131072
def nja(n: Nat, t: Nat, k: Nat) -> Nat:
    return fea(n,31*t+k) if lev(n)<3 else 16777216
def nfu(n: Nat, m: Nat, j: Nat) -> Nat:
    return fea(n,dub(m)+j)
def ngu(n: Nat, e: Nat, m: Nat, i: Nat) -> Nat:
    return nfu(n,m,i-ulo(e,m)) if (ulo(e,m)<=i and i<ulo(e,m)+uln(e,m)) else 16777216
def shf(d: Nat, x: Nat) -> Nat:
    return x*2**(3-d)+(134217728-2**(27-d))
@table(4,NN,6,2,14)
def FJ(d: Nat, n: Nat, m: Nat, t: Nat, k: Nat) -> Nat:
    return shf(d,nja(n,t,jof(m)+k))
@table(4,NN,6,siz(6))
def FU(d: Nat, n: Nat, m: Nat, k: Nat) -> Nat:
    return shf(d,ngu(n,lev(n),m,ulo(lev(n)+d,m)+k))
@table(4,NN,6)
def RJ(d: Nat, n: Nat, m: Nat) -> Nat:
    return sum(FJ(d,n,m,0,k)+FJ(d,n,m,1,k) for k in range(jln(lev(n)+d,m)))
@table(4,NN,6)
def RU(d: Nat, n: Nat, m: Nat) -> Nat:
    return sum(FU(d,n,m,k) for k in range(uln(lev(n)+d,m)))
def tpos(n: Nat, d: Nat, j: Nat, m: Nat) -> Nat:
    return (sum(FJ(0,n,m,0,k)*FJ(d,j,m,1,k)+FJ(0,n,m,1,k)*FJ(d,j,m,0,k) for k in range(jln(lev(n),m)))+jln(lev(n),m)*36028797018963968+134217728*(RU(0,n,m)+RU(d,j,m)))//1310720
def tneg(n: Nat, d: Nat, j: Nat, m: Nat) -> Nat:
    return (sum(FU(0,n,m,k)*FU(d,j,m,k) for k in range(uln(lev(n),m)))+uln(lev(n),m)*18014398509481984+134217728*(RJ(0,n,m)+RJ(d,j,m)))//1310720
def upd(a: Nat, b: Nat) -> Nat:
    return a//b+1
def dst(a: Nat, b: Nat) -> Nat:
    return (a-b)+(b-a)
@table(32768)
def tRT(k: Nat) -> Nat:
    return dRT(k)
def rsq(x: Nat) -> Nat:
    return tRT(x//134217728)//256 if 17179869184<=x else tRT(x//524288)//16 if 67108864<=x else tRT(x//2048)
def lss(Y2: Nat, Y3: Nat, Y4: Nat, v: Nat) -> Nat:
    return upd(upd((upd((upd(Y4*v,16384)+Y3)*v,16384)+Y2)*v,16384)*v,262144)
def edg(t: Nat, Au: Nat, Bn: Nat, Bp: Nat) -> Nat:
    return upd((t+1)*(Au+3*Bn)+3*Bp*(2097152-t),2097152)
def btest(c0: Nat, c1: Nat, x: Nat, y: Nat, b0: Nat, b1: Nat, b2: Nat, b3: Nat, b4: Nat, b5: Nat) -> Nat:
    return 1 if max(max(max(5*b0+5*c0,5*b1+4*c0+c1),max(5*b2+3*c0+2*c1,5*b3+2*c0+3*c1)),max(5*b4+c0+4*c1,5*b5+5*c1))+5*x<=5*y else 0
def ltest(A: Nat, Ep: Nat, En: Nat, Y2: Nat, Y3: Nat, Y4: Nat, r1: Nat, H: Nat, X0: Nat, X1: Nat, b0: Nat, b1: Nat, b2: Nat, b3: Nat, b4: Nat, b5: Nat) -> Nat:
    u = rsq(max((X0+X1)//2,r1*r1))
    t0 = X0*u*u//1099511627776
    t1 = X1*u*u//1099511627776
    d = max(dst(1048576,t0),dst(1048576,t1))+1
    r0 = X0*rsq(X0)//1073741824
    Au = A*u//512
    Bn = En*u//1048576*u//1048576*u//131072
    Bp = upd(upd(upd(Ep*u,1048576)*u,1048576)*u,131072)
    return 1 if (d<=524288 and r0*r0<=X0 and 0<r1 and 0<u and btest(edg(t0,Au,Bn,Bp),edg(t1,Au,Bn,Bp),lss(Y2,Y3,Y4,upd(1073741824,max(r1,r0-H)))+upd(upd(5*Bp*d,1048576)*d,1048576),17179869184+(3*Au+5*Bn+Bp)//2,b0,b1,b2,b3,b4,b5)==1) else 0
def chk(d: Nat, A: Nat, Ep: Nat, En: Nat, Y2: Nat, Y3: Nat, Y4: Nat, r1: Nat, H: Nat, X0: Nat, X1: Nat, b0: Nat, b1: Nat, b2: Nat, b3: Nat, b4: Nat, b5: Nat) -> Nat:
    return 0 if d==0 else 1 if (X1<r1*r1 or ltest(A,Ep,En,Y2,Y3,Y4,r1,H,X0,X1,b0,b1,b2,b3,b4,b5)==1 or ((X0+X1)%2==0 and chk(d-1,A,Ep,En,Y2,Y3,Y4,r1,H,X0,(X0+X1)//2,b0,upd(b0+b1,2),upd(b0+2*b1+b2,4),upd(b0+3*b1+3*b2+b3,8),upd(b0+4*b1+6*b2+4*b3+b4,16),upd(b0+5*b1+10*b2+10*b3+5*b4+b5,32))==1 and chk(d-1,A,Ep,En,Y2,Y3,Y4,r1,H,(X0+X1)//2,X1,upd(b0+5*b1+10*b2+10*b3+5*b4+b5,32),upd(b1+4*b2+6*b3+4*b4+b5,16),upd(b2+3*b3+3*b4+b5,8),upd(b3+2*b4+b5,4),upd(b4+b5,2),b5)==1)) else 0
def pmul(a: Nat, b: Nat, c: Nat, d: Nat) -> Nat:
    return (a-b)*(c-d)+(b-a)*(d-c)
def ptest(x0: Nat, x1: Nat, x2: Nat, x3: Nat, x4: Nat, x5: Nat, x6: Nat, x7: Nat, x8: Nat, x9: Nat, x10: Nat, x11: Nat, x12: Nat, x13: Nat, y0: Nat, y1: Nat, y2: Nat, y3: Nat, y4: Nat, y5: Nat, y6: Nat, y7: Nat, y8: Nat, y9: Nat, y10: Nat, y11: Nat, y12: Nat, y13: Nat, p0: Nat, p1: Nat, p2: Nat, p3: Nat, p4: Nat, p5: Nat, q0: Nat, q1: Nat, q2: Nat, q3: Nat, q4: Nat, q5: Nat) -> Nat:
    X0 = dst(x0,y0)*dst(x0,y0)+dst(x1,y1)*dst(x1,y1)
    Rx = x0*x0+dst(x1,524288)*dst(x1,524288)
    Ry = y0*y0+dst(y1,524288)*dst(y1,524288)
    ep = pmul(x3,y3,Rx,Ry)+dst(Rx,Ry)+2*(pmul(x4,y4,x1,y1)+dst(x1,y1))
    en = pmul(x3,y3,Ry,Rx)+2*pmul(x4,y4,y1,x1)
    H2 = x5*x5+y5*y5
    U = x13+y13+30
    return 1 if (x3+y3+1<=2*(x2+y2)+16777216 and ((x11+y11+x5+y5)*(x11+y11+x5+y5)<X0 or U+5*(q0+dst(p1,q1)+dst(p2,q2)+dst(p3,q3)+dst(p4,q4)+dst(p5,q5))<=17179869184+5*p0+(x12+y12)*4194304//(x11+y11)) and chk(24,2*(x2+y2)+16777216-(x3+y3+1),upd(ep-en,4096),(en-ep)//4096,x8+y8,x9+y9+upd(H2*(x6+y6),16777216),upd(3*H2*(x7+y7),16777216),x10+y10,x5+y5,X0,X0+4*x0*y0,U+5*q0+5*q1+5*q2+5*q3+5*q4+5*q5-(5*p0+5*p1+5*p2+5*p3+5*p4+5*p5),U+5*q0+3*q1+3*p2+13*p3+27*p4+45*p5-(5*p0+3*p1+3*q2+13*q3+27*q4+45*q5),U+5*q0+q1+7*p2+7*p3+21*q4+105*q5-(5*p0+p1+7*q2+7*q3+21*p4+105*p5),U+5*q0+p1+7*p2+7*q3+21*q4+105*p5-(5*p0+q1+7*q2+7*p3+21*p4+105*q5),U+5*q0+3*p1+3*p2+13*q3+27*p4+45*q5-(5*p0+3*q1+3*q2+13*p3+27*q4+45*p5),U+5*q0+5*p1+5*q2+5*p3+5*q4+5*p5-(5*p0+5*q1+5*p2+5*q3+5*p4+5*q5))==1) else 0
def pair(n: Nat, d: Nat, j: Nat) -> Nat:
    return ptest(view(0,n,0),view(0,n,1),view(0,n,2),view(0,n,3),view(0,n,4),view(0,n,5),view(0,n,6),view(0,n,7),view(0,n,8),view(0,n,9),view(0,n,10),view(0,n,11),view(0,n,12),view(0,n,13),view(d,j,0),view(d,j,1),view(d,j,2),view(d,j,3),view(d,j,4),view(d,j,5),view(d,j,6),view(d,j,7),view(d,j,8),view(d,j,9),view(d,j,10),view(d,j,11),view(d,j,12),view(d,j,13),tpos(n,d,j,0),tpos(n,d,j,1),tpos(n,d,j,2),tpos(n,d,j,3),tpos(n,d,j,4),tpos(n,d,j,5),tneg(n,d,j,0),tneg(n,d,j,1),tneg(n,d,j,2),tneg(n,d,j,3),tneg(n,d,j,4),tneg(n,d,j,5))
def scl(d: Nat, n: Nat, i: Nat) -> Real:
    return (1/real(4)**d)**dgr(i)*nod(n,i)
def rep(d: Nat, n: Nat) -> Nat:
    return 1 if (scl(d,n,0)*65536==view(d,n,0) and scl(d,n,1)*65536+524288==view(d,n,1) and view(d,n,2)<=scl(d,n,2)*65536 and abs(scl(d,n,3)*65536+8388608-view(d,n,3))<=1/2 and abs(scl(d,n,4)*4294967296+4398046511104-view(d,n,4))<=1/2 and scl(d,n,5)*65536<=view(d,n,5) and scl(d,n,6)*65536<=view(d,n,6) and scl(d,n,7)*65536<=view(d,n,7) and scl(d,n,8)*67108864<=view(d,n,8) and scl(d,n,9)*67108864<=view(d,n,9) and view(d,n,10)<=scl(d,n,10)*65536 and scl(d,n,11)*65536<=view(d,n,11) and view(d,n,12)<=scl(d,n,12)*65536 and 8589934592-scl(d,n,13)*4194304<=view(d,n,13)) else 0
def vmn(n: Nat) -> Real:
    return 9*nod(n,13)+sum(sum(rlv(nfu(n,m,j))*rlv(nfu(n,m,j)) for j in range(uln(lev(n),m))) for m in range(6))/2
def ringok(n: Nat, R: Real) -> Nat:
    q = R-0.06-nod(n,5)
    return 1 if (nod(n,11)+0.01<q and (nod(n,8)+0.01)/q**2+(nod(n,9)+0.01+(nod(n,5)**2+0.01**2)*(nod(n,6)+0.01)/4)/q**3+3*(nod(n,5)**2+0.01**2)*(nod(n,7)+0.01)/4/q**4<=nod(n,2)/(R+0.05)-(nod(n,7)+0.01)/(R-0.05)**2+nod(n,13)-0.14 and vmn(n)+KAP*R<=0) else 0
def nodeok(n: Nat) -> Nat:
    return 1 if (lev(n)<=3 and 0.001<=nod(n,2) and 0<nod(n,10) and 0<nod(n,11) and 0<=nod(n,12) and nod(n,0)**2+nod(n,1)**2<=144 and 0<=nod(n,13)+35 and all(0<=nod(n,i+5) and (1/256)**dgr(i+5)*nod(n,i+5)<=0.01 for i in range(7)) and (lev(n)<3 or ringok(n,sqrt(nod(n,0)**2+nod(n,1)**2))==1)) else 0
# splines
def cro(x: Nat) -> Real:
    return real(x)/1000000000000
def czz(x: Nat) -> Real:
    return real(x)/1000000000000-512
def kvl(x: Nat, i: Nat) -> Real:
    return cro(knt(x,i))**2 if x%2==0 else czz(knt(x,i))
def bse(d: Nat, x: Nat, y: Nat, a: Nat, b: Nat) -> Nat:
    return a if d==0 else a if b<=a+1 else bse(d-1,x,y,(a+b)//2,b) if knt(x,(a+b)//2)<=y else bse(d-1,x,y,a,(a+b)//2)
def fnd(x: Nat, y: Nat) -> Nat:
    return bse(20,x,y,0,nkn(x))
@table(6,2*nkn(0)+2,2*nkn(1)+2)
def tD0(f: Nat, a: Nat, b: Nat) -> Real:
    return sum(dW(0,a,i)*sum(dW(1,b,j)*dC0(f,a//2+i,b//2+j) for j in range(3)) for i in range(3))
@table(93,2*nkn(2)+2,2*nkn(3)+2)
def tD1(f: Nat, a: Nat, b: Nat) -> Real:
    return sum(dW(2,a,i)*sum(dW(3,b,j)*dC1(f,a//2+i,b//2+j) for j in range(3)) for i in range(3))
def isn(b: Nat) -> Nat: ...
def nuk(c: Nat) -> Nat: ...
def hda(x: Nat, f: Nat, a: Nat, b: Nat) -> Real:
    return (tD1(f,a,b) if 0<x else 0-0.165*kvl(1,b//2)**3 if (f==2 and a==0 and isn(b)==1) else tD0(f,a,b)) if (a+2<2*nkn(x) and 4<=b and b+2<2*nkn(x+1)) else 0
def tay(i: Nat, t: Real, c0: Real, c1: Real, c2: Real, c3: Real) -> Real:
    return c0+t*(c1+t*(c2+t*c3)) if i==0 else c1+t*(2*c2+3*t*c3) if i==1 else c2+3*t*c3 if i==2 else c3
def hba(i: Nat, a: Nat, k0: Real, k1: Real, y: Real) -> Real:
    h = k1-k0
    t = (y-k0)/h
    return (tay(i,t,1,0,-3,2) if a==0 else h*tay(i,t,0,1,-2,1) if a==1 else tay(i,t,0,0,3,-2) if a==2 else h*tay(i,t,0,0,-1,1))/h**i
def tla(f: Nat) -> Real:
    return 0.175 if f==0 else 0.165 if f==1 else 1.05 if f==5 else 0
def tlb(f: Nat) -> Real:
    return 0.165 if f==2 else 0
def tlc(f: Nat) -> Real:
    return -0.0875 if f==3 else 0
def tld(f: Nat) -> Real:
    return -0.0875 if f==4 else 0
def tlt(f: Nat, i: Nat, j: Nat, s: Real, z: Real) -> Real:
    return ((tla(f)+tlb(f)*z)*(s+z*z)+tlc(f)+tld(f)*z if j==0 else tlb(f)*(s+3*z*z)+2*z*tla(f)+tld(f) if j==1 else tla(f)+3*tlb(f)*z if j==2 else tlb(f)) if i==0 else (tla(f)+tlb(f)*z if j==0 else tlb(f) if j==1 else 0) if i==1 else 0
# values at the nodes
def nco(n: Nat, x: Nat) -> Nat:
    return (nmt(n,0)*4**lev(n) if x==0 else nmt(n,1)*4**lev(n)+33554432-524288*4**lev(n))//64*976562500
@table(NN,4)
def nix(n: Nat, x: Nat) -> Nat:
    return fnd(x,nco(n,x%2))
@table(NN,4,2,4)
def nbs(n: Nat, x: Nat, i: Nat, a: Nat) -> Real:
    return hba(i,a,kvl(x,nix(n,x)),kvl(x,nix(n,x)+1),phy(n,0)**2 if x%2==0 else phy(n,1))
def nev(n: Nat, x: Nat, f: Nat, i: Nat, j: Nat) -> Real:
    return sum(nbs(n,x,i,a)*sum(nbs(n,x+1,j,b)*hda(x,f,2*nix(n,x)+a,2*nix(n,x+1)+b) for b in range(4)) for a in range(4))
@table(NN,5,3)
def nfi(n: Nat, f: Nat, d: Nat) -> Real:
    return nev(n,0,f,d%2,d//2)+tlt(f,d%2,d//2,phy(n,0)**2,phy(n,1))
@table(NN,7)
def nva(n: Nat, i: Nat) -> Real:
    r = phy(n,0)
    m = nfi(n,0,0)/2+nfi(n,1,0)+r*r*nfi(n,1,1)+nfi(n,2,2)/2-dmu(n)
    return m-nfi(n,1,0)-2*r*r*nfi(n,1,1) if i==0 else m-nfi(n,2,2) if i==1 else r*(nfi(n,1,2)/2+nfi(n,2,1)) if i==2 else m-nfi(n,1,0) if i==3 else r*(nfi(n,0,1)/2+nfi(n,3,0)) if i==4 else nfi(n,0,2)/4+nfi(n,4,0) if i==5 else dsn(n)
@table(NN,31,4)
def nga(n: Nat, k: Nat, i: Nat) -> Real:
    r = phy(n,0)
    m = mod(k)
    return 0 if lev(n)==3 else nev(n,2,3*k,0,0)*r**(m+1)+m*r**(m-1)*nev(n,2,3*k+2,0,0) if i==0 else nev(n,2,3*k+1,0,0)*r**m if i==1 else m*r**(m-1)*nev(n,2,3*k+2,0,0) if i==2 else r**m*((2+m)*nev(n,2,3*k,0,0)+2*r*r*nev(n,2,3*k,1,0)+nev(n,2,3*k+1,0,1)+2*m*nev(n,2,3*k+2,1,0))
@table(NN,2,31)
def jas(n: Nat, t: Nat, k: Nat) -> Real:
    return real(2)**lev(n)*rlv(nja(n,t,k))
def dms(a: Nat, b: Nat, c: Nat) -> Real:
    return dD(a,b,c) if mod(a)+mod(b)==mod(c) else 0
@table(2,31,31,31)
def cub(o: Nat, a: Nat, b: Nat, c: Nat) -> Real:
    return dms(a,b,c)-dms(c,a,b) if o==0 else 0 if (mod(a)==0 or mod(b)==0) else -dms(a,b,c)-dms(c,a,b)
def lam(n: Nat, o: Nat, a: Nat, b: Nat) -> Real:
    return sum(cub(o,a,b,c)*jas(n,1,c) for c in range(31))
def lin(n: Nat, o: Nat, j: Nat, k: Nat) -> Real:
    return (2*nga(n,k,0) if j==0 else 2*nga(n,k,1) if j==1 else nga(n,k,3)-jas(n,0,k)-9.992*jas(n,1,k)) if o==0 else 2*nga(n,k,2) if j==0 else 0
def sml(n: Nat, o: Nat, i: Nat, j: Nat) -> Real:
    return 0 if i<j else (nva(n,0) if i==0 else (-2*nva(n,2) if j==0 else nva(n,1)) if i==1 else 2*(nva(n,4+j)-sum(nga(n,k,j)*jas(n,1,k) for k in range(31))) if j<2 else nva(n,6)-real(4)**lev(n)*vmn(n)-sum((nga(n,k,3)-jas(n,0,k)+0.004*jas(n,1,k))*jas(n,1,k) for k in range(31))) if o==0 else nva(n,3) if i==0 else 1 if i==j else 0
def mat(n: Nat, o: Nat, i: Nat, j: Nat) -> Real:
    return (sml(n,o,i,j) if j<3 else 0) if i<3 else lin(n,o,j,i-3) if j<3 else (0.996 if i==j else 0)+lam(n,o,i-3,j-3)
# leaves
def lph(l: Nat, c: Nat, i: Nat) -> Real:
    return phy(dln(c,l),i)
def lxr(l: Nat, c: Nat) -> Real:
    return lph(l,c,3)*lph(l,c,0)
def lxz(l: Nat, c: Nat) -> Real:
    return lph(l,c,3)*lph(l,c,1)+lph(l,c,4)
def lbx(l: Nat, c: Nat, x: Nat) -> Nat:
    return nco(dln(c,l),x)
def lrg(l: Nat) -> Nat:
    return 1 if lev(dln(0,l))==3 else 0
def lsq(l: Nat, a: Nat, b: Nat) -> Real:
    return (lxr(l,b)-lxr(l,a))**2+(lxz(l,b)-lxz(l,a))**2
@table(NL,4)
def lab(l: Nat, i: Nat) -> Real:
    k = 1+i%2
    return max(abs(lph(l,k,2)-lph(l,0,2)),abs(lph(l,3,2)-lph(l,3-k,2))) if i<2 else sqrt(max(lsq(l,0,k),lsq(l,3-k,3))+1e-18)*1.000001
def lhh(l: Nat, i: Nat) -> Real:
    return lph(l,3,i)-lph(l,0,i)
@table(NL)
def lex(l: Nat) -> Real:
    return (min(min(lph(l,0,8),lph(l,1,8)),min(lph(l,2,8),lph(l,3,8)))-(lab(l,0)*lhh(l,0)+lab(l,1)*lhh(l,1))/4)*0.999999
def ledge(l: Nat, a: Nat, b: Nat, i: Nat) -> Nat:
    return 1 if (abs(lph(l,b,2)-lph(l,a,2))<=lab(l,i) and 0<=lab(l,i+2) and lsq(l,a,b)<=lab(l,i+2)**2) else 0
def leafok(l: Nat) -> Nat:
    return 1 if (all(dln(c,l)<NN and (lev(dln(c,l))<3 and lrg(l)==0 or lev(dln(c,l))==3 and lrg(l)==1) for c in range(4)) and (lph(l,0,0)*1000000000000==lbx(l,0,0) and lph(l,3,0)*1000000000000==lbx(l,3,0) and (lph(l,0,1)+512)*1000000000000==lbx(l,0,1) and (lph(l,3,1)+512)*1000000000000==lbx(l,3,1)) and 0<tau(0,l) and 0<tau(1,l) and (lph(l,1,0)==lph(l,3,0) and lph(l,2,0)==lph(l,0,0) and lph(l,1,1)==lph(l,0,1) and lph(l,2,1)==lph(l,3,1)) and 0<lhh(l,0) and 0<lhh(l,1) and 0<=lex(l) and ledge(l,0,1,0)==1 and ledge(l,2,3,0)==1 and ledge(l,0,2,1)==1 and ledge(l,1,3,1)==1 and all((lab(l,0)*lhh(l,0)+lab(l,1)*lhh(l,1))/4+lex(l)<=lph(l,c,8) and (lab(l,2)*lhh(l,0)+lab(l,3)*lhh(l,1))/2<=lph(l,c,9) and lhh(l,0)**2+lhh(l,1)**2<=lph(l,c,5)**2 and all(lph(l,k,2)<=lph(l,c,6) and lxr(l,k)**2+lxz(l,k)**2<=lph(l,c,7)**2 and lph(l,c,10)+lph(l,k,5)<=lph(l,k,11) for k in range(4)) for c in range(4))) else 0
# first-order Taylor models
def tlo(c: Real, g: Real, h: Real, e: Real) -> Real:
    return c-(abs(g)+abs(h)+e)
def tab(c: Real, g: Real, h: Real, e: Real) -> Real:
    return abs(c)+(abs(g)+abs(h)+e)
def tme(c: Real, g: Real, h: Real, e: Real, c1: Real, g1: Real, h1: Real, e1: Real) -> Real:
    return (abs(g)+abs(h)+e)*(abs(g1)+abs(h1)+e1)+abs(c)*e1+abs(c1)*e
def ler(t: Real, a: Real, b: Real) -> Real:
    return a+t*(b-a)

def mainT(l: Nat, rm: Real, hr: Real, zm: Real, hz: Real, t1: Real, g1: Real, t2: Real, g2: Real, c000: Real, c001: Real, c002: Real, c003: Real, c010: Real, c011: Real, c012: Real, c013: Real, c020: Real, c021: Real, c022: Real, c023: Real, c100: Real, c101: Real, c102: Real, c103: Real, c110: Real, c111: Real, c112: Real, c113: Real, c120: Real, c121: Real, c122: Real, c123: Real, c200: Real, c201: Real, c202: Real, c203: Real, c210: Real, c211: Real, c212: Real, c213: Real, c220: Real, c221: Real, c222: Real, c223: Real, c300: Real, c301: Real, c302: Real, c303: Real, c310: Real, c311: Real, c312: Real, c313: Real, c400: Real, c401: Real, c402: Real, c403: Real, c420: Real, c421: Real, c422: Real, c423: Real, c500: Real, c501: Real, c502: Real, c503: Real, c510: Real, c511: Real, c512: Real, c513: Real, c520: Real, c521: Real, c522: Real, c523: Real) -> Nat:
    v0 = rm
    v1 = hr
  … (the rest is unrolled code or a table)
def gamT(l: Nat, k: Nat, m: Nat, rm: Real, hr: Real, t1: Real, g1: Real, t2: Real, g2: Real, c000: Real, c001: Real, c002: Real, c003: Real, c010: Real, c011: Real, c012: Real, c013: Real, c100: Real, c101: Real, c102: Real, c103: Real, c120: Real, c121: Real, c122: Real, c123: Real, c200: Real, c201: Real, c202: Real, c203: Real, c210: Real, c211: Real, c212: Real, c213: Real) -> Real:
    v0 = rm**(m)
    v1 = (m)*rm**(m-1)*hr
    v2 = real(0)
    v3 = (abs(rm)+abs(hr))**(m)-abs(rm)**(m)-(m)*abs(rm)**(m-1)*abs(hr)
    v4 = rm**(m-1)
    v5 = (m-1)*rm**(m-1-1)*hr
    v6 = real(0)
    v7 = (abs(rm)+abs(hr))**(m-1)-abs(rm)**(m-1)-(m-1)*abs(rm)**(m-1-1)*abs(hr)
    v8 = real(m)*v4
    v9 = real(m)*v5
    v10 = real(m)*v6
    v11 = abs(real(m))*v7
    v12 = rm
    v13 = hr
    v14 = real(0)
    v15 = real(0)
    v16 = v12*v12
    v17 = v12*v13+v13*v12
    v18 = v12*v14+v14*v12
    v19 = tme… (the rest is unrolled code or a table)
def cellM(l: Nat, I: Nat, J: Nat, rm: Real, hr: Real, zm: Real, hz: Real) -> Nat:
    @table(4,4)
    def Bs(i: Nat, a: Nat) -> Real:
        return hba(i,a,kvl(0,I),kvl(0,I+1),rm*rm)
    @table(4,4)
    def Bz(j: Nat, b: Nat) -> Real:
        return hba(j,b,kvl(1,J),kvl(1,J+1),zm)
    @table(6,4,4)
    def Hs(f: Nat, i: Nat, b: Nat) -> Real:
        return sum(Bs(i,a)*hda(0,f,2*I+a,2*J+b) for a in range(4))
    @table(6,4,4)
    def Ct(f: Nat, i: Nat, j: Nat) -> Real:
        return sum(Bz(j,b)*Hs(f,i,b) for b in range(4))+tlt(f,i,j,rm*rm,zm)
    @table(4,4)
    def Pm(i: Nat, j: Nat) -> Real:
        return (abs(2*rm*hr)+hr*hr)**i*abs(hz)**j if 2<=i+j else hr*hr if i==1 else 0
    def Cd(f: Nat, d: Nat, i: Nat, j: Nat) -> Real:
        return Ct(f,i,j) if d==0 else ((i+1)*Ct(f,i+1,j) if i<3 else 0) if d==1 else ((j+1)*Ct(f,i,j+1) if j<3 else 0)
    def Tm(f: Nat, d: Nat, k: Nat) -> Real:
        return Cd(f,d,0,0) if k==0 else Cd(f,d,1,0)*(2*rm*hr) if k==1 else Cd(f,d,0,1)*hz if k==2 else sum(sum(abs(Cd(f,d,i,j))*Pm(i,j) for j in range(4)) for i in range(4))
    t1 = (rm-lph(l,0,0))/lhh(l,0)
    g1 = hr/lhh(l,0)
    t2 = (zm-lph(l,0,1))/lhh(l,1)
    g2 = hz/lhh(l,1)
    return mainT(l,rm,hr,zm,hz,t1,g1,t2,g2,Tm(0,0,0),Tm(0,0,1),Tm(0,0,2),Tm(0,0,3),Tm(0,1,0),Tm(0,1,1),Tm(0,1,2),Tm(0,1,3),Tm(0,2,0),Tm(0,2,1),Tm(0,2,2),Tm(0,2,3),Tm(1,0,0),Tm(1,0,1),Tm(1,0,2),Tm(1,0,3),Tm(1,1,0),Tm(1,1,1),Tm(1,1,2),Tm(1,1,3),Tm(1,2,0),Tm(1,2,1),Tm(1,2,2),Tm(1,2,3),Tm(2,0,0),Tm(2,0,1),Tm(2,0,2),Tm(2,0,3),Tm(2,1,0),Tm(2,1,1),Tm(2,1,2),Tm(2,1,3),Tm(2,2,0),Tm(2,2,1),Tm(2,2,2),Tm(2,2,3),Tm(3,0,0),Tm(3,0,1),Tm(3,0,2),Tm(3,0,3),Tm(3,1,0),Tm(3,1,1),Tm(3,1,2),Tm(3,1,3),Tm(4,0,0),Tm(4,0,1),Tm(4,0,2),Tm(4,0,3),Tm(4,2,0),Tm(4,2,1),Tm(4,2,2),Tm(4,2,3),Tm(5,0,0),Tm(5,0,1),Tm(5,0,2),Tm(5,0,3),Tm(5,1,0),Tm(5,1,1),Tm(5,1,2),Tm(5,1,3),Tm(5,2,0),Tm(5,2,1),Tm(5,2,2),Tm(5,2,3))
# Left out here: 25 repetitive lines, which define cellG.

def pwj(d: Nat, n: Nat, m: Nat, t: Nat, k: Nat) -> Nat:
    return FJ(d,n,m,t,k) if k<jln(lev(n)+d,m) else 0
def pwu(d: Nat, n: Nat, m: Nat, k: Nat) -> Nat:
    return FU(d,n,m,k) if k<uln(lev(n)+d,m) else 0
def puo(m: Nat) -> Nat:
    return 57 if m==0 else 77 if m==1 else 96 if m==2 else 109 if m==3 else 117 if m==4 else 121 if m==5 else 123
def pcj(d: Nat, n: Nat, m: Nat) -> Nat:
    return uln(lev(n)+d,m)*9007199254740992+134217728*RJ(d,n,m)
def pcu(d: Nat, n: Nat, m: Nat) -> Nat:
    return jln(lev(n)+d,m)*18014398509481984+134217728*RU(d,n,m)
def pwd(d: Nat, n: Nat, q: Nat) -> Nat:
    m = mod(q-26) if q<57 else 0 if q<77 else 1 if q<96 else 2 if q<109 else 3 if q<117 else 4 if q<121 else 5
    return view(d,n,q) if q<14 else pcj(d,n,q-14) if q<20 else pcu(d,n,q-20) if q<26 else pwj(d,n,m,0,q-26-jof(m))+4294967296*pwj(d,n,m,1,q-26-jof(m)) if q<57 else pwu(d,n,m,2*(q-puo(m)))+4294967296*pwu(d,n,m,2*(q-puo(m))+1)
@table(4*NN*123)
def tPK(i: Nat) -> Nat:
    return pwd(i//123//NN,i//123%NN,i%123)
def pad(d: Nat, n: Nat) -> Nat:
    return (d*NN+n)*123
def pkok(d: Nat, n: Nat, a: Nat) -> Nat:
    return 1 if (all(tPK(a+i)==view(d,n,i) for i in range(14)) and all(tPK(a+(14+m))==pcj(d,n,m) and tPK(a+(20+m))==pcu(d,n,m) and jln(lev(n)+d,m)<=jof(m+1)-jof(m) and uln(lev(n)+d,m)<=2*(puo(m+1)-puo(m)) and all(tPK(a+(26+jof(m)+k))%4294967296==pwj(d,n,m,0,k) and tPK(a+(26+jof(m)+k))//4294967296==pwj(d,n,m,1,k) for k in range(jof(m+1)-jof(m))) and all(tPK(a+(puo(m)+k))%4294967296==pwu(d,n,m,2*k) and tPK(a+(puo(m)+k))//4294967296==pwu(d,n,m,2*k+1) for k in range(puo(m+1)-puo(m))) for m in range(6))) else 0
def pfin(s: Nat, a: Nat, b: Nat) -> Nat:
    return (s+a+b)//1310720
def pdj0(a0: Nat, b0: Nat, a1: Nat, b1: Nat, a2: Nat, b2: Nat, a3: Nat, b3: Nat, a4: Nat, b4: Nat, a5: Nat, b5: Nat, a6: Nat, b6: Nat, a7: Nat, b7: Nat, a8: Nat, b8: Nat, a9: Nat, b9: Nat, a10: Nat, b10: Nat, a11: Nat, b11: Nat, a12: Nat, b12: Nat, a13: Nat, b13: Nat) -> Nat:
    return 0+((a0%4294967296)*(b0//4294967296)+(a0//4294967296)*(b0%4294967296))+((a1%4294967296)*(b1//4294967296)+(a1//4294967296)*(b1%4294967296))+((a2%4294967296)*(b2//4294967296)+(a2//4294967296)*(b2%4294967296))+((a3%4294967296)*(b3//4294967296)+(a3//4294967296)*(b3%4294967296))+((a4%4294967296)*(b4//4294967296)+(a4//4294967296)*(b4%4294967296))+((a5%4294967296)*(b5//4294967296)+(a5//4294967296)*(b5%4294967296))+((a6%4294967296)*(b6//4294967296)+(a6//4294967296)*(b6%4294967296))+((a7%4294967296)*(b7//4294967296)+(a7//4294967296)*(b7%4294967296))+((a8%4294967296)*(b8//4294967296)+(a8//4294967296)*(b8%4294967296))+((a9%4294967296)*(b9//4294967296)+(a9//4294967296)*(b9%4294967296))+((a10%4294967296)*(b10//4294967296)+(a10//4294967296)*(b10%4294967296))+((a11%4294967296)*(b11//4294967296)+(a11//4294967296)*(b11%4294967296))+((a12%4294967296)*(b12//4294967296)+(a12//4294967296)*(b12%4294967296))+((a13%4294967296)*(b13//4294967296)+(a13//4294967296)*(b13%4294967296))
# Left out here: 6 repetitive lines, which define pdj1, pdj2, pdj3.

def pdu0(a0: Nat, b0: Nat, a1: Nat, b1: Nat, a2: Nat, b2: Nat, a3: Nat, b3: Nat, a4: Nat, b4: Nat, a5: Nat, b5: Nat, a6: Nat, b6: Nat, a7: Nat, b7: Nat, a8: Nat, b8: Nat, a9: Nat, b9: Nat, a10: Nat, b10: Nat, a11: Nat, b11: Nat, a12: Nat, b12: Nat, a13: Nat, b13: Nat, a14: Nat, b14: Nat, a15: Nat, b15: Nat, a16: Nat, b16: Nat, a17: Nat, b17: Nat, a18: Nat, b18: Nat, a19: Nat, b19: Nat) -> Nat:
    return 0+((a0%4294967296)*(b0%4294967296)+(a0//4294967296)*(b0//4294967296))+((a1%4294967296)*(b1%4294967296)+(a1//4294967296)*(b1//4294967296))+((a2%4294967296)*(b2%4294967296)+(a2//4294967296)*(b2//4294967296))+((a3%4294967296)*(b3%4294967296)+(a3//4294967296)*(b3//4294967296))+((a4%4294967296)*(b4%4294967296)+(a4//4294967296)*(b4//4294967296))+((a5%4294967296)*(b5%4294967296)+(a5//4294967296)*(b5//4294967296))+((a6%4294967296)*(b6%4294967296)+(a6//4294967296)*(b6//4294967296))+((a7%4294967296)*(b7%4294967296)+(a7//4294967296)*(b7//4294967296))+((a8%4294967296)*(b8%4294967296)+(a8//4294967296)*(b8//4294967296))+((a9%4294967296)*(b9%4294967296)+(a9//4294967296)*(b9//4294967296))+((a10%4294967296)*(b10%4294967296)+(a10//4294967296)*(b10//4294967296))+((a11%4294967296)*(b11%4294967296)+(a11//4294967296)*(b11//4294967296))+((a12%4294967296)*(b12%4294967296)+(a12//4294967296)*(b12//4294967296))+((a13%4294967296)*(b13%4294967296)+(a13//4294967296)*(b13//4294967296))+((a14%4294967296)*(b14%4294967296)+(a14//4294967296)*(b14//4294967296))+((a15%4294967296)*(b15%4294967296)+(a15//4294967296)*(b15//4294967296))+((a16%4294967296)*(b16%4294967296)+(a16//4294967296)*(b16//4294967296))+((a17%4294967296)*(b17%4294967296)+(a17//4294967296)*(b17//4294967296))+((a18%4294967296)*(b18%4294967296)+(a18//4294967296)*(b18//4294967296))+((a19%4294967296)*(b19%4294967296)+(a19//4294967296)*(b19//4294967296))
# Left out here: 10 repetitive lines, which define pdu1, pdu2, pdu3, pdu4, pdu5.

def pblk(n: Nat, d: Nat, a0: Nat, e0: Nat, a1: Nat, e1: Nat, a2: Nat, e2: Nat, a3: Nat, e3: Nat) -> Nat:
    x0_0 = tPK(a0+0)
    x0_1 = tPK(a0+1)
    x0_2 = tPK(a0+2)
    x0_3 = tPK(a0+3)
    x0_4 = tPK(a0+4)
    x0_5 = tPK(a0+5)
    … (485 more lines like those above)
    x3_122 = tPK(a3+122)
    def col(j: Nat, a: Nat, g: Nat) -> Nat:
        y0 = tPK(a+0)
        y1 = tPK(a+1)
        y2 = tPK(a+2)
        y3 = tPK(a+3)
        y4 = tPK(a+4)
        y5 = tPK(a+5)
        … (116 more lines like those above)
        y122 = tPK(a+122)
        return 1 if ((e0!=g or (d==0 and n+0<j) or ptest(x0_0,x0_1,x0_2,x0_3,x0_4,x0_5,x0_6,x0_7,x0_8,x0_9,x0_10,x0_11,x0_12,x0_13,y0,y1,y2,y3,y4,y5,y6,y7,y8,y9,y10,y11,y12,y13,pfin(pdj0(x0_26,y26,x0_27,y27,x0_28,y28,x0_29,y29,x0_30,y30,x0_31,y31,x0_32,y32,x0_33,y33,x0_34,y34,x0_35,y35,x0_36,y36,x0_37,y37,x0_38,y38,x0_39,y39),x0_20,y20),pfin(pdj1(x0_40,y40… (the rest is unrolled code or a table)
def inc(x: Nat, a: Nat, b: Nat) -> Nat:
    return 1 if (fnd(x,a)<nkn(x) and knt(x,fnd(x,a))<=a and b<=knt(x,fnd(x,a)+1)) else 0
def test(kd: Nat, l: Nat, st: Nat, r0: Nat, r1: Nat, z0: Nat, z1: Nat) -> Nat:
    return (1 if ((l==1 and r1<=128000000000000 and 384000000000000<=z0 and z1<=640000000000000) or (st<NL and lrg(st)==l and lbx(st,0,0)<=r0 and r1<=lbx(st,3,0) and lbx(st,0,1)<=z0 and z1<=lbx(st,3,1))) else 0) if kd==0 else (1 if (inc(0,r0,r1)==1 and inc(1,z0,z1)==1 and cellM(l,fnd(0,r0),fnd(1,z0),(cro(r0)+cro(r1))/2,(cro(r1)-cro(r0))/2,(czz(z0)+czz(z1))/2,(czz(z1)-czz(z0))/2)==1) else 0) if kd==1 else (1 if (inc(2,r0,r1)==1 and inc(3,z0,z1)==1 and cellG(l,fnd(2,r0),fnd(3,z0),(cro(r0)+cro(r1))/2,(cro(r1)-cro(r0))/2,(czz(z0)+czz(z1))/2,(czz(z1)-czz(z0))/2)==1) else 0)
def spk(x: Nat, r0: Nat, r1: Nat, z0: Nat, z1: Nat) -> Nat:
    a = fnd(x,r0)
    b = fnd(x,r1-1)
    c = fnd(x+1,z0)
    d = fnd(x+1,z1-1)
    return 2*knt(x+1,(c+d+1)//2)+1 if c<d else 2*knt(x,(a+b+1)//2) if a<b else (r0+r1)//2*2 if z1-z0<r1-r0 else (z0+z1)//2*2+1
def spl(kd: Nat, st: Nat, r0: Nat, r1: Nat, z0: Nat, z1: Nat) -> Nat:
    return dts(st-NL)//2*1953125000+dts(st-NL)%2 if kd==0 else spk(2*kd-2,r0,r1,z0,z1)
def nxt(kd: Nat, st: Nat, b: Nat) -> Nat:
    return dtc(st-NL,b) if kd==0 else 0
def gor(d: Nat, kd: Nat, l: Nat, st: Nat, r0: Nat, r1: Nat, z0: Nat, z1: Nat) -> Nat:
    x = spl(kd,st,r0,r1,z0,z1)
    return 0 if d==0 else 1 if (test(kd,l,st,r0,r1,z0,z1)==1 or (x%2==0 and gor(d-1,kd,l,nxt(kd,st,0),r0,x//2,z0,z1)==1 and gor(d-1,kd,l,nxt(kd,st,1),x//2,r1,z0,z1)==1) or (x%2==1 and gor(d-1,kd,l,nxt(kd,st,0),r0,r1,z0,x//2)==1 and gor(d-1,kd,l,nxt(kd,st,1),r0,r1,x//2,z1)==1)) else 0
def gol(kd: Nat, l: Nat) -> Nat:
    return gor(siz(8),kd,l,0,lbx(l,0,0),lbx(l,3,0),lbx(l,0,1),lbx(l,3,1))
assert siz(2)==690800
assert ZZ<=9 and 1.1<=LIP and 0<=HAR and HAR<=0.01 and 0.835*ZZ+(0.156*ZZ+0.2625)/128<=KAP
assert all(2<=nkn(x) and all(kvl(x,i)<kvl(x,i+1) for i in range(nkn(x))) for x in range(4))
assert all(kvl(2*g,nkn(2*g)-1)<=16384 and -128<=kvl(2*g+1,1) and kvl(2*g+1,nkn(2*g+1)-1)<=128 for g in range(2))
assert knt(0,0)==0 and knt(1,nuk(0))==514266000000000 and knt(1,nuk(1))==509317000000000 and knt(1,nuk(2))==506068000000000 and knt(1,nuk(3))==516916000000000 and all(2<=nuk(c) and nuk(c)+1<nkn(1) and isn(2*nuk(c))==1 for c in range(4))
assert all(nodeok(n)==1 and (nod(n,3)*nod(n,0))**2+(nod(n,3)*nod(n,1)+nod(n,4))**2<=nod(n,7)**2 and all(rep(d,n)==1 for d in range(4)) for n in range(NN))
assert all(leafok(l)==1 for l in range(NL))
assert gor(200,0,0,siz(7),0,128000000000000,384000000000000,640000000000000)==1 and gor(200,0,1,siz(9),0,512000000000000,0,1024000000000000)==1
assert all(lev(n)==3 or all(psd(34,lambda i, j: mat(n,o,i,j)) for o in range(2)) for n in range(NN))
assert all(gol(1,l)==1 for l in range(NL))
assert all(lrg(l)==1 or gol(2,l)==1 for l in range(NL))
assert all(all(pkok(d,n,pad(d,n))==1 for d in range(4)) for n in range(NN)) and all(all(pblk(4*b,d,pad(0,4*b+0),lev(4*b+0),pad(0,4*b+1),lev(4*b+1),pad(0,4*b+2),lev(4*b+2),pad(0,4*b+3),lev(4*b+3))==1 for d in range(4)) for b in range(2*NB))
```

## Proof

Comments that start with `-->` or `/->` are Lean's own output: what is new in the first goal and its hypotheses before the next tactic, apart from very long entries. In them, … is a subterm that hasn't changed since that goal or hypothesis was last shown.

```lean
/- Lower bound: a weighted virial/localisation identity for a bound state, reduced to one- and two-body
inequalities that `Facts` certifies. Upper bound: Zhislin's argument, for every Z > 9. -/
set_option linter.unusedSimpArgs false

set_option maxHeartbeats 1000000
noncomputable section
open MeasureTheory Finset Filter Topology

abbrev Cf (N : ℕ) := Fin N → Space
variable {N : ℕ} {ψ φ : Cf N → ℝ}

def HasI {α} [MeasureSpace α] (F : α → ℝ) (a : ℝ) : Prop := Integrable F ∧ ∫ x, F x = a

section
variable {α : Type} [MeasureSpace α] {F G : α → ℝ} {a b : ℝ}
lemma MeasureTheory.Integrable.I (h : Integrable F) : HasI F (∫ x, F x) := ⟨h, rfl⟩
lemma HasI.add (h : HasI F a) (g : HasI G b) : HasI (fun x => F x + G x) (a + b) :=
  ⟨h.1.add g.1, by rw [integral_add h.1 g.1, h.2, g.2]⟩
lemma HasI.sub (h : HasI F a) (g : HasI G b) : HasI (fun x => F x - G x) (a - b) :=
  ⟨h.1.sub g.1, by rw [integral_sub h.1 g.1, h.2, g.2]⟩
lemma HasI.mul (h : HasI F a) (c : ℝ) : HasI (fun x => c * F x) (c * a) :=
  ⟨h.1.const_mul c, by rw [integral_const_mul, h.2]⟩
lemma HasI.sum {ι} [Fintype ι] {F : ι → α → ℝ} {a : ι → ℝ} (h : ∀ i, HasI (F i) (a i)) :
    HasI (fun x => ∑ i, F i x) (∑ i, a i) := …  -- left out, as it's much like another proof
lemma HasI.le (h : HasI F a) (g : HasI G b) (l : ∀ x, F x ≤ G x) : a ≤ b :=
  h.2 ▸ g.2 ▸ integral_mono h.1 g.1 l
lemma HasI.congr (h : HasI F a) (l : ∀ x, F x = G x) : HasI G a := funext l ▸ h
end

def e3 (k : Fin 3) : Space := EuclideanSpace.single k 1
def ev (i : Fin N) (k : Fin 3) : Cf N := Pi.single i (e3 k)
def D (i : Fin N) (k : Fin 3) (ψ : Cf N → ℝ) (x : Cf N) : ℝ := fderiv ℝ ψ x (ev i k)
def d3 (k : Fin 3) (f : Space → ℝ) (x : Space) : ℝ := fderiv ℝ f x (e3 k)

structure Test (ψ : Cf N → ℝ) : Prop where
  c1 : ContDiff ℝ 1 ψ
  cs : HasCompactSupport ψ

lemma ContDiff.hl {E} [NormedAddCommGroup E] [NormedSpace ℝ E] {f : E → ℝ} (h : ContDiff ℝ 1 f)
    (x v : E) : HasDerivAt (fun t : ℝ => f (x + t • v)) (fderiv ℝ f x v) 0 :=
  (h.differentiable one_ne_zero x).hasFDerivAt.hasLineDerivAt v

lemma D_eq (h : ContDiff ℝ 1 ψ) {i k x a}
    (g : HasDerivAt (fun t : ℝ => ψ (x + t • ev i k)) a 0) : D i k ψ x = a := (h.hl _ _).unique g
lemma d3_eq {f : Space → ℝ} (h : ContDiff ℝ 1 f) {k x a}
    (g : HasDerivAt (fun t : ℝ => f (x + t • e3 k)) a 0) : d3 k f x = a := (h.hl _ _).unique g

lemma D_mul (h : ContDiff ℝ 1 φ) (g : ContDiff ℝ 1 ψ) (i k x) :
    D i k (fun x => φ x * ψ x) x = D i k φ x * ψ x + φ x * D i k ψ x :=
  D_eq (h.mul g) (((h.hl _ _).mul (g.hl _ _)).congr_deriv (by simp [D]))
lemma D_const (c : ℝ) (i : Fin N) (k x) : D i k (fun _ => c) x = 0 := by simp [D]
lemma D_sum {ι} {s : Finset ι} {f : ι → Cf N → ℝ} (h : ∀ a, ContDiff ℝ 1 (f a)) (i k x) :
    D i k (fun x => ∑ a ∈ s, f a x) x = ∑ a ∈ s, D i k (f a) x :=
  D_eq (ContDiff.sum fun a _ => h a) (HasDerivAt.fun_sum fun a _ => (h a).hl _ _)
lemma D_one {f : Space → ℝ} (h : ContDiff ℝ 1 f) (i j : Fin N) (k x) :
    D i k (fun x => f (x j)) x = if j = i then d3 k f (x i) else 0 := by
  refine D_eq (by fun_prop) ?_
  --> ⊢ HasDerivAt (fun t => f ((x + t • ev i k) j)) (if j = i then d3 k f (x i) else 0) 0
  split_ifs with e
  --> e : j = i  ⊢ HasDerivAt (fun t => f ((x + t • ev i k) j)) (d3 k f (x i)) 0
  · simpa [ev, e, d3] using h.hl (x i) (e3 k)
  --> e : ¬j = i  ⊢ HasDerivAt (fun t => f ((x + t • ev i k) j)) 0 0
  · simpa [ev, e] using hasDerivAt_const (0:ℝ) (f (x j))
lemma D_comp {f : ℝ → ℝ} (h : ContDiff ℝ 1 f) (g : ContDiff ℝ 1 ψ) (i k x) :
    D i k (fun x => f (ψ x)) x = deriv f (ψ x) * D i k ψ x :=
  D_eq (h.comp g) (((h.differentiable one_ne_zero _).hasDerivAt.comp (0:ℝ) (g.hl x (ev i k))).congr_deriv (by simp [D]))
lemma D_cont (h : ContDiff ℝ 1 ψ) (i k) : Continuous (D i k ψ) :=
  (h.continuous_fderiv one_ne_zero).clm_apply continuous_const
lemma d3_cont {f : Space → ℝ} (h : ContDiff ℝ 1 f) (k) : Continuous (d3 k f) :=
  (h.continuous_fderiv one_ne_zero).clm_apply continuous_const
lemma off_supp {x} (h : x ∉ tsupport ψ) : ψ x = 0 ∧ ∀ i k, D i k ψ x = 0 :=
  ⟨image_eq_zero_of_notMem_tsupport h, fun i k => by simp [D, fderiv_of_notMem_tsupport ℝ h]⟩

lemma Test.int (h : Test ψ) {V F : Cf N → ℝ} (hV : LocallyIntegrable V) (hF : Continuous F)
    (h0 : ∀ x, ψ x = 0 → (∀ i k, D i k ψ x = 0) → F x = 0) : Integrable fun x => V x * F x :=
  hV.integrable_smul_right_of_hasCompactSupport hF
    (HasCompactSupport.intro h.cs fun x hx => h0 x (off_supp hx).1 (off_supp hx).2)
lemma Test.intc (h : Test ψ) {F : Cf N → ℝ} (hF : Continuous F)
    (h0 : ∀ x, ψ x = 0 → (∀ i k, D i k ψ x = 0) → F x = 0) : Integrable F := by
  simpa using h.int (locallyIntegrable_const 1) hF h0
lemma Test.intV (h : Test ψ) {V : Cf N → ℝ} (hV : LocallyIntegrable V) :
    Integrable fun x => V x * ψ x ^ 2 := h.int hV (h.c1.continuous.pow 2) (by simp +contextual)
lemma Test.sq (h : Test ψ) : Integrable fun x => ψ x ^ 2 :=
  h.intc (h.c1.continuous.pow 2) (by simp +contextual)

def kin (ψ : Cf N → ℝ) (x : Cf N) : ℝ := ∑ i, ∑ k, D i k ψ x ^ 2
lemma kin_nn (ψ : Cf N → ℝ) (x) : 0 ≤ kin ψ x := by unfold kin; /-> ⊢ 0 ≤ ∑ i, ∑ k, D i k ψ x ^ 2 -/ positivity
lemma Test.ikin (h : Test ψ) : Integrable (kin ψ) := by
  have := D_cont h.c1
  --> this : ∀ (i : Fin N) (k : Fin 3), Continuous (D i k ψ)
  exact h.intc (by unfold kin; fun_prop) (by simp +contextual [kin])

lemma Test.ibp (h : Test ψ) (i k) {G G' : Cf N → ℝ} (a : LocallyIntegrable G) (b : LocallyIntegrable G')
    (d : ∀ x, HasDerivAt (fun t : ℝ => G (x + t • ev i k)) (G' x) 0) :
    HasI (fun x => G x * (2 * ψ x * D i k ψ x) + G' x * ψ x ^ 2) 0 := by
  have c := h.c1.continuous
  --> c : Continuous ψ
  have := D_cont h.c1 i k
  --> this : Continuous (D i k ψ)
  have i1 : Integrable fun x => G x * (2 * ψ x * D i k ψ x) := h.int a (by fun_prop) (by simp +contextual)
  have := integral_bilinear_hasLineDerivAt_right_eq_neg_left_of_integrable (μ := volume)
    (B := ContinuousLinearMap.mul ℝ ℝ) (f := G) (f' := G') (g := fun x => ψ x ^ 2)
    (g' := fun x => 2 * ψ x * D i k ψ x) (v := ev i k) (h.intV b) i1 (h.intV a) (fun x _ => d x)
    (fun x _ => ((h.c1.hl x _).pow 2).congr_deriv (by simp [D]))
  --> this : ∫ (x : Cf N), ((ContinuousLinearMap.mul ℝ ℝ) (G x)) (2 * ψ x * D i k ψ x) = -∫ (x : Cf N), ((ContinuousLinearMap.mul ℝ ℝ) (G' x)) (ψ x ^ 2)
  convert i1.I.add (h.intV b).I using 1
  --> ⊢ 0 = (∫ (x : Cf N), G x * (2 * ψ x * D i k ψ x)) + ∫ (x : Cf N), G' x * ψ x ^ 2
  simp only [ContinuousLinearMap.mul_apply'] at this
  --> this : ∫ (x : Cf N), G x * (2 * ψ x * D i k ψ x) = -∫ (x : Cf N), G' x * ψ x ^ 2
  linarith

lemma nsq (y : Space) : ‖y‖ ^ 2 = y 0 ^ 2 + y 1 ^ 2 + y 2 ^ 2 := by
  simp [EuclideanSpace.norm_sq_eq, Fin.sum_univ_three]
lemma hd_co (y : Space) (k l : Fin 3) :
    HasDerivAt (fun t : ℝ => (y + t • e3 k) l) (if l = k then 1 else 0) 0 := by
  have := ((hasDerivAt_id (0:ℝ)).mul_const (e3 k l)).const_add (y l)
  exact this.congr_deriv (by simp [e3])
lemma hd_nsq (y : Space) (k) : HasDerivAt (fun t : ℝ => ‖y + t • e3 k‖ ^ 2) (2 * y k) 0 := by
  simp only [nsq]
  refine ((((hd_co y k 0).pow 2).add ((hd_co y k 1).pow 2)).add ((hd_co y k 2).pow 2)).congr_deriv ?_
  fin_cases k <;> simp

lemma fatou {F : ℕ → Cf N → ℝ} {f : Cf N → ℝ} {B : ℝ} (h0 : ∀ n x, 0 ≤ F n x)
    (h : ∀ n, Integrable (F n) ∧ ∫ x, F n x ≤ B) (t : ∀ x, Tendsto (F · x) atTop (𝓝 (f x))) :
    Integrable f ∧ ∫ x, f x ≤ B := by
  have m := aestronglyMeasurable_of_tendsto_ae atTop (fun n => (h n).1.1) (ae_of_all _ t)
  --> m : AEStronglyMeasurable f volume
  have p : 0 ≤ᵐ[volume] f := ae_of_all _ fun x => ge_of_tendsto' (t x) (h0 · x)
  have l : ∫⁻ x, .ofReal (f x) ≤ .ofReal B := by
    rw [lintegral_congr fun x => (ENNReal.tendsto_ofReal (t x)).liminf_eq.symm]
    --> ⊢ ∫⁻ (a : Cf N), liminf (fun a_1 => ENNReal.ofReal (F a_1 a)) atTop ≤ ENNReal.ofReal B
    refine (lintegral_liminf_le' fun n => (h n).1.aemeasurable.ennreal_ofReal).trans ?_
    --> ⊢ liminf (fun i => ∫⁻ (a : Cf N), ENNReal.ofReal (F i a) ∂volume) atTop ≤ ENNReal.ofReal B
    refine liminf_le_of_frequently_le' (.of_forall fun n => ?_)
    --> n : ℕ  ⊢ ∫⁻ (a : Cf N), ENNReal.ofReal (F n a) ∂volume ≤ ENNReal.ofReal B
    rw [← ofReal_integral_eq_lintegral_ofReal (h n).1 (ae_of_all _ (h0 n))]
    --> ⊢ ENNReal.ofReal (∫ (x : Cf N), F n x ∂volume) ≤ ENNReal.ofReal B
    exact ENNReal.ofReal_le_ofReal (h n).2
  refine ⟨⟨m, (hasFiniteIntegral_iff_ofReal p).2 (l.trans_lt (by simp))⟩, ?_⟩
  --> ⊢ ∫ (x : Cf N), f x ≤ B
  rw [integral_eq_lintegral_of_nonneg_ae p m]
  --> ⊢ (∫⁻ (a : Cf N), ENNReal.ofReal (f a)).toReal ≤ B
  exact ENNReal.toReal_le_of_le_ofReal ((integral_nonneg (h0 0)).trans (h 0).2) l

lemma Test.hardy0 (h : Test ψ) (i) {y : Cf N → Space} (c : Continuous y)
    (e : ∀ x (t : ℝ) k, y (x + t • ev i k) = y x + t • e3 k) :
    Integrable (fun x => ‖y x‖⁻¹ ^ 2 * ψ x ^ 2) ∧ ∫ x, ‖y x‖⁻¹ ^ 2 * ψ x ^ 2 ≤ 4 * ∫ x, kin ψ x := by
  refine fatou (F := fun n x => ‖y x‖ ^ 2 / (‖y x‖ ^ 2 + 1 / (n + 1)) ^ 2 * ψ x ^ 2)
    (fun _ _ => by positivity) (fun n => ?_) fun x => ?_
  --> n : ℕ
  --> ⊢ Integrable (fun x => ‖y x‖ ^ 2 / (‖y x‖ ^ 2 + 1 / (↑n + 1)) ^ 2 * ψ x ^ 2) volume ∧ ∫ (x : Cf N), ‖y x‖ ^ 2 / (‖y x‖ ^ 2 + 1 / (↑n + 1)) ^ 2 * ψ x ^ 2 ≤ 4 * ∫ (x : Cf N), kin ψ x
  · have p : (0:ℝ) < 1 / (n + 1) := by positivity
    generalize (1:ℝ) / (n + 1) = ε at p
    --> ε : ℝ;  p : 0 < ε
    --> ⊢ Integrable (fun x => ‖y x‖ ^ 2 / (‖y x‖ ^ 2 + ε) ^ 2 * ψ x ^ 2) volume ∧ ∫ (x : Cf N), ‖y x‖ ^ 2 / (‖y x‖ ^ 2 + ε) ^ 2 * ψ x ^ 2 ≤ 4 * ∫ (x : Cf N), kin ψ x
    have i1 := h.intV (V := fun x => ‖y x‖ ^ 2 / (‖y x‖ ^ 2 + ε) ^ 2)
      (Continuous.locallyIntegrable (by fun_prop (disch := intros; /-> x✝ : Cf N  ⊢ (‖y x✝‖ ^ 2 + ε) ^ 2 ≠ 0 -/ positivity)))
    --> i1 : Integrable (fun x => ‖y x‖ ^ 2 / (‖y x‖ ^ 2 + ε) ^ 2 * ψ x ^ 2) volume
    have i2 (k) := h.ibp i k (G := fun x => y x k / (‖y x‖ ^ 2 + ε))
      (G' := fun x => (‖y x‖ ^ 2 + ε - y x k * (2 * y x k)) / (‖y x‖ ^ 2 + ε) ^ 2)
      (Continuous.locallyIntegrable (by fun_prop (disch := intros; /-> k : Fin 3;  x✝ : Cf N  ⊢ ‖y x✝‖ ^ 2 + ε ≠ 0 -/ positivity)))
      (Continuous.locallyIntegrable (by fun_prop (disch := intros; positivity))) (fun x => by
        --> k : Fin 3;  x : Cf N
        --> ⊢ HasDerivAt (fun t => (y (x + t • ev i k)).ofLp k / (‖y (x + t • ev i k)‖ ^ 2 + ε)) ((‖y x‖ ^ 2 + ε - (y x).ofLp k * (2 * (y x).ofLp k)) / (‖y x‖ ^ 2 + ε) ^ 2) 0
        simp only [e]
        --> ⊢ HasDerivAt (fun t => (y x + t • e3 k).ofLp k / (‖y x + t • e3 k‖ ^ 2 + ε)) … 0
        exact ((hd_co _ k k).div ((hd_nsq _ k).add_const ε) (by positivity)).congr_deriv (by simp))
    --> i2 : ∀ (k : Fin 3), HasI (fun x => (y x).ofLp k / (‖y x‖ ^ 2 + ε) * (2 * ψ x * D i k ψ x) + (‖y x‖ ^ 2 + ε - (y x).ofLp k * (2 * (y x).ofLp k)) / (‖y x‖ ^ 2 + ε) ^ 2 * ψ x ^ 2) 0
    refine ⟨i1, (i1.I.le ((h.ikin.I.mul 4).add ((HasI.sum i2).mul 2)) fun x => ?_).trans (by simp)⟩
    --> x : Cf N
    --> ⊢ … ≤ 4 * kin ψ x + 2 * ∑ i_1, ((y x).ofLp i_1 / (‖y x‖ ^ 2 + ε) * (2 * ψ x * D i i_1 ψ x) + (‖y x‖ ^ 2 + ε - (y x).ofLp i_1 * (2 * (y x).ofLp i_1)) / (‖y x‖ ^ 2 + ε) ^ 2 * ψ x ^ 2)
    have k1 : ∑ k, D i k ψ x ^ 2 ≤ kin ψ x :=
      single_le_sum (f := fun i => ∑ k, D i k ψ x ^ 2) (fun _ _ => by positivity) (mem_univ i)
    have k2 : 0 ≤ ∑ k, (2 * D i k ψ x + y x k / (‖y x‖ ^ 2 + ε) * ψ x) ^ 2
      + 6 * ε / (‖y x‖ ^ 2 + ε) ^ 2 * ψ x ^ 2 := by positivity
    simp only [Fin.sum_univ_three, div_eq_mul_inv, ← inv_pow] at k1 k2 ⊢
    --> k1 : D i 0 ψ x ^ 2 + D i 1 ψ x ^ 2 + D i 2 ψ x ^ 2 ≤ kin ψ x
    --> k2 : 0 ≤ (2 * D i 0 ψ x + (y x).ofLp 0 * (‖y x‖ ^ 2 + ε)⁻¹ * ψ x) ^ 2 + (2 * D i 1 ψ x + (y x).ofLp 1 * (‖y x‖ ^ 2 + ε)⁻¹ * ψ x) ^ 2 + (2 * D i 2 ψ x + (y x).ofLp 2 * (‖y x‖ ^ 2 + ε)⁻¹ * ψ x) ^ 2 + 6 * ε * (‖y x‖ ^ 2 + ε)⁻¹ ^ 2 * ψ x ^ 2
    --> ⊢ (long)
    generalize (‖y x‖ ^ 2 + ε)⁻¹ = s at k2 ⊢
    --> s : ℝ
    --> k2 : 0 ≤ (2 * D i 0 ψ x + (y x).ofLp 0 * s * ψ x) ^ 2 + (2 * D i 1 ψ x + (y x).ofLp 1 * s * ψ x) ^ 2 + (2 * D i 2 ψ x + (y x).ofLp 2 * s * ψ x) ^ 2 + 6 * ε * s ^ 2 * ψ x ^ 2
    --> ⊢ ‖y x‖ ^ 2 * s ^ 2 * ψ x ^ 2 ≤ 4 * kin ψ x + 2 * ((y x).ofLp 0 * s * (2 * ψ x * D i 0 ψ x) + (‖y x‖ ^ 2 + ε - (y x).ofLp 0 * (2 * (y x).ofLp 0)) * s ^ 2 * ψ x ^ 2 + ((y x).ofLp 1 * s * (2 * ψ x * D i 1 ψ x) + (‖y x‖ ^ 2 + ε - (y x).ofLp 1 * (2 * (y x).ofLp 1)) * s ^ 2 * ψ x ^ 2) + ((y x).ofLp 2 * s * (2 * ψ x * D i 2 ψ x) + (‖y x‖ ^ 2 + ε - (y x).ofLp 2 * (2 * (y x).ofLp 2)) * s ^ 2 * ψ x ^ 2))
    rw [nsq]
    linarith
  --> x : Cf N
  --> ⊢ Tendsto (fun x_1 => ‖y x‖ ^ 2 / (‖y x‖ ^ 2 + 1 / (↑x_1 + 1)) ^ 2 * ψ x ^ 2) atTop (𝓝 (‖y x‖⁻¹ ^ 2 * ψ x ^ 2))
  · refine Tendsto.mul_const _ ?_
    --> ⊢ Tendsto (fun x_1 => ‖y x‖ ^ 2 / (‖y x‖ ^ 2 + 1 / (↑x_1 + 1)) ^ 2) atTop (𝓝 (‖y x‖⁻¹ ^ 2))
    by_cases z : ‖y x‖ = 0
    --> z : ‖y x‖ = 0
    · simp [z]
    --> z : ¬‖y x‖ = 0
    · have := (tendsto_const_nhds (x := ‖y x‖ ^ 2)).div
        (((tendsto_one_div_add_atTop_nhds_zero_nat (𝕜 := ℝ)).const_add (‖y x‖ ^ 2)).pow 2) (by positivity)
      --> this : Tendsto ((fun x_1 => ‖y x‖ ^ 2) / fun x_1 => (‖y x‖ ^ 2 + 1 / (↑x_1 + 1)) ^ 2) atTop (𝓝 (‖y x‖ ^ 2 / (‖y x‖ ^ 2 + 0) ^ 2))
      rwa [show ‖y x‖ ^ 2 / (‖y x‖ ^ 2 + 0) ^ 2 = ‖y x‖⁻¹ ^ 2 by rw [add_zero]; field_simp] at this

def Rz : Fin 4 → ℝ := ![2.266, -2.683, -5.932, 4.916]
def Rn (c : Fin 4) : Space := !₂[0, 0, Rz c]
def ch : Fin 4 → ℝ := ![4/9, 3/9, 1/9, 1/9]
lemma ch_nn (c) : 0 ≤ ch c := by fin_cases c <;> simp [ch] <;> norm_num
lemma ch_le (c) : ch c ≤ 1 := by fin_cases c <;> simp [ch] <;> norm_num
lemma ch_sum : ∑ c, ch c = 1 := by simp [ch, Fin.sum_univ_four]; norm_num
lemma Rn_le (c) : ‖Rn c‖ ≤ 6 := by
  refine le_of_sq_le_sq ?_ (by norm_num)
  --> ⊢ ‖Rn c‖ ^ 2 ≤ 6 ^ 2
  rw [nsq]; /-> ⊢ (Rn c).ofLp 0 ^ 2 + (Rn c).ofLp 1 ^ 2 + (Rn c).ofLp 2 ^ 2 ≤ 6 ^ 2 -/ fin_cases c <;> simp [Rn, Rz] <;> norm_num
def ri (i : Fin N) (a : Fin N ⊕ Fin 4) (x : Cf N) : ℝ := ‖x i - Sum.elim x Rn a‖⁻¹
lemma ri_nn (i : Fin N) (a x) : 0 ≤ ri i a x := by unfold ri; /-> ⊢ 0 ≤ ‖x i - Sum.elim x Rn a‖⁻¹ -/ positivity
def cf (Z : ℝ) : Fin N ⊕ Fin 4 → ℝ := Sum.elim (fun _ => 1/2) fun c => -Z * ch c
def pot (Z : ℝ) (x : Cf N) : ℝ := ∑ i, ∑ a, cf Z a * ri i a x
def Sing (x : Cf N) : ℝ := ∑ i, ∑ a, ri i a x
lemma Sing_nn (x : Cf N) : 0 ≤ Sing x := by unfold Sing ri; /-> ⊢ 0 ≤ ∑ i, ∑ a, ‖x i - Sum.elim x Rn a‖⁻¹ -/ positivity
def eden (Z E : ℝ) (ψ : Cf N → ℝ) (x : Cf N) : ℝ := kin ψ x / 2 + (pot Z x - E) * ψ x ^ 2
def hden (ψ : Cf N → ℝ) (x : Cf N) : ℝ := kin ψ x + Sing x * ψ x ^ 2 + ψ x ^ 2
lemma hden_nn (ψ : Cf N → ℝ) (x) : 0 ≤ hden ψ x := by unfold hden kin Sing ri; /-> ⊢ 0 ≤ ∑ i, ∑ k, D i k ψ x ^ 2 + (∑ i, ∑ a, ‖x i - Sum.elim x Rn a‖⁻¹) * ψ x ^ 2 + ψ x ^ 2 -/ positivity

lemma Test.hardy (h : Test ψ) (i a) :
    Integrable (fun x => ri i a x ^ 2 * ψ x ^ 2) ∧ ∫ x, ri i a x ^ 2 * ψ x ^ 2 ≤ 4 * ∫ x, kin ψ x := by
  rcases a with j | c
  --> j : Fin N
  --> ⊢ Integrable (fun x => ri i (Sum.inl j) x ^ 2 * ψ x ^ 2) volume ∧ ∫ (x : Cf N), ri i (Sum.inl j) x ^ 2 * ψ x ^ 2 ≤ 4 * ∫ (x : Cf N), kin ψ x
  · by_cases e : j = i
    --> e : j = i
    · simpa [ri, e] using integral_nonneg (kin_nn ψ)
    --> e : ¬j = i
    · exact h.hardy0 i (y := fun x => x i - x j) (by fun_prop) fun x t k => by simp [ev, e]; /-> x : Cf N;  t : ℝ;  k : Fin 3  ⊢ x i + t • e3 k - x j = x i - x j + t • e3 k -/ abel
  --> c : Fin 4
  --> ⊢ Integrable (fun x => ri i (Sum.inr c) x ^ 2 * ψ x ^ 2) volume ∧ ∫ (x : Cf N), ri i (Sum.inr c) x ^ 2 * ψ x ^ 2 ≤ 4 * ∫ (x : Cf N), kin ψ x
  · exact h.hardy0 i (y := fun x => x i - Rn c) (by fun_prop) fun x t k => by simp [ev]; /-> x : Cf N;  t : ℝ;  k : Fin 3  ⊢ x i + t • e3 k - Rn c = x i - Rn c + t • e3 k -/ abel

lemma ri_meas (i : Fin N) (a) : Measurable (ri i a) := by
  unfold ri; /-> ⊢ Measurable fun x => ‖x i - Sum.elim x Rn a‖⁻¹ -/ cases a <;> simp <;> fun_prop

lemma ri_loc (i : Fin N) (a) : LocallyIntegrable (ri i a) := fun x => by
  --> ⊢ IntegrableAtFilter (ri i a) (𝓝 x) volume
  let b : ContDiffBump x := ⟨1, 2, one_pos, one_lt_two⟩
  have h : Test b := ⟨b.contDiff, b.hasCompactSupport⟩
  refine ⟨_, Metric.closedBall_mem_nhds x one_pos, ((h.hardy i a).1.add h.sq).integrableOn.mono'
    (ri_meas i a).aestronglyMeasurable (ae_restrict_of_forall_mem measurableSet_closedBall fun y hy => ?_)⟩
  --> y : Cf N;  hy : y ∈ Metric.closedBall x 1
  --> ⊢ ‖ri i a y‖ ≤ ((fun x_1 => ri i a x_1 ^ 2 * ↑b x_1 ^ 2) + fun x_1 => ↑b x_1 ^ 2) y
  simp [b.one_of_mem_closedBall hy, abs_of_nonneg (ri_nn i a y)]
  --> ⊢ ri i a y ≤ ri i a y ^ 2 + 1
  nlinarith [sq_nonneg (ri i a y - 1), ri_nn i a y]

lemma loc_mul {f V : Cf N → ℝ} (c : Continuous f) (h : LocallyIntegrable V) :
    LocallyIntegrable fun x => f x * V x :=
  locallyIntegrable_iff.2 fun _ k => (h.integrableOn_isCompact k).continuousOn_mul c.continuousOn k
lemma loc_sum {ι} {s : Finset ι} {V : ι → Cf N → ℝ} (h : ∀ i, LocallyIntegrable (V i)) :
    LocallyIntegrable fun x => ∑ i ∈ s, V i x := locallyIntegrable_finsetSum _ fun i _ => h i
lemma pot_loc (Z) : LocallyIntegrable (pot (N := N) Z) :=
  loc_sum fun i => loc_sum fun a => loc_mul continuous_const (ri_loc i a)
lemma Sing_loc : LocallyIntegrable (Sing (N := N)) := loc_sum fun i => loc_sum (ri_loc i)

lemma Test.wdens (h : Test ψ) (Z E) {W : Cf N → ℝ} (c : Continuous W) :
    Integrable fun x => W x * eden Z E ψ x := by
  have := D_cont h.c1
  --> this : ∀ (i : Fin N) (k : Fin 3), Continuous (D i k ψ)
  refine (((h.intc (F := fun x => W x * kin ψ x / 2) (by unfold kin; /-> ⊢ Continuous fun x => (W x * ∑ i, ∑ k, D i k ψ x ^ 2) / 2 -/ fun_prop)
    (by simp +contextual [kin])).I.add
    (h.intV (loc_mul c ((pot_loc Z).sub (locallyIntegrable_const E)))).I).congr fun x => ?_).1
  --> x : Cf N  ⊢ W x * kin ψ x / 2 + W x * (pot Z - fun x => E) x * ψ x ^ 2 = W x * eden Z E ψ x
  simp [eden]; /-> ⊢ W x * kin ψ x / 2 + W x * (pot Z x - E) * ψ x ^ 2 = W x * (kin ψ x / 2 + (pot Z x - E) * ψ x ^ 2) -/ ring
lemma Test.dens (h : Test ψ) (Z E) : Integrable (eden Z E ψ) := by
  simpa using h.wdens Z E (continuous_const (y := 1))
lemma Test.ihden (h : Test ψ) : Integrable (hden ψ) := (h.ikin.add (h.intV Sing_loc)).add h.sq

lemma cf_le (Z : ℝ) (a : Fin N ⊕ Fin 4) : |cf Z a| ≤ |Z| + 1 := by
  rcases a with j | c <;> simp [cf, abs_mul]
  --> j : Fin N  ⊢ 2⁻¹ ≤ |Z| + 1
  · linarith [abs_nonneg Z]
  --> c : Fin 4  ⊢ |Z| * |ch c| ≤ |Z| + 1
  · rw [abs_of_nonneg (ch_nn c)]; /-> ⊢ |Z| * ch c ≤ |Z| + 1 -/ nlinarith [ch_le c, abs_nonneg Z]
lemma pot_le (Z : ℝ) (x : Cf N) : |pot Z x| ≤ (|Z| + 1) * Sing x := by
  simp only [pot, Sing, mul_sum]
  --> ⊢ |∑ i, ∑ a, cf Z a * ri i a x| ≤ ∑ x_1, ∑ i, (|Z| + 1) * ri x_1 i x
  refine (abs_sum_le_sum_abs _ _).trans (sum_le_sum fun i _ =>
    (abs_sum_le_sum_abs _ _).trans (sum_le_sum fun a _ => ?_))
  --> i : Fin N;  x✝¹ : i ∈ univ;  a : Fin N ⊕ Fin 4;  x✝ : a ∈ univ
  --> ⊢ |cf Z a * ri i a x| ≤ (|Z| + 1) * ri i a x
  rw [abs_mul, abs_of_nonneg (ri_nn i a x)]
  --> ⊢ |cf Z a| * ri i a x ≤ (|Z| + 1) * ri i a x
  exact mul_le_mul_of_nonneg_right (cf_le Z a) (ri_nn i a x)

lemma hden_le (N Z E) : ∃ C, ∀ ψ : Cf N → ℝ, Test ψ →
    ∫ x, hden ψ x ≤ 4 * (∫ x, eden Z E ψ x) + C * ∫ x, ψ x ^ 2 := by
  obtain ⟨t, t0, t1⟩ := exists_pos_mul_lt one_pos (4 * (N * (N + 4)) : ℝ)
  --> t : ℝ;  t0 : 0 < t;  t1 : 4 * (↑N * (↑N + 4)) * t < 1
  set B := 4 * (|Z| + 1) + 1
  refine ⟨N * (N + 4) * (B ^ 2 / t) + 4 * E + 1, fun ψ h => ?_⟩
  --> ψ : Cf N → ℝ;  h : Test ψ
  --> ⊢ ∫ (x : Cf N), hden ψ x ≤ (4 * ∫ (x : Cf N), eden Z E ψ x) + (↑N * (↑N + 4) * (B ^ 2 / t) + 4 * E + 1) * ∫ (x : Cf N), ψ x ^ 2
  have k (i a) : B * ∫ x, ri i a x * ψ x ^ 2 ≤ t * (4 * ∫ x, kin ψ x) + B ^ 2 / t * ∫ x, ψ x ^ 2 := by
    refine (((h.intV (ri_loc i a)).I.mul B).le (((h.hardy i a).1.I.mul t).add (h.sq.I.mul (B ^ 2 / t)))
      fun x => ?_).trans (by gcongr; /-> ⊢ ∫ (x : Cf N), ri i a x ^ 2 * ψ x ^ 2 ≤ 4 * ∫ (x : Cf N), kin ψ x -/ exact (h.hardy i a).2)
    --> x : Cf N  ⊢ B * (ri i a x * ψ x ^ 2) ≤ t * (ri i a x ^ 2 * ψ x ^ 2) + B ^ 2 / t * ψ x ^ 2
    have : B * ri i a x - t * ri i a x ^ 2 ≤ B ^ 2 / t := by
      rw [le_div_iff₀ t0]; /-> ⊢ (B * ri i a x - t * ri i a x ^ 2) * t ≤ B ^ 2 -/ nlinarith [sq_nonneg (B - 2 * t * ri i a x), sq_nonneg B]
    nlinarith [mul_le_mul_of_nonneg_right this (sq_nonneg (ψ x))]
  have k2 := sum_le_sum (s := univ) fun i _ => sum_le_sum (s := univ) fun a _ => k i a
  --> k2 : ∑ i, ∑ i_1, B * ∫ (x : Cf N), ri i i_1 x * ψ x ^ 2 ≤ ∑ i, ∑ i, (t * (4 * ∫ (x : Cf N), kin ψ x) + B ^ 2 / t * ∫ (x : Cf N), ψ x ^ 2)
  have k3 := (h.ihden.I.add h.ikin.I).le ((((h.dens Z E).I.mul 4).add (h.sq.I.mul (4 * E + 1))).add
    (HasI.sum fun i => HasI.sum fun a => (h.intV (ri_loc i a)).I.mul B)) fun x => by
      --> x : Cf N
      --> ⊢ hden ψ x + kin ψ x ≤ 4 * eden Z E ψ x + (4 * E + 1) * ψ x ^ 2 + ∑ i, ∑ i_1, B * (ri i i_1 x * ψ x ^ 2)
      simp only [← mul_sum, ← sum_mul, hden, eden]
      --> ⊢ kin ψ x + Sing x * ψ x ^ 2 + ψ x ^ 2 + kin ψ x ≤ 4 * (kin ψ x / 2 + (pot Z x - E) * ψ x ^ 2) + (4 * E + 1) * ψ x ^ 2 + B * ((∑ i, ∑ i_1, ri i i_1 x) * ψ x ^ 2)
      have := mul_le_mul_of_nonneg_right (abs_le.1 (pot_le Z x)).1 (sq_nonneg (ψ x))
      --> this : -((|Z| + 1) * Sing x) * ψ x ^ 2 ≤ pot Z x * ψ x ^ 2
      unfold Sing at *; simp only [B]; /-> this : -((|Z| + 1) * ∑ i, ∑ a, ri i a x) * ψ x ^ 2 ≤ pot Z x * ψ x ^ 2  ⊢ kin ψ x + (∑ i, ∑ a, ri i a x) * ψ x ^ 2 + ψ x ^ 2 + kin ψ x ≤ … + (4 * (|Z| + 1) + 1) * … -/ linarith
  --> k3 : (∫ (x : Cf N), hden ψ x) + ∫ (x : Cf N), kin ψ x ≤ ((4 * ∫ (x : Cf N), eden Z E ψ x) + (4 * E + 1) * ∫ (x : Cf N), ψ x ^ 2) + ∑ i, ∑ i_1, B * ∫ (x : Cf N), ri i i_1 x * ψ x ^ 2
  simp only [sum_const, card_univ, Fintype.card_sum, Fintype.card_fin, nsmul_eq_mul] at k2
  --> k2 : … ≤ ↑N * (↑(N + 4) * …)
  push_cast at k2
  --> k2 : … ≤ ↑N * ((↑N + 4) * …)
  have := mul_le_mul_of_nonneg_right t1.le (integral_nonneg (μ := volume) (kin_nn ψ))
  --> this : 4 * (↑N * (↑N + 4)) * t * ∫ (x : Cf N), kin ψ x ≤ 1 * ∫ (x : Cf N), kin ψ x
  linarith

lemma dens_shift (h : Test ψ) (Z E E') :
    ∫ x, eden Z E ψ x = (∫ x, eden Z E' ψ x) + (E' - E) * ∫ x, ψ x ^ 2 :=
  (((h.dens Z E').I.add (h.sq.I.mul (E' - E))).congr fun x => by simp [eden]; ring).2
end

set_option maxHeartbeats 1000000
noncomputable section
open MeasureTheory Finset Filter Topology Equiv
variable {N : ℕ} {ψ φ : Cf N → ℝ} {col : Fin N → Bool} {Z E : ℝ}

def Anti {α : Type} (col : Fin N → α) (ψ : Cf N → ℝ) : Prop :=
  ∀ i j, i ≠ j → col i = col j → ∀ x, ψ (x ∘ swap i j) = -ψ x
def sg (σ : Perm (Fin N)) : ℝ := ((Perm.sign σ : ℤ) : ℝ)
lemma sg_abs (σ : Perm (Fin N)) : |sg σ| = 1 := by
  rcases Int.units_eq_one_or (Perm.sign σ) with h | h <;> simp [sg, h]
lemma sg_sq (σ : Perm (Fin N)) : sg σ ^ 2 = 1 := by rw [← sq_abs, sg_abs, one_pow]
def act (σ : Perm (Fin N)) (ψ : Cf N → ℝ) (x : Cf N) : ℝ := sg σ * ψ (x ∘ σ)
lemma act_mul (σ τ : Perm (Fin N)) : act (σ * τ) ψ = act σ (act τ ψ) := by
  ext x; /-> x : Cf N  ⊢ act (σ * τ) ψ x = act σ (act τ ψ) x -/ simp [act, sg, mul_assoc, Function.comp_assoc]
lemma act_one : act 1 ψ = ψ := by ext x; /-> x : Cf N  ⊢ act 1 ψ x = ψ x -/ simp [act, sg]
lemma swap_col {α} {col : Fin N → α} {i j} (h : col i = col j) (k) : col (swap i j k) = col k := by
  rw [swap_apply_def]; /-> ⊢ col (if k = i then j else if k = j then i else k) = col k -/ split_ifs <;> simp [*]

lemma Anti.perm {α} {col : Fin N → α} (h : Anti col ψ) (σ : Perm (Fin N))
    (c : ∀ i, col (σ i) = col i) : act σ ψ = ψ := by
  induction hn : σ.support.card using Nat.strong_induction_on generalizing σ with | _ n ih =>
  --> n : ℕ
  --> ih : ∀ m < n, ∀ (σ : Perm (Fin N)), (∀ (i : Fin N), col (σ i) = col i) → #σ.support = m → act σ ψ = ψ
  --> hn : #σ.support = n
  by_cases e : ∀ i, σ i = i
  --> e : ∀ (i : Fin N), σ i = i
  · rw [show σ = 1 from Equiv.ext e, act_one]
  --> e : ¬∀ (i : Fin N), σ i = i
  obtain ⟨i, e⟩ := not_forall.1 e
  --> i : Fin N;  e : ¬σ i = i
  have := ih _ (hn ▸ Perm.card_support_swap_mul e) (swap i (σ i) * σ)
    (fun k => (swap_col (c i).symm _).trans (c k)) rfl
  --> this : act (swap i (σ i) * σ) ψ = ψ
  rw [← swap_mul_self_mul i (σ i) σ, act_mul, this]
  --> ⊢ act (swap i (σ i)) ψ = ψ
  ext x; /-> x : Cf N  ⊢ act (swap i (σ i)) ψ x = ψ x -/ simp [act, sg, Ne.symm e, h i (σ i) (Ne.symm e) (c i).symm]

def Gp (col : Fin N → Bool) : Finset (Perm (Fin N)) := univ.filter fun σ => ∀ i, col (σ i) = col i
lemma Gp_one : 1 ∈ Gp col := by simp [Gp]
def Asym (col : Fin N → Bool) (ψ : Cf N → ℝ) (x : Cf N) : ℝ := ∑ σ ∈ Gp col, act σ ψ x
lemma Asym_anti : Anti col (Asym col ψ) := by
  intro i j n c x
  --> i j : Fin N;  n : i ≠ j;  c : col i = col j;  x : Fin N → Space
  --> ⊢ Asym col ψ (x ∘ ⇑(swap i j)) = -Asym col ψ x
  simp only [Asym, ← sum_neg_distrib]
  --> ⊢ ∑ σ ∈ Gp col, act σ ψ (x ∘ ⇑(swap i j)) = ∑ x_1 ∈ Gp col, -act x_1 ψ x
  refine sum_equiv (Equiv.mulLeft (swap i j)) (fun σ => by simp [Gp, swap_col c]) fun σ _ => ?_
  --> σ : Perm (Fin N);  x✝ : σ ∈ Gp col
  --> ⊢ act σ ψ (x ∘ ⇑(swap i j)) = -act ((Equiv.mulLeft (swap i j)) σ) ψ x
  simp [act, sg, n, Function.comp_assoc]
lemma perm_cd {n} (h : ContDiff ℝ n ψ) (σ : Perm (Fin N)) : ContDiff ℝ n fun x : Cf N => ψ (x ∘ σ) :=
  h.comp (contDiff_pi.2 fun _ => contDiff_apply ℝ _ _)
lemma act_cd {n} (h : ContDiff ℝ n ψ) (σ) : ContDiff ℝ n (act σ ψ) := contDiff_const.mul (perm_cd h σ)
lemma Asym_cd {n} (h : ContDiff ℝ n ψ) : ContDiff ℝ n (Asym col ψ) := ContDiff.sum fun σ _ => act_cd h σ

def Out (R : ℝ) (ψ : Cf N → ℝ) : Prop := ∀ x, R < ‖x‖ → ψ x = 0
lemma Out.ts {R} (h : Out R ψ) : tsupport ψ ⊆ Metric.closedBall 0 R :=
  closure_minimal (fun x hx => by simpa using mt (h x) hx) Metric.isClosed_closedBall
lemma Out.cs {R} (h : Out R ψ) : HasCompactSupport ψ :=
  (isCompact_closedBall _ _).of_isClosed_subset (isClosed_tsupport _) h.ts
lemma Test.out (h : Test ψ) : ∃ R, Out R ψ := by
  obtain ⟨R, _, r⟩ := h.cs.exists_pos_le_norm
  --> R : ℝ;  left✝ : 0 < R;  r : ∀ (x : Cf N), R ≤ ‖x‖ → ψ x = 0
  exact ⟨R, fun x l => r x l.le⟩
lemma Out.perm {R} (h : Out R ψ) (σ : Perm (Fin N)) : Out R fun x : Cf N => ψ (x ∘ σ) := fun x l =>
  h _ (l.trans_le ((pi_norm_le_iff_of_nonneg (norm_nonneg _)).2 fun i => by
    --> ⊢ ‖x i‖ ≤ ‖x ∘ ⇑σ‖
    simpa using norm_le_pi_norm (x ∘ σ) (σ.symm i)))
lemma Out.asym {R} (h : Out R ψ) : Out R (Asym col ψ) := fun x l =>
  sum_eq_zero fun σ _ => mul_eq_zero_of_right _ (h.perm σ x l)
lemma Test.asym (h : Test ψ) : Test (Asym col ψ) := ⟨Asym_cd h.c1, h.out.choose_spec.asym.cs⟩
lemma Test.perm (h : Test ψ) (σ : Perm (Fin N)) : Test fun x : Cf N => ψ (x ∘ σ) :=
  ⟨perm_cd h.c1 σ, (h.out.choose_spec.perm σ).cs⟩
lemma Test.mul (h : Test ψ) (g : ContDiff ℝ 1 φ) : Test fun x => φ x * ψ x := ⟨g.mul h.c1, h.cs.mul_left⟩
def Symm (W : Cf N → ℝ) : Prop := ∀ (σ : Perm (Fin N)) x, W (x ∘ σ) = W x
lemma Anti.mul (h : Anti col ψ) (g : Symm φ) : Anti col fun x => φ x * ψ x := fun i j n c x => by
  --> ⊢ (fun x => φ x * ψ x) (x ∘ ⇑(swap i j)) = -(fun x => φ x * ψ x) x
  simp [g _ x, h i j n c]
lemma Anti.smul (h : Anti col ψ) (c : ℝ) : Anti col fun x => c * ψ x := h.mul fun _ _ => rfl

lemma D_smul (h : ContDiff ℝ 1 ψ) (c i k x) : D i k (fun x => c * ψ x) x = c * D i k ψ x := by
  simp [D_mul contDiff_const h, D_const]
lemma D_perm (h : ContDiff ℝ 1 ψ) (σ : Perm (Fin N)) (i k x) :
    D i k (fun x : Cf N => ψ (x ∘ σ)) x = D (σ.symm i) k ψ (x ∘ σ) := by
  refine D_eq (perm_cd h σ) ?_
  --> ⊢ HasDerivAt (fun t => ψ ((x + t • ev i k) ∘ ⇑σ)) (D ((Equiv.symm σ) i) k ψ (x ∘ ⇑σ)) 0
  have (t : ℝ) : (x + t • ev i k) ∘ σ = x ∘ σ + t • ev (σ.symm i) k := by
    funext j; /-> j : Fin N  ⊢ ((x + t • ev i k) ∘ ⇑σ) j = (x ∘ ⇑σ + t • ev ((Equiv.symm σ) i) k) j -/ simp [ev, Pi.single_apply, Equiv.eq_symm_apply]
  simp only [this]; /-> ⊢ HasDerivAt (fun t => ψ (x ∘ ⇑σ + t • ev ((Equiv.symm σ) i) k)) (D ((Equiv.symm σ) i) k ψ (x ∘ ⇑σ)) 0 -/ exact h.hl _ _
lemma D_act (h : ContDiff ℝ 1 ψ) (σ : Perm (Fin N)) (i k x) :
    D i k (act σ ψ) x = sg σ * D (σ.symm i) k ψ (x ∘ σ) := by
  unfold act; /-> ⊢ D i k (fun x => sg σ * ψ (x ∘ ⇑σ)) x = sg σ * D ((Equiv.symm σ) i) k ψ (x ∘ ⇑σ) -/ rw [D_smul (perm_cd h σ), D_perm h]
lemma D_asym (h : ContDiff ℝ 1 ψ) (i k x) : D i k (Asym col ψ) x = ∑ σ ∈ Gp col, D i k (act σ ψ) x :=
  D_sum (act_cd h) i k x
lemma eden_smul (h : ContDiff ℝ 1 ψ) (c x) : eden Z E (fun x => c * ψ x) x = c ^ 2 * eden Z E ψ x := by
  simp only [eden, kin, D_smul h, mul_pow, ← mul_sum]; /-> ⊢ (c ^ 2 * ∑ i, ∑ i_1, D i i_1 ψ x ^ 2) / 2 + (pot Z x - E) * (c ^ 2 * ψ x ^ 2) = c ^ 2 * ((∑ i, ∑ k, D i k ψ x ^ 2) / 2 + (pot Z x - E) * ψ x ^ 2) -/ ring

def Vn (y : Space) : ℝ := ∑ c, ch c * ‖y - Rn c‖⁻¹
lemma pot_eq (x : Cf N) : pot Z x = ∑ i, ((∑ j, ‖x i - x j‖⁻¹) / 2 - Z * Vn (x i)) := by
  refine sum_congr rfl fun i _ => ?_
  --> i : Fin N;  x✝ : i ∈ univ  ⊢ ∑ a, cf Z a * ri i a x = (∑ j, ‖x i - x j‖⁻¹) / 2 - Z * Vn (x i)
  simp only [Fintype.sum_sum_type, cf, ri, Sum.elim_inl, Sum.elim_inr, mul_assoc, ← mul_sum, Vn]; /-> ⊢ 1 / 2 * ∑ i_1, ‖x i - x i_1‖⁻¹ + -Z * ∑ i_1, ch i_1 * ‖x i - Rn i_1‖⁻¹ = (∑ i_1, ‖x i - x i_1‖⁻¹) / 2 - Z * ∑ c, ch c * ‖x i - Rn c‖⁻¹ -/ ring
lemma eden_perm (h : ContDiff ℝ 1 ψ) (σ : Perm (Fin N)) (x) :
    eden Z E (fun x : Cf N => ψ (x ∘ σ)) x = eden Z E ψ (x ∘ σ) := by
  have : pot Z (x ∘ σ) = pot Z x := by
    simp only [pot_eq]
    --> ⊢ ∑ i, ((∑ j, ‖(x ∘ ⇑σ) i - (x ∘ ⇑σ) j‖⁻¹) / 2 - Z * Vn ((x ∘ ⇑σ) i)) = ∑ i, ((∑ j, ‖x i - x j‖⁻¹) / 2 - Z * Vn (x i))
    refine Fintype.sum_equiv σ _ _ fun i => ?_
    --> i : Fin N
    --> ⊢ (∑ j, ‖(x ∘ ⇑σ) i - (x ∘ ⇑σ) j‖⁻¹) / 2 - Z * Vn ((x ∘ ⇑σ) i) = (∑ j, ‖x (σ i) - x j‖⁻¹) / 2 - Z * Vn (x (σ i))
    rw [← Equiv.sum_comp σ fun j => ‖x (σ i) - x j‖⁻¹]; /-> ⊢ … = (∑ i_1, ‖x (σ i) - x (σ i_1)‖⁻¹) / 2 - Z * Vn (x (σ i)) -/ rfl
  simp only [eden, kin, D_perm h, this]
  --> ⊢ (∑ x_1, ∑ x_2, D ((Equiv.symm σ) x_1) x_2 ψ (x ∘ ⇑σ) ^ 2) / 2 + (pot Z x - E) * ψ (x ∘ ⇑σ) ^ 2 = (∑ i, ∑ k, D i k ψ (x ∘ ⇑σ) ^ 2) / 2 + (pot Z x - E) * ψ (x ∘ ⇑σ) ^ 2
  rw [Equiv.sum_comp σ.symm fun i => ∑ k, D i k ψ (x ∘ σ) ^ 2]
lemma HasI.perm {F : Cf N → ℝ} {a} (h : HasI F a) (σ : Perm (Fin N)) : HasI (fun x : Cf N => F (x ∘ σ)) a := by
  have m := volume_preserving_arrowCongr' σ.symm (MeasurableEquiv.refl Space) (MeasurePreserving.id _)
  exact ⟨m.integrable_comp_of_integrable h.1, (m.integral_comp' F).trans h.2⟩

def LB (Z : ℝ) (col : Fin N → Bool) (E : ℝ) : Prop := ∀ ψ, Test ψ → Anti col ψ → 0 ≤ ∫ x, eden Z E ψ x

lemma LB.perm (h : LB Z col E) {col' : Fin N → Bool} (σ : Perm (Fin N))
    (c : ∀ i j, col (σ i) = col (σ j) → col' i = col' j) : LB Z col' E := fun ψ t a => by
  --> ⊢ 0 ≤ ∫ (x : Cf N), eden Z E ψ x
  have := h _ (t.perm σ) fun i j n e x => by
    --> i j : Fin N;  n : i ≠ j;  e : col i = col j;  x : Fin N → Space
    --> ⊢ ψ ((x ∘ ⇑(swap i j)) ∘ ⇑σ) = -ψ (x ∘ ⇑σ)
    obtain ⟨i, rfl⟩ := σ.surjective i
    --> n : σ i ≠ j;  e : col (σ i) = col j  ⊢ ψ ((x ∘ ⇑(swap (σ i) j)) ∘ ⇑σ) = -ψ (x ∘ ⇑σ)
    obtain ⟨j, rfl⟩ := σ.surjective j
    --> n : σ i ≠ σ j;  e : col (σ i) = col (σ j)  ⊢ ψ ((x ∘ ⇑(swap (σ i) (σ j))) ∘ ⇑σ) = -ψ (x ∘ ⇑σ)
    refine Eq.trans (congrArg ψ ?_) (a i j (by simpa using n) (c i j e) _)
    --> ⊢ (x ∘ ⇑(swap (σ i) (σ j))) ∘ ⇑σ = (x ∘ ⇑σ) ∘ ⇑(swap i j)
    funext k; /-> k : Fin N  ⊢ ((x ∘ ⇑(swap (σ i) (σ j))) ∘ ⇑σ) k = ((x ∘ ⇑σ) ∘ ⇑(swap i j)) k -/ simp [σ.injective.swap_apply]
  --> this : 0 ≤ ∫ (x : Cf N), eden Z E (fun x => ψ (x ∘ ⇑σ)) x
  simpa only [eden_perm t.c1, ((t.dens Z E).I.perm σ).2] using this

lemma LB.sep (h : LB Z col E) (t : Test ψ) {α : Type} {grp : Fin N → α} (a : Anti (fun i => (col i, grp i)) ψ)
    (S : Fin N → Set Space) (cl : ∀ i, IsClosed (S i)) (su : ∀ x, ψ x ≠ 0 → ∀ i, x i ∈ S i)
    (dj : ∀ i j, col i = col j → ∀ y ∈ S i, y ∈ S j → grp i = grp j) : 0 ≤ ∫ x, eden Z E ψ x := by
  classical
  have ts (i) : tsupport ψ ⊆ {x | x i ∈ S i} :=
    closure_minimal (fun x hx => su x hx i) ((cl i).preimage (continuous_apply i))
  let c (σ τ : Perm (Fin N)) : ℝ := if act τ ψ = act σ ψ then 1 else 0
  have key (x : Cf N) (L : (Cf N → ℝ) → ℝ) (l : ∀ σ : Perm (Fin N), x ∘ σ ∉ tsupport ψ → L (act σ ψ) = 0) :
      (∑ σ ∈ Gp col, L (act σ ψ)) ^ 2 = ∑ σ : Gp col, (∑ τ ∈ Gp col, c σ τ) * L (act σ ψ) ^ 2 := by
    rw [sq, sum_mul_sum, ← sum_coe_sort]
    --> ⊢ ∑ i, ∑ j ∈ Gp col, L (act (↑i) ψ) * L (act j ψ) = ∑ σ, (∑ τ ∈ Gp col, c (↑σ) τ) * L (act (↑σ) ψ) ^ 2
    refine sum_congr rfl fun ⟨σ, s⟩ _ => ?_
    --> x✝¹ : ↥(Gp col);  σ : Perm (Fin N);  s : σ ∈ Gp col;  x✝ : ⟨σ, s⟩ ∈ univ
    --> ⊢ ∑ j ∈ Gp col, L (act (↑⟨σ, s⟩) ψ) * L (act j ψ) = (∑ τ ∈ Gp col, c (↑⟨σ, s⟩) τ) * L (act (↑⟨σ, s⟩) ψ) ^ 2
    rw [sum_mul]
    --> ⊢ ∑ j ∈ Gp col, L (act (↑⟨σ, s⟩) ψ) * L (act j ψ) = ∑ i ∈ Gp col, c (↑⟨σ, s⟩) i * L (act (↑⟨σ, s⟩) ψ) ^ 2
    refine sum_congr rfl fun τ u => ?_
    --> τ : Perm (Fin N);  u : τ ∈ Gp col
    --> ⊢ L (act (↑⟨σ, s⟩) ψ) * L (act τ ψ) = c (↑⟨σ, s⟩) τ * L (act (↑⟨σ, s⟩) ψ) ^ 2
    simp only [Gp, mem_filter, mem_univ, true_and] at s u
    --> x✝ : ⟨σ, s✝⟩ ∈ univ;  s : ∀ (i : Fin N), col (σ i) = col i;  u : ∀ (i : Fin N), col (τ i) = col i
    --> ⊢ L (act (↑⟨σ, s✝⟩) ψ) * L (act τ ψ) = c (↑⟨σ, s✝⟩) τ * L (act (↑⟨σ, s✝⟩) ψ) ^ 2
    simp only [c]; split_ifs with e
    --> e : act τ ψ = act σ ψ  ⊢ L (act σ ψ) * L (act τ ψ) = 1 * L (act σ ψ) ^ 2
    · rw [e]; /-> ⊢ L (act σ ψ) * L (act σ ψ) = 1 * L (act σ ψ) ^ 2 -/ ring
    --> e : ¬act τ ψ = act σ ψ  ⊢ L (act σ ψ) * L (act τ ψ) = 0 * L (act σ ψ) ^ 2
    by_cases p : x ∘ σ ∈ tsupport ψ; swap
    --> p : x ∘ ⇑σ ∉ tsupport ψ
    · simp [l σ p]
    --> p : x ∘ ⇑σ ∈ tsupport ψ
    by_cases q : x ∘ τ ∈ tsupport ψ; swap
    --> q : x ∘ ⇑τ ∉ tsupport ψ
    · simp [l τ q]
    --> q : x ∘ ⇑τ ∈ tsupport ψ
    refine (e ?_).elim
    --> ⊢ act τ ψ = act σ ψ
    rw [← mul_inv_cancel_left σ τ, act_mul, a.perm (σ⁻¹ * τ)]
    --> ⊢ ∀ (i : Fin N), (col ((σ⁻¹ * τ) i), grp ((σ⁻¹ * τ) i)) = (col i, grp i)
    intro i
    --> i : Fin N
    have : col ((σ⁻¹ * τ) i) = col i := by rw [← s, ← u i]; /-> ⊢ col (σ ((σ⁻¹ * τ) i)) = col (τ i) -/ simp
    exact Prod.ext this (dj _ _ this (x (τ i)) (by simpa using ts ((σ⁻¹ * τ) i) p) (ts i q))
  have i1 := (HasI.sum fun σ : Gp col => ((t.dens Z E).I.perm σ).mul (∑ τ ∈ Gp col, c σ τ)).congr
    (G := eden Z E (Asym col ψ)) fun x => by
      --> x : Cf N  ⊢ ∑ i, (∑ τ ∈ Gp col, c (↑i) τ) * eden Z E ψ (x ∘ ⇑↑i) = eden Z E (Asym col ψ) x
      have (σ : Perm (Fin N)) : eden Z E ψ (x ∘ σ) = eden Z E (act σ ψ) x := by
        unfold act; /-> ⊢ eden Z E ψ (x ∘ ⇑σ) = eden Z E (fun x => sg σ * ψ (x ∘ ⇑σ)) x -/ rw [eden_smul (perm_cd t.c1 σ), eden_perm t.c1, sg_sq, one_mul]
      simp only [this]
      --> ⊢ ∑ x_1, (∑ τ ∈ Gp col, c (↑x_1) τ) * eden Z E (act (↑x_1) ψ) x = eden Z E (Asym col ψ) x
      have k1 := key x (fun f => f x) fun σ p => by simp [act, (off_supp p).1]
      --> k1 : (∑ σ ∈ Gp col, act σ ψ x) ^ 2 = ∑ σ, (∑ τ ∈ Gp col, c (↑σ) τ) * act (↑σ) ψ x ^ 2
      have k2 (i k) := key x (fun f => D i k f x) fun σ p => by simp [D_act t.c1, (off_supp p).2]
      --> k2 : ∀ (i : Fin N) (k : Fin 3), (∑ σ ∈ Gp col, D i k (act σ ψ) x) ^ 2 = ∑ σ, (∑ τ ∈ Gp col, c (↑σ) τ) * D i k (act (↑σ) ψ) x ^ 2
      have k3 : kin (Asym col ψ) x = ∑ σ : Gp col, (∑ τ ∈ Gp col, c σ τ) * kin (act σ ψ) x := by
        simp only [kin, D_asym t.c1, k2, mul_sum]
        --> ⊢ ∑ x_1, ∑ x_2, ∑ σ, (∑ τ ∈ Gp col, c (↑σ) τ) * D x_1 x_2 (act (↑σ) ψ) x ^ 2 = ∑ σ, ∑ x_1, ∑ i, (∑ τ ∈ Gp col, c (↑σ) τ) * D x_1 i (act (↑σ) ψ) x ^ 2
        rw [sum_comm (s := (univ : Finset (Gp col)))]; /-> ⊢ … = ∑ y, ∑ x_1, ∑ i, (∑ τ ∈ Gp col, c (↑x_1) τ) * D y i (act (↑x_1) ψ) x ^ 2 -/ exact sum_congr rfl fun _ _ => sum_comm
      simp only [eden]
      --> ⊢ ∑ x_1, (∑ τ ∈ Gp col, c (↑x_1) τ) * (kin (act (↑x_1) ψ) x / 2 + (pot Z x - E) * act (↑x_1) ψ x ^ 2) = kin (Asym col ψ) x / 2 + (pot Z x - E) * Asym col ψ x ^ 2
      rw [k3, Asym, k1, sum_div, mul_sum, ← sum_add_distrib]
      --> ⊢ … = ∑ x_1, ((∑ τ ∈ Gp col, c (↑x_1) τ) * kin (act (↑x_1) ψ) x / 2 + (pot Z x - E) * ((∑ τ ∈ Gp col, c (↑x_1) τ) * act (↑x_1) ψ x ^ 2))
      exact sum_congr rfl fun _ _ => by ring
  --> i1 : HasI (eden Z E (Asym col ψ)) (∑ i, (∑ τ ∈ Gp col, c (↑i) τ) * ∫ (x : Cf N), eden Z E ψ x)
  have := h _ t.asym Asym_anti
  --> this : 0 ≤ ∫ (x : Cf N), eden Z E (Asym col ψ) x
  rw [i1.2, ← sum_mul] at this
  --> this : 0 ≤ (∑ i, ∑ τ ∈ Gp col, c (↑i) τ) * ∫ (x : Cf N), eden Z E ψ x
  refine nonneg_of_mul_nonneg_right this (sum_pos (fun σ _ => ?_) ⟨⟨1, Gp_one⟩, mem_univ _⟩)
  --> σ : ↥(Gp col);  x✝ : σ ∈ univ  ⊢ 0 < ∑ τ ∈ Gp col, c (↑σ) τ
  exact sum_pos' (fun τ _ => by positivity) ⟨σ, σ.2, by simp [c]⟩

instance : (volume : Measure (Cf N)).IsAddHaarMeasure := Measure.pi.isAddHaarMeasure _

open Convolution in
lemma Test.moll (h : Test ψ) {R} (o : Out R ψ) {ε : ℝ} (e : 0 < ε) : ∃ φ : Cf N → ℝ, ContDiff ℝ (⊤ : ℕ∞) φ ∧
    Out (R + 1) φ ∧ ∀ x, |φ x - ψ x| ≤ ε ∧ ∀ i k, |D i k φ x - D i k ψ x| ≤ ε := by
  have c := h.c1.continuous
  --> c : Continuous ψ
  have dc := D_cont h.c1
  --> dc : ∀ (i : Fin N) (k : Fin 3), Continuous (D i k ψ)
  have u : UniformContinuous fun x => (ψ x, fun i k => D i k ψ x) :=
    HasCompactSupport.uniformContinuous_of_continuous (HasCompactSupport.intro h.cs fun x hx => by
      --> x : Cf N;  hx : x ∉ tsupport ψ  ⊢ (ψ x, fun i k => D i k ψ x) = 0
      simp only [(off_supp hx).1, (off_supp hx).2]; rfl) (by fun_prop)
  obtain ⟨δ, d0, d⟩ := Metric.uniformContinuous_iff.1 u ε e
  --> δ : ℝ;  d0 : δ > 0
  --> d : ∀ ⦃a b : Cf N⦄, dist a b < δ → dist (ψ a, fun i k => D i k ψ a) (ψ b, fun i k => D i k ψ b) < ε
  have m0 : 0 < min δ 1 := by positivity
  let b : ContDiffBump (0 : Cf N) := ⟨min δ 1 / 2, min δ 1, by positivity, by linarith⟩
  refine ⟨b.normed volume ⋆ ψ, b.hasCompactSupport_normed.contDiff_convolution_left _ b.contDiff_normed
    c.locallyIntegrable, fun x l => ?_, fun x => ?_⟩
  --> x : Cf N;  l : R + 1 < ‖x‖  ⊢ (b.normed volume ⋆[ContinuousLinearMap.lsmul ℝ ℝ, volume] ψ) x = 0
  · rw [b.normed_convolution_eq_right fun y hy => ?_, o x (by linarith)]
    --> y : Cf N;  hy : y ∈ Metric.ball x b.rOut  ⊢ ψ y = ψ x
    have : ‖x - y‖ < 1 := (mem_ball_iff_norm'.1 hy).trans_le (min_le_right _ _)
    rw [o x (by linarith), o y (by linarith [norm_sub_norm_le x y])]
  --> x : Cf N
  --> ⊢ |(b.normed volume ⋆[ContinuousLinearMap.lsmul ℝ ℝ, volume] ψ) x - ψ x| ≤ ε ∧ ∀ (i : Fin N) (k : Fin 3), |D i k (b.normed volume ⋆[ContinuousLinearMap.lsmul ℝ ℝ, volume] ψ) x - D i k ψ x| ≤ ε
  have k (y) (hy : y ∈ Metric.ball x b.rOut) := (d (lt_of_lt_of_le hy (min_le_left _ _))).le
  --> k : ∀ y ∈ Metric.ball x b.rOut, dist (ψ y, fun i k => D i k ψ y) (ψ x, fun i k => D i k ψ x) ≤ ε
  simp only [Prod.dist_eq, max_le_iff, dist_pi_le_iff e.le] at k
  --> k : ∀ y ∈ Metric.ball x b.rOut, dist (ψ y) (ψ x) ≤ ε ∧ ∀ (b : Fin N) (b_1 : Fin 3), dist (D b b_1 ψ y) (D b b_1 ψ x) ≤ ε
  refine ⟨b.dist_normed_convolution_le c.aestronglyMeasurable fun y hy => (k y hy).1, fun i j => ?_⟩
  --> i : Fin N;  j : Fin 3
  --> ⊢ |D i j (b.normed volume ⋆[ContinuousLinearMap.lsmul ℝ ℝ, volume] ψ) x - D i j ψ x| ≤ ε
  have l : LocallyIntegrable (b.normed volume) := b.continuous_normed.locallyIntegrable
  rw [D, (h.cs.hasFDerivAt_convolution_right _ l h.c1 x).fderiv,
    convolution_precompR_apply _ l (h.cs.fderiv ℝ) (h.c1.continuous_fderiv one_ne_zero)]
  --> ⊢ |(b.normed volume ⋆[ContinuousLinearMap.lsmul ℝ ℝ, volume] fun a => (fderiv ℝ ψ a) (ev i j)) x - D i j ψ x| ≤ ε
  exact b.dist_normed_convolution_le (dc i j).aestronglyMeasurable fun y hy => (k y hy).2 i j

lemma sq_near {a b ε : ℝ} (h : |a - b| ≤ ε) (e : ε ≤ 1) (c : ℝ) :
    c * a ^ 2 ≤ c * b ^ 2 + ε * ((2 * |b| + 1) * |c|) := by
  have : |a + b| ≤ 2 * |b| + 1 := by
    have := abs_le.1 h; rw [abs_le]; /-> this : -ε ≤ a - b ∧ a - b ≤ ε  ⊢ -(2 * |b| + 1) ≤ a + b ∧ a + b ≤ 2 * |b| + 1 -/ constructor <;> linarith [le_abs_self b, neg_abs_le b]
  have : |(a - b) * ((a + b) * c)| ≤ ε * ((2 * |b| + 1) * |c|) := by
    have := (abs_nonneg _).trans h
    --> this : 0 ≤ ε
    simp only [abs_mul]; /-> ⊢ |a - b| * (|a + b| * |c|) ≤ ε * ((2 * |b| + 1) * |c|) -/ gcongr
  linarith [(abs_le.1 this).2]

lemma LB.of_smooth (H : ∀ ψ, ContDiff ℝ (⊤ : ℕ∞) ψ → Test ψ → Anti col ψ → 0 ≤ ∫ x, eden Z E ψ x) : LB Z col E := by
  intro ψ t a
  --> ψ : Cf N → ℝ;  t : Test ψ;  a : Anti col ψ  ⊢ 0 ≤ ∫ (x : Cf N), eden Z E ψ x
  obtain ⟨R, o⟩ := t.out
  --> R : ℝ;  o : Out R ψ
  have c := t.c1.continuous
  --> c : Continuous ψ
  have dc := D_cont t.c1
  --> dc : ∀ (i : Fin N) (k : Fin 3), Continuous (D i k ψ)
  let G (x : Cf N) := (∑ i, ∑ k, (2 * |D i k ψ x| + 1)) / 2 + (2 * |ψ x| + 1) * |pot Z x - E|
  have g : LocallyIntegrable G := (Continuous.locallyIntegrable (by fun_prop)).add (loc_mul (by fun_prop)
    (locallyIntegrable_iff.2 fun _ k => (((pot_loc Z).sub (locallyIntegrable_const E)).integrableOn_isCompact k).abs))
  have g := ((g.integrableOn_isCompact (isCompact_closedBall 0 (R + 1))).integrable_indicator measurableSet_closedBall).I
  --> g : HasI ((Metric.closedBall 0 (R + 1)).indicator G) (∫ (x : Cf N), (Metric.closedBall 0 (R + 1)).indicator G x)
  generalize ∫ x, (Metric.closedBall 0 (R + 1)).indicator G x = C at g
  --> C : ℝ;  g : HasI ((Metric.closedBall 0 (R + 1)).indicator G) C
  have : Tendsto (fun ε : ℝ => (∫ x, eden Z E ψ x) + ε * C) (𝓝[>] 0) (𝓝 (∫ x, eden Z E ψ x)) :=
    (Continuous.tendsto' (by fun_prop) _ _ (by simp)).mono_left nhdsWithin_le_nhds
  refine ge_of_tendsto this ?_
  --> ⊢ ∀ᶠ (c : ℝ) in 𝓝[>] 0, 0 ≤ (∫ (x : Cf N), eden Z E ψ x) + c * C
  filter_upwards [Ioc_mem_nhdsGT one_pos] with ε e
  --> ε : ℝ;  e : ε ∈ Set.Ioc 0 1  ⊢ 0 ≤ (∫ (x : Cf N), eden Z E ψ x) + ε * C
  obtain ⟨φ, s, p, q⟩ := t.moll o e.1
  --> φ : Cf N → ℝ;  s : ContDiff ℝ (↑⊤) φ;  p : Out (R + 1) φ
  --> q : ∀ (x : Cf N), |φ x - ψ x| ≤ ε ∧ ∀ (i : Fin N) (k : Fin 3), |D i k φ x - D i k ψ x| ≤ ε
  have s1 : ContDiff ℝ 1 φ := s.of_le (by simp)
  have n0 : (0:ℝ) < (Gp col).card := Nat.cast_pos.2 (card_pos.2 ⟨1, Gp_one⟩)
  have av {f : Perm (Fin N) → ℝ} {b} (h : ∀ σ, act σ ψ = ψ → |f σ - b| ≤ ε) :
      |((Gp col).card : ℝ)⁻¹ * ∑ σ ∈ Gp col, f σ - b| ≤ ε := by
    have := (convex_closedBall b ε).sum_mem (t := Gp col) (w := fun _ => ((Gp col).card : ℝ)⁻¹) (z := f)
      (fun _ _ => by positivity) (by rw [sum_const, nsmul_eq_mul, mul_inv_cancel₀ n0.ne'])
      fun σ s => h σ (a.perm σ (mem_filter.1 s).2)
    --> this : ∑ i ∈ Gp col, (↑(#(Gp col)))⁻¹ • f i ∈ Metric.closedBall b ε
    rw [mul_sum]; /-> ⊢ |∑ i ∈ Gp col, (↑(#(Gp col)))⁻¹ * f i - b| ≤ ε -/ exact this
  let χ (x) := ((Gp col).card : ℝ)⁻¹ * Asym col φ x
  have o2 : Out (R + 1) χ := fun x l => mul_eq_zero_of_right _ (p.asym x l)
  have t2 : Test χ := ⟨contDiff_const.mul (Asym_cd s1), o2.cs⟩
  refine (H χ (contDiff_const.mul (Asym_cd s)) t2 (Asym_anti.smul _)).trans
    ((t2.dens Z E).I.le ((t.dens Z E).I.add (g.mul ε)) fun x => ?_)
  --> x : Cf N  ⊢ eden Z E χ x ≤ eden Z E ψ x + ε * (Metric.closedBall 0 (R + 1)).indicator G x
  by_cases m : x ∈ Metric.closedBall 0 (R + 1); swap
  --> m : x ∉ Metric.closedBall 0 (R + 1)
  · have u := off_supp (mt (o2.ts ·) m)
    --> u : χ x = 0 ∧ ∀ (i : Fin N) (k : Fin 3), D i k χ x = 0
    have v := off_supp (mt (Out.ts (R := R + 1) (fun x l => o x (by linarith)) ·) m)
    --> v : ψ x = 0 ∧ ∀ (i : Fin N) (k : Fin 3), D i k ψ x = 0
    rw [Set.indicator_of_notMem m]; /-> ⊢ eden Z E χ x ≤ eden Z E ψ x + ε * 0 -/ simp [eden, kin, u, v]
  --> m : x ∈ Metric.closedBall 0 (R + 1)
  have k1 : |χ x - ψ x| ≤ ε := av fun σ h => by
    --> σ : Perm (Fin N);  h : act σ ψ = ψ  ⊢ |act σ φ x - ψ x| ≤ ε
    rw [← h, act, act, ← mul_sub, abs_mul, sg_abs, one_mul]; /-> ⊢ |φ (x ∘ ⇑σ) - ψ (x ∘ ⇑σ)| ≤ ε -/ exact (q _).1
  have k2 (i k) : |D i k χ x - D i k ψ x| ≤ ε := by
    rw [D_smul (Asym_cd s1), D_asym s1]
    --> ⊢ |(↑(#(Gp col)))⁻¹ * ∑ σ ∈ Gp col, D i k (act σ φ) x - D i k ψ x| ≤ ε
    exact av fun σ h => by
      --> σ : Perm (Fin N);  h : act σ ψ = ψ  ⊢ |D i k (act σ φ) x - D i k ψ x| ≤ ε
      rw [← h, D_act s1, D_act t.c1, ← mul_sub, abs_mul, sg_abs, one_mul]; /-> ⊢ |D ((Equiv.symm σ) i) k φ (x ∘ ⇑σ) - D ((Equiv.symm σ) i) k ψ (x ∘ ⇑σ)| ≤ ε -/ exact (q _).2 _ _
  have k3 := sum_le_sum (s := univ) fun i _ => sum_le_sum (s := univ) fun k _ => sq_near (k2 i k) e.2 1
  --> k3 : ∑ i, ∑ i_1, 1 * D i i_1 χ x ^ 2 ≤ ∑ i, ∑ i_1, (1 * D i i_1 ψ x ^ 2 + ε * ((2 * |D i i_1 ψ x| + 1) * |1|))
  have k4 := sq_near k1 e.2 (pot Z x - E)
  --> k4 : (pot Z x - E) * χ x ^ 2 ≤ (pot Z x - E) * ψ x ^ 2 + ε * ((2 * |ψ x| + 1) * |pot Z x - E|)
  rw [Set.indicator_of_mem m]
  --> ⊢ eden Z E χ x ≤ eden Z E ψ x + ε * G x
  simp only [eden, kin, G, abs_one, one_mul, mul_one, sum_add_distrib, ← mul_sum] at k3 ⊢
  --> k3 : ∑ x_1, ∑ x_2, D x_1 x_2 χ x ^ 2 ≤ ∑ x_1, ∑ x_2, D x_1 x_2 ψ x ^ 2 + ε * (2 * ∑ i, ∑ i_1, |D i i_1 ψ x| + ∑ x, ∑ x, 1)
  --> ⊢ (∑ i, ∑ k, D i k χ x ^ 2) / 2 + (pot Z x - E) * χ x ^ 2 ≤ (∑ i, ∑ k, D i k ψ x ^ 2) / 2 + (pot Z x - E) * ψ x ^ 2 + ε * ((2 * ∑ i, ∑ i_1, |D i i_1 ψ x| + ∑ x, ∑ x, 1) / 2 + (2 * |ψ x| + 1) * |pot Z x - E|)
  linear_combination (1/2) * k3 + k4

lemma Test.norm (t : Test ψ) {x} (h : ψ x ≠ 0) : ∃ c : ℝ, 0 < c ∧ ∫ x, (c * ψ x) ^ 2 = 1 := by
  have p : 0 < ∫ x, ψ x ^ 2 :=
    integral_pos_of_integrable_nonneg_nonzero (t.c1.continuous.pow 2) t.sq (fun _ => sq_nonneg _) (pow_ne_zero 2 h)
  refine ⟨(√(∫ x, ψ x ^ 2))⁻¹, by positivity, ?_⟩
  --> ⊢ ∫ (x : Cf N), ((√(∫ (x : Cf N), ψ x ^ 2))⁻¹ * ψ x) ^ 2 = 1
  simp only [mul_pow, integral_const_mul, inv_pow, Real.sq_sqrt p.le, inv_mul_cancel₀ p.ne']
lemma eden_zero (h : ∀ x, ψ x = 0) : ∫ x, eden Z E ψ x = 0 := by
  rw [funext h]; /-> ⊢ ∫ (x : Cf N), eden Z E (fun x => 0) x = 0 -/ simp [eden, kin, D_const]

def GrE (Z : ℝ) (col : Fin N → Bool) (e : ℝ) : Prop := ∀ E, LB Z col E ↔ E ≤ e

lemma ground_spec (S : Particles N) (c : ℝ) (m : ∀ i, S.mass i = 1) (p : ∀ x, S.potential x = pot Z x + c)
    (al : ∀ ψ, S.Allowed ψ ↔ Anti col ψ) : GrE Z col (S.groundEnergy - c) := by
  have tt {ψ} (s : S.IsState ψ) : Test ψ := ⟨s.1.of_le (by simp), s.2.1⟩
  have en {ψ} (s : S.IsState ψ) (E) : ∫ x, eden Z E ψ x = S.energy ψ - c - E := by
    have : S.energy ψ = ∫ x, eden Z (-c) ψ x := by
      simp [Particles.energy, eden, kinetic, kin, m, p, sum_div, D, ev, e3]
    rw [dens_shift (tt s) Z E (-c), s.2.2.2, this]; /-> ⊢ (∫ (x : Cf N), eden Z (-c) ψ x) + (-c - E) * 1 = (∫ (x : Cf N), eden Z (-c) ψ x) - c - E -/ ring
  have st {ψ} (s : ContDiff ℝ (⊤ : ℕ∞) ψ) (t : Test ψ) (a : Anti col ψ) {x} (h : ψ x ≠ 0) :
      ∃ c : ℝ, 0 < c ∧ S.IsState fun x => c * ψ x := by
    obtain ⟨c, c0, e⟩ := t.norm h
    --> p : ∀ (x : Fin N → Space), S.potential x = pot Z x + c✝
    --> en : ∀ {ψ : (Fin N → Space) → ℝ}, S.IsState ψ → ∀ (E : ℝ), ∫ (x : Cf N), eden Z E ψ x = S.energy ψ - c✝ - E
    --> c0 : 0 < c;  e : ∫ (x : Cf N), (c * ψ x) ^ 2 = 1
    exact ⟨c, c0, contDiff_const.mul s, t.cs.mul_left, (al _).2 (a.smul c), e⟩
  have ne : {ψ | S.IsState ψ}.Nonempty := by
    let x : Cf N := fun i => (i : ℝ) • e3 0
    have : ∀ᶠ y in 𝓝 x, ∀ σ : Perm (Fin N), σ ≠ 1 → y ≠ x ∘ σ := by
      refine eventually_all.2 fun σ => eventually_imp_distrib_left.2 fun n => eventually_ne_nhds fun e => n ?_
      --> σ : Perm (Fin N);  n : σ ≠ 1;  e : x = x ∘ ⇑σ  ⊢ σ = 1
      ext i; /-> i : Fin N  ⊢ ↑(σ i) = ↑(1 i) -/ simpa [x, e3] using congrArg (fun y => y i 0) e.symm
    obtain ⟨f, a, b, s, -, o⟩ := exists_contDiff_tsupport_subset (n := ⊤) this
    --> f : (Fin N → Space) → ℝ
    --> a : tsupport f ⊆ {x_1 | (fun y => ∀ (σ : Perm (Fin N)), σ ≠ 1 → y ≠ x ∘ ⇑σ) x_1}
    --> b : HasCompactSupport f;  s : ContDiff ℝ (↑⊤) f;  o : f x = 1
    have t : Test f := ⟨s.of_le (by simp), b⟩
    obtain ⟨c, -, h⟩ := st (Asym_cd s) t.asym Asym_anti (x := x) (by
      --> ⊢ Asym col f x ≠ 0
      simp only [Asym, act]
      --> ⊢ ∑ σ ∈ Gp col, sg σ * f (x ∘ ⇑σ) ≠ 0
      rw [sum_eq_single_of_mem 1 Gp_one fun σ _ n => mul_eq_zero_of_right _
        (image_eq_zero_of_notMem_tsupport fun h => a h σ n rfl)]
      --> ⊢ sg 1 * f (x ∘ ⇑1) ≠ 0
      simp [sg, o])
    --> p : ∀ (x : Fin N → Space), S.potential x = pot Z x + c✝
    --> en : ∀ {ψ : (Fin N → Space) → ℝ}, S.IsState ψ → ∀ (E : ℝ), ∫ (x : Cf N), eden Z E ψ x = S.energy ψ - c✝ - E
    --> h : S.IsState fun x => c * Asym col f x
    exact ⟨_, h⟩
  have bd : BddBelow (S.energy '' {ψ | S.IsState ψ}) := by
    obtain ⟨C, h⟩ := hden_le N Z 0
    --> C : ℝ
    --> h : ∀ (ψ : Cf N → ℝ), Test ψ → ∫ (x : Cf N), hden ψ x ≤ (4 * ∫ (x : Cf N), eden Z 0 ψ x) + C * ∫ (x : Cf N), ψ x ^ 2
    refine ⟨c - C / 4, ?_⟩
    --> ⊢ c - C / 4 ∈ lowerBounds (S.energy '' {ψ | S.IsState ψ})
    rintro _ ⟨ψ, s, rfl⟩
    --> ψ : (Fin N → Space) → ℝ;  s : ψ ∈ {ψ | S.IsState ψ}  ⊢ c - C / 4 ≤ S.energy ψ
    have := (integral_nonneg (hden_nn ψ)).trans (h ψ (tt s))
    --> this : 0 ≤ (4 * ∫ (x : Cf N), eden Z 0 ψ x) + C * ∫ (x : Cf N), ψ x ^ 2
    rw [en s, s.2.2.2] at this; /-> this : 0 ≤ 4 * (S.energy ψ - c - 0) + C * 1 -/ linarith
  intro E
  --> E : ℝ  ⊢ LB Z col E ↔ E ≤ S.groundEnergy - c
  rw [le_sub_iff_add_le, Particles.groundEnergy, le_csInf_iff bd (ne.image _), Set.forall_mem_image]
  --> ⊢ LB Z col E ↔ ∀ ⦃x : (Fin N → Space) → ℝ⦄, x ∈ {ψ | S.IsState ψ} → E + c ≤ S.energy x
  refine ⟨fun h ψ s => ?_, fun h => LB.of_smooth fun ψ s t a => ?_⟩
  --> h : LB Z col E;  ψ : (Fin N → Space) → ℝ;  s : ψ ∈ {ψ | S.IsState ψ}  ⊢ E + c ≤ S.energy ψ
  · linarith [en s E, h ψ (tt s) ((al _).1 s.2.2.1)]
  --> h : ∀ ⦃x : (Fin N → Space) → ℝ⦄, x ∈ {ψ | S.IsState ψ} → E + c ≤ S.energy x;  ψ : Cf N → ℝ
  --> s : ContDiff ℝ (↑⊤) ψ;  t : Test ψ;  a : Anti col ψ  ⊢ 0 ≤ ∫ (x : Cf N), eden Z E ψ x
  by_cases z : ∀ x, ψ x = 0
  --> z : ∀ (x : Cf N), ψ x = 0
  · rw [eden_zero z]
  --> z : ¬∀ (x : Cf N), ψ x = 0
  obtain ⟨x, z⟩ := not_forall.1 z
  --> x : Cf N;  z : ¬ψ x = 0
  obtain ⟨d, d0, s⟩ := st s t a z
  --> d : ℝ;  d0 : 0 < d;  s : S.IsState fun x => d * ψ x
  have := en s E
  --> this : ∫ (x : Cf N), eden Z E (fun x => d * ψ x) x = (S.energy fun x => d * ψ x) - c - E
  simp only [eden_smul t.c1, integral_const_mul] at this
  --> this : d ^ 2 * ∫ (a : Cf N), eden Z E ψ a = (S.energy fun x => d * ψ x) - c - E
  exact nonneg_of_mul_nonneg_right (a := d ^ 2) (by linarith [h s]) (by positivity)

lemma GrE.ex (Z) (col : Fin N → Bool) : ∃ e, GrE Z col e :=
  ⟨_, ground_spec ⟨fun _ => 1, fun x => pot Z x + 0, Anti col⟩ 0 (fun _ => rfl) (fun _ => rfl) fun _ => Iff.rfl⟩

def spin (N : ℕ) (i : Fin N) : Bool := i.val < 5
lemma mol_spec (N Z) : GrE Z (spin N) ((molecule N 5 (scaled Z)).groundEnergy - nuclearRepulsion (scaled Z)) := by
  refine ground_spec _ _ (fun _ => rfl) (fun x => ?_) fun ψ => by simp [molecule, Pauli, Anti, spin]
  --> x : Fin N → Space  ⊢ (molecule N 5 (scaled Z)).potential x = pot Z x + nuclearRepulsion (scaled Z)
  have : ∑ i, ∑ j, ‖x i - x j‖⁻¹ = 2 * ∑ i, ∑ j ∈ Iio i, 1 / ‖x i - x j‖ := by
    simp only [← filter_gt_eq_Iio, sum_filter, two_mul]
    --> ⊢ ∑ i, ∑ j, ‖x i - x j‖⁻¹ = (∑ x_1, ∑ a, if a < x_1 then 1 / ‖x x_1 - x a‖ else 0) + ∑ x_1, ∑ a, if a < x_1 then 1 / ‖x x_1 - x a‖ else 0
    conv_rhs => arg 2; rw [sum_comm]
    --> ⊢ ∑ i, ∑ j, ‖x i - x j‖⁻¹ = … + ∑ y, ∑ x_1, if y < x_1 then 1 / ‖x x_1 - x y‖ else 0
    simp only [← sum_add_distrib]
    --> ⊢ ∑ i, ∑ j, ‖x i - x j‖⁻¹ = ∑ x_1, ∑ x_2, ((if x_2 < x_1 then 1 / ‖x x_1 - x x_2‖ else 0) + if x_1 < x_2 then 1 / ‖x x_2 - x x_1‖ else 0)
    refine sum_congr rfl fun i _ => sum_congr rfl fun j _ => ?_
    --> i : Fin N;  x✝¹ : i ∈ univ;  j : Fin N;  x✝ : j ∈ univ
    --> ⊢ ‖x i - x j‖⁻¹ = (if j < i then 1 / ‖x i - x j‖ else 0) + if i < j then 1 / ‖x j - x i‖ else 0
    rcases lt_trichotomy i j with h | h | h
    --> h : i < j
    · simp [h, h.not_gt, norm_sub_rev]
    --> h : i = j
    · simp [h]
    --> h : j < i
    · simp [h, h.not_gt]
  have v (y : Space) : ((scaled Z).map fun n => n.1 / ‖y - n.2‖).sum = Z * Vn y := by
    simp [scaled, nuclei, Vn, Fin.sum_univ_four, ch, Rn, Rz]; /-> ⊢ Z * 4 / 9 / ‖y - !₂[0, 0, 2.266]‖ + (Z * 3 / 9 / ‖y - !₂[0, 0, -2.683]‖ + (Z / 9 / ‖y - !₂[0, 0, -5.932]‖ + Z / 9 / ‖y - !₂[0, 0, 4.916]‖)) = Z * (4 / 9 * ‖y - !₂[0, 0, 2.266]‖⁻¹ + 3 / 9 * ‖y - !₂[0, 0, -2.683]‖⁻¹ + 9⁻¹ * ‖y - !₂[0, 0, -5.932]‖⁻¹ + 9⁻¹ * ‖y - !₂[0, 0, 4.916]‖⁻¹) -/ ring
  simp only [molecule, coulomb, pot_eq, v, sum_sub_distrib, ← sum_div, this]; /-> ⊢ ∑ x_1, ∑ j < x_1, 1 / ‖x x_1 - x j‖ - ∑ x_1, Z * Vn (x x_1) + nuclearRepulsion (scaled Z) = (2 * ∑ x_1, ∑ j < x_1, 1 / ‖x x_1 - x j‖) / 2 - ∑ x_1, Z * Vn (x x_1) + nuclearRepulsion (scaled Z) -/ ring

lemma GrE.near (h : GrE Z col E) {ε : ℝ} (e : 0 < ε) :
    ∃ ψ, Test ψ ∧ Anti col ψ ∧ ∫ x, ψ x ^ 2 = 1 ∧ ∫ x, eden Z E ψ x ≤ ε := by
  have : ¬LB Z col (E + ε) := by rw [h]; /-> ⊢ ¬E + ε ≤ E -/ linarith
  simp only [LB, not_forall, not_le] at this
  --> this : ∃ x, ∃ (_ : Test x) (_ : Anti col x), ∫ (x_1 : Cf N), eden Z (E + ε) x x_1 < 0
  obtain ⟨ψ, t, a, l⟩ := this
  --> ψ : Cf N → ℝ;  t : Test ψ;  a : Anti col ψ;  l : ∫ (x : Cf N), eden Z (E + ε) ψ x < 0
  obtain ⟨x, z⟩ := not_forall.1 (mt eden_zero l.ne)
  --> x : Cf N;  z : ¬ψ x = 0
  obtain ⟨c, c0, n⟩ := t.norm z
  --> c : ℝ;  c0 : 0 < c;  n : ∫ (x : Cf N), (c * ψ x) ^ 2 = 1
  refine ⟨_, t.mul contDiff_const, a.smul c, n, ?_⟩
  --> ⊢ ∫ (x : Cf N), eden Z E (fun x => c * ψ x) x ≤ ε
  rw [dens_shift (t.mul contDiff_const) Z E (E + ε), n]
  --> ⊢ (∫ (x : Cf N), eden Z (E + ε) (fun x => c * ψ x) x) + (E + ε - E) * 1 ≤ ε
  simp only [eden_smul t.c1, integral_const_mul]
  --> ⊢ (c ^ 2 * ∫ (a : Cf N), eden Z (E + ε) ψ a) + (E + ε - E) * 1 ≤ ε
  nlinarith [sq_nonneg c]
end

set_option maxHeartbeats 1000000
set_option maxHeartbeats 300000
noncomputable section
open MeasureTheory Finset Filter Topology Equiv
variable {N : ℕ} {ψ φ W : Cf N → ℝ} {Ψ : Cf (N+1) → ℝ} {col : Fin N → Bool} {Z E : ℝ}

def one (Z : ℝ) (i : Fin N) (ψ : Cf N → ℝ) (x : Cf N) : ℝ :=
  (∑ k, D i k ψ x ^ 2) / 2 + ((∑ j, ‖x i - x j‖⁻¹) - Z * Vn (x i)) * ψ x ^ 2
def ins (i : Fin (N+1)) (y : Space) (Y : Cf N) : Cf (N+1) := i.insertNth y Y

lemma ins_cd (i y) : ContDiff ℝ 1 (ins (N := N) i y) := by
  refine contDiff_pi.2 (i.succAboveCases ?_ fun j => ?_) <;> simp [ins] <;> fun_prop
lemma Test.slice (t : Test Ψ) (i y) : Test fun Y => Ψ (ins i y Y) := by
  obtain ⟨R, o⟩ := t.out
  --> R : ℝ;  o : Out R Ψ
  refine ⟨t.c1.comp (ins_cd i y), Out.cs (R := R) fun Y l =>
    o _ (l.trans_le ((pi_norm_le_iff_of_nonneg (norm_nonneg _)).2 fun j => ?_))⟩
  --> Y : Cf N;  l : R < ‖Y‖;  j : Fin N  ⊢ ‖Y j‖ ≤ ‖ins i y Y‖
  simpa [ins] using norm_le_pi_norm (ins i y Y) (i.succAbove j)
lemma eden_ins (h : ContDiff ℝ 1 Ψ) (i y Y) :
    eden Z E Ψ (ins i y Y) = eden Z E (fun Y => Ψ (ins i y Y)) Y + one Z i Ψ (ins i y Y) := by
  have this (j k) : D j k (fun Y => Ψ (ins i y Y)) Y = D (i.succAbove j) k Ψ (ins i y Y) := by
    refine D_eq (h.comp (ins_cd i y)) ?_
    --> ⊢ HasDerivAt (fun t => (Ψ ∘ ins i y) (Y + t • ev j k)) (D (i.succAbove j) k Ψ (ins i y Y)) 0
    have this (t : ℝ) : ins i y (Y + t • ev j k) = ins i y Y + t • ev (i.succAbove j) k := by
      refine funext (i.succAboveCases ?_ fun l => ?_) <;> simp [ins, ev, Pi.single_apply]
    simp only [Function.comp_apply, this]; /-> ⊢ HasDerivAt (fun t => Ψ (ins i y Y + t • ev (i.succAbove j) k)) (D (i.succAbove j) k Ψ (ins i y Y)) 0 -/ exact h.hl _ _
  simp only [eden, kin, one, pot_eq, this, Fin.sum_univ_succAbove _ i]
  simp [ins, sum_add_distrib, ← sum_div, norm_sub_rev _ y]; ring

lemma Test.ione (h : Test ψ) (Z i) (c : Continuous W) : Integrable fun x => W x * one Z i ψ x := by
  have := D_cont h.c1
  --> this : ∀ (i : Fin N) (k : Fin 3), Continuous (D i k ψ)
  have l : LocallyIntegrable fun x : Cf N => (∑ j, ‖x i - x j‖⁻¹) - Z * Vn (x i) :=
    (loc_sum fun j => ri_loc i (.inl j)).sub
      (loc_mul continuous_const (loc_sum fun c => loc_mul continuous_const (ri_loc i (.inr c))))
  refine (((h.intc (F := fun x => W x * (∑ k, D i k ψ x ^ 2) / 2) (by fun_prop)
    (by simp +contextual)).I.add (h.intV (loc_mul c l)).I).congr fun x => ?_).1
  --> x : Cf N
  --> ⊢ (W x * ∑ k, D i k ψ x ^ 2) / 2 + W x * (∑ j, ‖x i - x j‖⁻¹ - Z * Vn (x i)) * ψ x ^ 2 = W x * one Z i ψ x
  simp only [one]; /-> ⊢ … = W x * ((∑ k, D i k ψ x ^ 2) / 2 + (∑ j, ‖x i - x j‖⁻¹ - Z * Vn (x i)) * ψ x ^ 2) -/ ring

lemma LB.gap {col : Fin (N+1) → Bool} {i : Fin (N+1)} (h : LB Z (col ∘ i.succAbove) E) (t : Test Ψ) (a : Anti col Ψ)
    {w : Space → ℝ} (c : Continuous w) (p : ∀ y, 0 ≤ w y) :
    ∃ g, 0 ≤ g ∧ HasI (fun x => w (x i) * eden Z E Ψ x - w (x i) * one Z i Ψ x) g := by
  have c' : Continuous fun x : Cf (N+1) => w (x i) := by fun_prop
  have I := ((t.wdens Z E c').I.sub (t.ione Z i c').I).1
  --> I : Integrable (fun x => w (x i) * eden Z E Ψ x - w (x i) * one Z i Ψ x) volume
  refine ⟨_, ?_, I.I⟩
  --> ⊢ 0 ≤ ∫ (x : Cf (N + 1)), w (x i) * eden Z E Ψ x - w (x i) * one Z i Ψ x
  have m := (volume_preserving_piFinSuccAbove (fun _ => Space) i).symm
  --> m : MeasurePreserving (⇑(MeasurableEquiv.piFinSuccAbove (fun x => Space) i).symm) volume volume
  rw [← m.integral_comp']
  --> ⊢ 0 ≤ ∫ (x : Space × (Fin N → Space)), w ((MeasurableEquiv.piFinSuccAbove (fun x => Space) i).symm x i) * eden Z E Ψ ((MeasurableEquiv.piFinSuccAbove (fun x => Space) i).symm x) - w ((MeasurableEquiv.piFinSuccAbove (fun x => Space) i).symm x i) * one Z i Ψ ((MeasurableEquiv.piFinSuccAbove (fun x => Space) i).symm x) ∂volume
  refine le_of_le_of_eq ?_ (integral_prod _ (m.integrable_comp_of_integrable I)).symm
  --> ⊢ 0 ≤ ∫ (x : Space) (y : Fin N → Space), ((fun x => w (x i) * eden Z E Ψ x - w (x i) * one Z i Ψ x) ∘ ⇑…) (x, y)
  refine integral_nonneg fun y => ?_
  --> y : Space  ⊢ 0 y ≤ ∫ (y_1 : Fin N → Space), … (y, y_1)
  show 0 ≤ ∫ Y, w (ins i y Y i) * eden Z E Ψ (ins i y Y) - w (ins i y Y i) * one Z i Ψ (ins i y Y)
  have this (Y) : ins i y Y i = y := by simp [ins]
  simp only [this, eden_ins t.c1, ← mul_sub, add_sub_cancel_right, integral_const_mul]
  --> ⊢ 0 ≤ w y * ∫ (a : Cf N), eden Z E (fun Y => Ψ (ins i y Y)) a
  refine mul_nonneg (p y) (h _ (t.slice i y) fun j k n e Y => ?_)
  --> j k : Fin N;  n : j ≠ k;  e : (col ∘ i.succAbove) j = (col ∘ i.succAbove) k;  Y : Fin N → Space
  --> ⊢ Ψ (ins i y (Y ∘ ⇑(swap j k))) = -Ψ (ins i y Y)
  refine Eq.trans (congrArg Ψ ?_) (a (i.succAbove j) (i.succAbove k) (by simpa using n) e _)
  --> ⊢ ins i y (Y ∘ ⇑(swap j k)) = ins i y Y ∘ ⇑(swap (i.succAbove j) (i.succAbove k))
  refine funext (i.succAboveCases ?_ fun l => ?_)
  --> ⊢ ins i y (Y ∘ ⇑(swap j k)) i = (ins i y Y ∘ ⇑(swap (i.succAbove j) (i.succAbove k))) i
  · simp [ins, swap_apply_of_ne_of_ne]
  --> l : Fin N  ⊢ ins i y (Y ∘ ⇑(swap j k)) (i.succAbove l) = (ins i y Y ∘ …) (i.succAbove l)
  · simp [ins, Fin.succAbove_right_injective.swap_apply]

def lieb (Z E : ℝ) (W ψ : Cf N → ℝ) (x : Cf N) : ℝ :=
  W x * eden Z E ψ x + ψ x * (∑ i, ∑ k, D i k W x * D i k ψ x) / 2
lemma Test.ilieb (h : Test ψ) (Z E) (c : ContDiff ℝ 1 W) : Integrable (lieb Z E W ψ) := by
  have := D_cont h.c1; have := D_cont c; have := h.c1.continuous
  --> this✝¹ : ∀ (i : Fin N) (k : Fin 3), Continuous (D i k ψ)
  --> this✝ : ∀ (i : Fin N) (k : Fin 3), Continuous (D i k W);  this : Continuous ψ
  exact (h.wdens Z E c.continuous).add (h.intc (by fun_prop) (by simp +contextual))
lemma kin_mul (h : ContDiff ℝ 1 ψ) (c : ContDiff ℝ 1 W) (x) : kin (fun x => W x * ψ x) x =
    W x ^ 2 * kin ψ x + 2 * W x * ψ x * (∑ i, ∑ k, D i k W x * D i k ψ x) + ψ x ^ 2 * kin W x := by
  simp only [kin, D_mul c h, mul_sum, ← sum_add_distrib]
  --> ⊢ ∑ x_1, ∑ x_2, (D x_1 x_2 W x * ψ x + W x * D x_1 x_2 ψ x) ^ 2 = ∑ x_1, ∑ x_2, (W x ^ 2 * D x_1 x_2 ψ x ^ 2 + 2 * W x * ψ x * (D x_1 x_2 W x * D x_1 x_2 ψ x) + ψ x ^ 2 * D x_1 x_2 W x ^ 2)
  exact sum_congr rfl fun _ _ => sum_congr rfl fun _ _ => by ring
lemma kin_comp {g : ℝ → ℝ} (h : ContDiff ℝ 1 g) (c : ContDiff ℝ 1 W) (x) :
    kin (fun x => g (W x)) x = deriv g (W x) ^ 2 * kin W x := by
  simp only [kin, D_comp h c, mul_pow, mul_sum]

lemma LB.lieb (h : LB Z col E) (T : Test ψ) (a : Anti col ψ) (c : ContDiff ℝ 1 W) (s : Symm W) {B : ℝ}
    (b : ∀ x ∈ tsupport ψ, W x ^ 2 + kin W x ≤ B) (t : ℝ) :
    2 * t * ∫ x, lieb Z E W ψ x ≤ (∫ x, eden Z E ψ x) + t ^ 2 * (B * (|Z| + |E| + 1)) * ∫ x, hden ψ x := by
  have g : ContDiff ℝ 1 fun u : ℝ => 1 - t * u := by fun_prop
  have c2 : ContDiff ℝ 1 fun x => 1 - t * W x := g.comp c
  have k := h _ (T.mul c2) (a.mul fun σ x => by simp [s σ x])
  --> k : 0 ≤ ∫ (x : Cf N), eden Z E (fun x => (1 - t * W x) * ψ x) x
  refine (le_add_of_nonneg_left k).trans ((((T.mul c2).dens Z E).I.add ((T.ilieb Z E c).I.mul _)).le
    ((T.dens Z E).I.add (T.ihden.I.mul _)) fun x => ?_)
  --> x : Cf N
  --> ⊢ eden Z E (fun x => (1 - t * W x) * ψ x) x + 2 * t * _root_.lieb Z E W ψ x ≤ eden Z E ψ x + t ^ 2 * (B * (|Z| + |E| + 1)) * hden ψ x
  have e : eden Z E (fun x => (1 - t * W x) * ψ x) x + 2 * t * _root_.lieb Z E W ψ x =
      eden Z E ψ x + t ^ 2 * eden Z E (fun x => W x * ψ x) x := by
    have this (u) : deriv (fun u : ℝ => 1 - t * u) u = -t := by simp
    simp only [eden, _root_.lieb, kin_mul T.c1 c2, kin_mul T.c1 c, kin_comp g c, D_comp g c, this, mul_assoc, ← mul_sum]
    ring
  rw [e, mul_assoc]; gcongr
  --> ⊢ eden Z E (fun x => W x * ψ x) x ≤ B * (|Z| + |E| + 1) * hden ψ x
  by_cases m : x ∈ tsupport ψ; swap
  --> m : x ∉ tsupport ψ
  · simp [eden, hden, kin, D_mul c T.c1, off_supp m]
  --> m : x ∈ tsupport ψ
  have k1 : kin (fun x => W x * ψ x) x ≤ 2 * W x ^ 2 * kin ψ x + 2 * ψ x ^ 2 * kin W x := by
    simp only [kin, D_mul c T.c1, mul_sum, ← sum_add_distrib]
    --> ⊢ ∑ x_1, ∑ x_2, (D x_1 x_2 W x * ψ x + W x * D x_1 x_2 ψ x) ^ 2 ≤ ∑ x_1, ∑ x_2, (2 * W x ^ 2 * D x_1 x_2 ψ x ^ 2 + 2 * ψ x ^ 2 * D x_1 x_2 W x ^ 2)
    gcongr with i _ k; /-> i : Fin N;  a✝¹ : i ∈ univ;  k : Fin 3;  a✝ : k ∈ univ  ⊢ (D i k W x * ψ x + W x * D i k ψ x) ^ 2 ≤ 2 * W x ^ 2 * D i k ψ x ^ 2 + 2 * ψ x ^ 2 * D i k W x ^ 2 -/ linarith [sq_nonneg (D i k W x * ψ x - W x * D i k ψ x)]
  have k2 : pot Z x - E ≤ (|Z| + 1) * Sing x + |E| := by linarith [(abs_le.1 (pot_le Z x)).2, neg_abs_le E]
  have := kin_nn ψ x; have := kin_nn W x; have := Sing_nn x; have := hden_nn ψ x
  --> this✝² : 0 ≤ kin ψ x;  this✝¹ : 0 ≤ kin W x;  this✝ : 0 ≤ Sing x;  this : 0 ≤ hden ψ x
  grw [← b x m, eden, k1, k2, hden, ← sub_nonneg]
  --> ⊢ 0 ≤ (W x ^ 2 + kin W x) * (|Z| + |E| + 1) * (kin ψ x + Sing x * ψ x ^ 2 + ψ x ^ 2) - ((2 * W x ^ 2 * kin ψ x + 2 * ψ x ^ 2 * kin W x) / 2 + ((|Z| + 1) * Sing x + |E|) * (W x * ψ x) ^ 2)
  ring_nf; /-> ⊢ 0 ≤ W x ^ 2 * |Z| * kin ψ x + W x ^ 2 * |Z| * ψ x ^ 2 + W x ^ 2 * |E| * kin ψ x + W x ^ 2 * |E| * Sing x * ψ x ^ 2 + W x ^ 2 * ψ x ^ 2 + kin W x * |Z| * kin ψ x + kin W x * |Z| * Sing x * ψ x ^ 2 + kin W x * |Z| * ψ x ^ 2 + kin W x * |E| * kin ψ x + kin W x * |E| * Sing x * ψ x ^ 2 + kin W x * |E| * ψ x ^ 2 + kin W x * kin ψ x + kin W x * Sing x * ψ x ^ 2 -/ positivity

lemma Vn_nn (y) : 0 ≤ Vn y := sum_nonneg fun c _ => mul_nonneg (ch_nn c) (by positivity)
lemma Vn_far {y : Space} (h : 6 < ‖y‖) : (‖y‖ + 6)⁻¹ ≤ Vn y ∧ Vn y ≤ (‖y‖ - 6)⁻¹ :=
  (convex_Icc _ _).sum_mem (fun c _ => ch_nn c) ch_sum fun c _ => by
    --> ⊢ ‖y - Rn c‖⁻¹ ∈ Set.Icc (‖y‖ + 6)⁻¹ (‖y‖ - 6)⁻¹
    have := Rn_le c; have := norm_sub_norm_le y (Rn c); have := norm_sub_le y (Rn c)
    --> this✝¹ : ‖Rn c‖ ≤ 6;  this✝ : ‖y‖ - ‖Rn c‖ ≤ ‖y - Rn c‖;  this : ‖y - Rn c‖ ≤ ‖y‖ + ‖Rn c‖
    constructor <;> apply inv_anti₀ <;> linarith
lemma Vn_le (x : Cf N) (i) : Vn (x i) ≤ Sing x := by
  refine le_trans ?_ (single_le_sum (f := fun i => ∑ a, ri i a x) (fun _ _ => sum_nonneg fun _ _ => ri_nn _ _ _) (mem_univ i))
  --> ⊢ Vn (x i) ≤ ∑ a, ri i a x
  rw [Fintype.sum_sum_type]
  --> ⊢ Vn (x i) ≤ ∑ a₁, ri i (Sum.inl a₁) x + ∑ a₂, ri i (Sum.inr a₂) x
  exact le_add_of_nonneg_of_le (sum_nonneg fun _ _ => ri_nn _ _ _)
    (sum_le_sum fun c _ => mul_le_of_le_one_left (by positivity) (ch_le c))

lemma weight_ex {δ : ℝ} (d : 0 < δ) (R : ℝ) : ∃ w : Space → ℝ, ContDiff ℝ 1 w ∧ (∀ y, 0 ≤ w y) ∧ (∀ y, w y ≤ 1) ∧
    (∀ y k, ∃ u, u ^ 2 ≤ 1 ∧ d3 k w y = δ * u * w y) ∧
    (∀ y, w y ≤ Real.exp (δ * (‖y‖ + 1)) * Real.exp (-δ * R)) ∧ ∀ y, R < ‖y‖ → 1 / 2 ≤ w y := by
  have c : ContDiff ℝ 1 fun y : Space => Real.sigmoid (δ * (√(‖y‖ ^ 2 + 1) - R)) :=
    (contDiff_sigmoid.of_le le_top).comp (contDiff_const.mul
      ((((contDiff_norm_sq ℝ).add contDiff_const).sqrt fun _ => by positivity).sub contDiff_const))
  refine ⟨_, c, fun _ => Real.sigmoid_nonneg _, fun _ => Real.sigmoid_le_one _, fun y k => ?_, fun y => ?_, fun y l => ?_⟩
  --> y : Space;  k : Fin 3
  --> ⊢ ∃ u, u ^ 2 ≤ 1 ∧ d3 k (fun y => (δ * (√(‖y‖ ^ 2 + 1) - R)).sigmoid) y = δ * u * (δ * (√(‖y‖ ^ 2 + 1) - R)).sigmoid
  · refine ⟨(1 - Real.sigmoid (δ * (√(‖y‖ ^ 2 + 1) - R))) * (y k / √(‖y‖ ^ 2 + 1)), ?_, d3_eq c ?_⟩
    --> ⊢ ((1 - (δ * (√(‖y‖ ^ 2 + 1) - R)).sigmoid) * (y.ofLp k / √(‖y‖ ^ 2 + 1))) ^ 2 ≤ 1
    · rw [mul_pow]
      --> ⊢ (1 - (δ * (√(‖y‖ ^ 2 + 1) - R)).sigmoid) ^ 2 * (y.ofLp k / √(‖y‖ ^ 2 + 1)) ^ 2 ≤ 1
      refine mul_le_one₀ (pow_le_one₀ (sub_nonneg.2 (Real.sigmoid_le_one _)) (sub_le_self _ (Real.sigmoid_nonneg _))) (sq_nonneg _) ?_
      --> ⊢ (y.ofLp k / √(‖y‖ ^ 2 + 1)) ^ 2 ≤ 1
      rw [div_pow, Real.sq_sqrt (by positivity), div_le_one (by positivity), nsq]
      --> ⊢ y.ofLp k ^ 2 ≤ y.ofLp 0 ^ 2 + y.ofLp 1 ^ 2 + y.ofLp 2 ^ 2 + 1
      fin_cases k <;> simp <;> linarith [sq_nonneg (y 0), sq_nonneg (y 1), sq_nonneg (y 2)]
    --> ⊢ HasDerivAt (fun t => (δ * (√(‖y + t • e3 k‖ ^ 2 + 1) - R)).sigmoid) (δ * ((1 - (δ * (√(‖y‖ ^ 2 + 1) - R)).sigmoid) * (y.ofLp k / √(‖y‖ ^ 2 + 1))) * (δ * (√(‖y‖ ^ 2 + 1) - R)).sigmoid) 0
    · refine ((Real.hasDerivAt_sigmoid _).comp (0:ℝ) (((((hd_nsq y k).add_const 1).sqrt (by positivity)).sub_const R).const_mul δ)).congr_deriv ?_
      --> ⊢ (δ * (√(‖y + 0 • e3 k‖ ^ 2 + 1) - R)).sigmoid * (1 - (δ * (√(‖y + 0 • e3 k‖ ^ 2 + 1) - R)).sigmoid) * (δ * (2 * y.ofLp k / (2 * √(‖y + 0 • e3 k‖ ^ 2 + 1)))) = … * (δ * (√(‖y‖ ^ 2 + 1) - R)).sigmoid
      simp only [zero_smul, add_zero]; /-> ⊢ (δ * (√(‖y‖ ^ 2 + 1) - R)).sigmoid * … * (δ * (2 * y.ofLp k / (2 * √(‖y‖ ^ 2 + 1)))) = δ * ((1 - (δ * (√(‖y‖ ^ 2 + 1) - R)).sigmoid) * (y.ofLp k / √(‖y‖ ^ 2 + 1))) * (δ * (√(‖y‖ ^ 2 + 1) - R)).sigmoid -/ ring
  --> y : Space  ⊢ (δ * (√(‖y‖ ^ 2 + 1) - R)).sigmoid ≤ Real.exp (δ * (‖y‖ + 1)) * Real.exp (-δ * R)
  · have this (u) : Real.sigmoid u ≤ Real.exp u := by
      rw [Real.sigmoid_def, inv_le_comm₀ (by positivity) (by positivity), ← Real.exp_neg]; /-> ⊢ Real.exp (-u) ≤ 1 + Real.exp (-u) -/ simp
    rw [← Real.exp_add]
    --> ⊢ (δ * (√(‖y‖ ^ 2 + 1) - R)).sigmoid ≤ Real.exp (δ * (‖y‖ + 1) + -δ * R)
    refine (this _).trans (Real.exp_le_exp.2 ?_)
    --> ⊢ δ * (√(‖y‖ ^ 2 + 1) - R) ≤ δ * (‖y‖ + 1) + -δ * R
    have : √(‖y‖ ^ 2 + 1) ≤ ‖y‖ + 1 := Real.sqrt_le_iff.2 ⟨by positivity, by linarith [norm_nonneg y]⟩
    nlinarith
  --> y : Space;  l : R < ‖y‖  ⊢ 1 / 2 ≤ (δ * (√(‖y‖ ^ 2 + 1) - R)).sigmoid
  · have : ‖y‖ ≤ √(‖y‖ ^ 2 + 1) := Real.le_sqrt_of_sq_le (by simp)
    simpa using Real.sigmoid_le (mul_nonneg d.le (sub_nonneg.2 (l.le.trans this)))

lemma D_wsum {w : Space → ℝ} (c : ContDiff ℝ 1 w) (i : Fin N) (k x) :
    D i k (fun x => ∑ j, w (x j)) x = d3 k w (x i) := by
  rw [D_sum (by fun_prop)]; /-> ⊢ ∑ a, D i k (fun x => w (x a)) x = d3 k w (x i) -/ simp [D_one c]

def Loc (Z : ℝ) (col : Fin N → Bool) (E : ℝ) : Prop := ∀ k : ℕ, ∀ᶠ R : ℝ in atTop,
  ∃ ψ, Test ψ ∧ Anti col ψ ∧ Out R ψ ∧ R ^ k * ∫ x, eden Z E ψ x < ∫ x, ψ x ^ 2

lemma bump_ex {X} [NormedAddCommGroup X] [InnerProductSpace ℝ X] [FiniteDimensional ℝ X] (c : X) (r R : ℝ) (h : 0 < r ∧ r < R) :
    ∃ b : X → ℝ, ContDiff ℝ 1 b ∧ HasCompactSupport b ∧ (∀ y, ‖y - c‖ ≤ r → b y = 1) ∧ (∀ y, R ≤ ‖y - c‖ → b y = 0) ∧ ∀ y, ‖b y‖ ≤ 1 := by
  let b : ContDiffBump c := ⟨r, R, h.1, h.2⟩
  exact ⟨b, b.contDiff, b.hasCompactSupport, fun y l => b.one_of_mem_closedBall (mem_closedBall_iff_norm.2 l),
    fun y l => b.zero_of_le_dist (l.trans_eq (dist_eq_norm _ _).symm), fun y => (Real.norm_of_nonneg b.nonneg).trans_le b.le_one⟩

lemma decay {col : Fin (N+1) → Bool} (z : 0 < Z) (G : GrE Z col E) {δ : ℝ} (d : 0 < δ)
    (gap : ∀ i : Fin (N+1), LB Z (col ∘ i.succAbove) (E + δ ^ 2)) : Loc Z col E := by
  have lb := (G E).2 le_rfl
  --> lb : LB Z col E
  obtain ⟨C, hC⟩ := hden_le (N+1) Z E
  --> C : ℝ
  --> hC : ∀ (ψ : Cf (N + 1) → ℝ), Test ψ → ∫ (x : Cf (N + 1)), hden ψ x ≤ (4 * ∫ (x : Cf (N + 1)), eden Z E ψ x) + C * ∫ (x : Cf (N + 1)), ψ x ^ 2
  obtain ⟨f, fc, fs, f1, f0, -⟩ := bump_ex (0:ℝ) (1/4) (1/2) (by norm_num)
  --> f : ℝ → ℝ;  fc : ContDiff ℝ 1 f;  fs : HasCompactSupport f;  f1 : ∀ (y : ℝ), ‖y - 0‖ ≤ 1 / 4 → f y = 1
  --> f0 : ∀ (y : ℝ), 1 / 2 ≤ ‖y - 0‖ → f y = 0
  obtain ⟨K, hK⟩ := (fc.continuous_deriv le_rfl).bounded_above_of_compact_support fs.deriv
  --> K : ℝ;  hK : ∀ (x : ℝ), ‖deriv f x‖ ≤ K
  set C2 := Real.exp (δ * (6 + 8 * Z / δ ^ 2 + 1)) * Z
  set C1 := (1 + (N + 1) * C2 * (4 + C)) / (δ ^ 2 / 2)
  intro k
  --> k : ℕ
  --> ⊢ ∀ᶠ (R : ℝ) in atTop, ∃ ψ, Test ψ ∧ Anti col ψ ∧ Out R ψ ∧ R ^ k * ∫ (x : Cf (N + 1)), eden Z E ψ x < ∫ (x : Cf (N + 1)), ψ x ^ 2
  have te (k : ℕ) : Tendsto (fun R : ℝ => R ^ k * Real.exp (-δ * R)) atTop (𝓝 0) := by
    simpa using tendsto_rpow_mul_exp_neg_mul_atTop_nhds_zero k δ d
  filter_upwards [eventually_gt_atTop 0, (((te k).mul_const (1 + K ^ 2 * (3 * δ ^ 2) / 2 * C1)).add
    ((te 0).mul_const (4 * C1))).eventually_lt_const (u := 1) (by simp)] with R R0 hR
  --> R : ℝ;  R0 : 0 < R
  --> hR : R ^ k * Real.exp (-δ * R) * (1 + K ^ 2 * (3 * δ ^ 2) / 2 * C1) + R ^ 0 * Real.exp (-δ * R) * (4 * C1) < 1
  obtain ⟨w, wc, w0, w1, wd, we, wh⟩ := weight_ex d R
  --> w : Space → ℝ;  wc : ContDiff ℝ 1 w;  w0 : ∀ (y : Space), 0 ≤ w y;  w1 : ∀ (y : Space), w y ≤ 1
  --> wd : ∀ (y : Space) (k : Fin 3), ∃ u, u ^ 2 ≤ 1 ∧ d3 k w y = δ * u * w y
  --> we : ∀ (y : Space), w y ≤ Real.exp (δ * (‖y‖ + 1)) * Real.exp (-δ * R)
  --> wh : ∀ (y : Space), R < ‖y‖ → 1 / 2 ≤ w y
  have e0 := Real.exp_pos (-δ * R)
  --> e0 : 0 < Real.exp (-δ * R)
  generalize Real.exp (-δ * R) = η at *
  --> η : ℝ;  hR : R ^ k * η * (1 + K ^ 2 * (3 * δ ^ 2) / 2 * C1) + R ^ 0 * η * (4 * C1) < 1
  --> we : ∀ (y : Space), w y ≤ Real.exp (δ * (‖y‖ + 1)) * η;  e0 : 0 < η
  let W (x : Cf (N+1)) := ∑ j, w (x j)
  have Wc : ContDiff ℝ 1 W := by fun_prop
  have Ws (g : ℝ → ℝ) : Symm fun x => g (W x) := fun σ x => congrArg g (Equiv.sum_comp σ fun j => w (x j))
  have W0 (x) : 0 ≤ W x := sum_nonneg fun _ _ => w0 _
  have Wk (x) : kin W x ≤ 3 * δ ^ 2 * W x := by
    simp only [kin, W, D_wsum wc, mul_sum]
    --> ⊢ ∑ x_1, ∑ x_2, d3 x_2 w (x x_1) ^ 2 ≤ ∑ i, 3 * δ ^ 2 * w (x i)
    refine sum_le_sum fun i _ => (sum_le_sum (g := fun _ => δ ^ 2 * 1 * w (x i)) fun k _ => ?_).trans (by simp [mul_assoc])
    --> hR : R ^ k✝ * η * (1 + K ^ 2 * (3 * δ ^ 2) / 2 * C1) + R ^ 0 * η * (4 * C1) < 1;  i : Fin (N + 1)
    --> x✝¹ : i ∈ univ;  k : Fin 3;  x✝ : k ∈ univ  ⊢ d3 k w (x i) ^ 2 ≤ δ ^ 2 * 1 * w (x i)
    obtain ⟨u, u1, e⟩ := wd (x i) k
    --> u : ℝ;  u1 : u ^ 2 ≤ 1;  e : d3 k w (x i) = δ * u * w (x i)
    rw [e, mul_pow, mul_pow]
    --> ⊢ δ ^ 2 * u ^ 2 * w (x i) ^ 2 ≤ δ ^ 2 * 1 * w (x i)
    exact mul_le_mul (mul_le_mul_of_nonneg_left u1 (sq_nonneg _)) (sq_le (w0 _) (w1 _)) (sq_nonneg _) (by positivity)
  have sm (g : ℝ → ℝ) (c : ContDiff ℝ 1 g) : ∀ᶠ ε in 𝓝[>] 0, ∀ ψ, Test ψ → Anti col ψ → ∫ x, hden ψ x ≤ 4 + C →
      ∫ x, eden Z E ψ x ≤ ε → ∫ x, lieb Z E (fun x => g (W x)) ψ x ≤ η := by
    have := c.continuous; have := c.continuous_deriv le_rfl
    --> this✝ : Continuous g;  this : Continuous (deriv g)
    obtain ⟨B, b⟩ := (isCompact_Icc (a := (0:ℝ)) (b := ∑ j : Fin (N+1), 1)).exists_bound_of_continuousOn
      (f := fun u => g u ^ 2 + deriv g u ^ 2 * (3 * δ ^ 2 * u)) (by fun_prop)
    --> B : ℝ;  b : ∀ x ∈ Set.Icc 0 (∑ j, 1), ‖g x ^ 2 + deriv g x ^ 2 * (3 * δ ^ 2 * x)‖ ≤ B
    have b (x) := b (W x) ⟨W0 x, sum_le_sum fun _ _ => w1 _⟩
    --> b : ∀ (x : Cf (N + 1)), ‖g (W x) ^ 2 + deriv g (W x) ^ 2 * (3 * δ ^ 2 * W x)‖ ≤ B
    have B0 := (norm_nonneg _).trans (b 0)
    --> B0 : 0 ≤ B
    obtain ⟨t, t0, t1⟩ := exists_pos_mul_lt e0 (B * (|Z| + |E| + 1) * (4 + C))
    --> t : ℝ;  t0 : 0 < t;  t1 : B * (|Z| + |E| + 1) * (4 + C) * t < η
    filter_upwards [Ioc_mem_nhdsGT (mul_pos t0 e0)] with ε e ψ T a h q
    --> ε : ℝ;  e : ε ∈ Set.Ioc 0 (t * η);  ψ : Cf (N + 1) → ℝ;  T : Test ψ;  a : Anti col ψ
    --> h : ∫ (x : Cf (N + 1)), hden ψ x ≤ 4 + C;  q : ∫ (x : Cf (N + 1)), eden Z E ψ x ≤ ε
    have := lb.lieb (W := fun x => g (W x)) (B := B) T a (c.comp Wc) (Ws g) (fun x _ => by
      --> x : Cf (N + 1);  x✝ : x ∈ tsupport ψ  ⊢ g (W x) ^ 2 + kin (fun x => g (W x)) x ≤ B
      grw [kin_comp c Wc, Wk]; exact (le_abs_self _).trans (b x)) t
    --> this : 2 * t * ∫ (x : Cf (N + 1)), lieb Z E (fun x => g (W x)) ψ x ≤ (∫ (x : Cf (N + 1)), eden Z E ψ x) + t ^ 2 * (B * (|Z| + |E| + 1)) * ∫ (x : Cf (N + 1)), hden ψ x
    have k := mul_le_mul_of_nonneg_left h (show 0 ≤ t ^ 2 * (B * (|Z| + |E| + 1)) by positivity)
    --> hR : R ^ k✝ * η * (1 + K ^ 2 * (3 * δ ^ 2) / 2 * C1) + R ^ 0 * η * (4 * C1) < 1
    --> k : t ^ 2 * (B * (|Z| + |E| + 1)) * ∫ (x : Cf (N + 1)), hden ψ x ≤ t ^ 2 * (B * (|Z| + |E| + 1)) * (4 + C)
    exact le_of_mul_le_mul_left (by linarith only [this, k, q, e.2, mul_le_mul_of_nonneg_left t1.le t0.le]) t0
  obtain ⟨ε, e, s1, s2⟩ := (Eventually.and (Ioc_mem_nhdsGT one_pos)
    ((sm (fun u => u) contDiff_id).and (sm (fun u => f u * f u) (fc.mul fc)))).exists
  --> ε : ℝ;  e : 0 < ε ∧ ε ≤ 1
  --> s1 : ∀ (ψ : Cf (N + 1) → ℝ), Test ψ → Anti col ψ → ∫ (x : Cf (N + 1)), hden ψ x ≤ 4 + C → ∫ (x : Cf (N + 1)), eden Z E ψ x ≤ ε → ∫ (x : Cf (N + 1)), lieb Z E (fun x => W x) ψ x ≤ η
  --> s2 : ∀ (ψ : Cf (N + 1) → ℝ), Test ψ → Anti col ψ → ∫ (x : Cf (N + 1)), hden ψ x ≤ 4 + C → ∫ (x : Cf (N + 1)), eden Z E ψ x ≤ ε → ∫ (x : Cf (N + 1)), lieb Z E (fun x => f (W x) * f (W x)) ψ x ≤ η
  obtain ⟨ψ, T, a, n, q⟩ := G.near e.1
  --> ψ : Cf (N + 1) → ℝ;  T : Test ψ;  a : Anti col ψ;  n : ∫ (x : Cf (N + 1)), ψ x ^ 2 = 1
  --> q : ∫ (x : Cf (N + 1)), eden Z E ψ x ≤ ε
  have H : ∫ x, hden ψ x ≤ 4 + C := by have := hC ψ T; rw [n] at this; /-> this : ∫ (x : Cf (N + 1)), hden ψ x ≤ (4 * ∫ (x : Cf (N + 1)), eden Z E ψ x) + C * 1 -/ linarith [e.2]
  replace s1 := s1 ψ T a H q
  --> s1 : ∫ (x : Cf (N + 1)), lieb Z E (fun x => W x) ψ x ≤ η
  replace s2 := s2 ψ T a H q
  --> s2 : ∫ (x : Cf (N + 1)), lieb Z E (fun x => f (W x) * f (W x)) ψ x ≤ η
  have IW := (T.intV Wc.continuous.locallyIntegrable).I
  --> IW : HasI (fun x => W x * ψ x ^ 2) (∫ (x : Cf (N + 1)), W x * ψ x ^ 2)
  generalize ∫ x, W x * ψ x ^ 2 = m at IW
  --> m : ℝ;  IW : HasI (fun x => W x * ψ x ^ 2) m
  have hm : m ≤ C1 * η := by
    choose g g0 gi using fun i => (gap i).gap T a wc.continuous w0
    --> g : Fin (N + 1) → ℝ;  g0 : ∀ (i : Fin (N + 1)), 0 ≤ g i
    --> gi : ∀ (i : Fin (N + 1)), HasI (fun x => w (x i) * eden Z (E + δ ^ 2) ψ x - w (x i) * one Z i ψ x) (g i)
    have := ((HasI.sum gi).add (IW.mul (δ ^ 2 / 2))).le ((T.ilieb Z E Wc).I.add
      (HasI.sum fun _ : Fin (N+1) => T.ihden.I.mul (C2 * η))) fun x => by
        --> x : Cf (N + 1)
        --> ⊢ ∑ i, (w (x i) * eden Z (E + δ ^ 2) ψ x - w (x i) * one Z i ψ x) + δ ^ 2 / 2 * (W x * ψ x ^ 2) ≤ lieb Z E W ψ x + ∑ i, C2 * η * hden ψ x
        simp only [lieb, W, D_wsum wc]
        --> ⊢ … + δ ^ 2 / 2 * ((∑ j, w (x j)) * ψ x ^ 2) ≤ (∑ j, w (x j)) * eden Z E ψ x + (ψ x * ∑ x_1, ∑ x_2, d3 x_2 w (x x_1) * D x_1 x_2 ψ x) / 2 + ∑ i, C2 * η * hden ψ x
        rw [sum_mul, sum_mul, mul_sum, mul_sum, sum_div, ← sum_add_distrib, ← sum_add_distrib, ← sum_add_distrib]
        --> ⊢ ∑ x_1, (w (x x_1) * eden Z (E + δ ^ 2) ψ x - w (x x_1) * one Z x_1 ψ x + δ ^ 2 / 2 * (w (x x_1) * ψ x ^ 2)) ≤ ∑ x_1, (w (x x_1) * eden Z E ψ x + (ψ x * …) / 2 + C2 * η * hden ψ x)
        refine sum_le_sum fun i _ => ?_
        --> i : Fin (N + 1);  x✝ : i ∈ univ
        --> ⊢ w (x i) * eden Z (E + δ ^ 2) ψ x - w (x i) * one Z i ψ x + δ ^ 2 / 2 * (w (x i) * ψ x ^ 2) ≤ w (x i) * eden Z E ψ x + (ψ x * ∑ x_1, d3 x_1 w (x i) * D i x_1 ψ x) / 2 + C2 * η * hden ψ x
        have p0 := w0 (x i); have p1 := Sing_nn x; have p2 := Vn_nn (x i); have p3 := kin_nn ψ x
        --> p0 : 0 ≤ w (x i);  p1 : 0 ≤ Sing x;  p2 : 0 ≤ Vn (x i);  p3 : 0 ≤ kin ψ x
        have k1 (k) : 0 ≤ w (x i) * (D i k ψ x ^ 2 / 2 + δ ^ 2 / 8 * ψ x ^ 2) + ψ x * d3 k w (x i) * D i k ψ x / 2 := by
          obtain ⟨u, u1, e⟩ := wd (x i) k
          --> u : ℝ;  u1 : u ^ 2 ≤ 1;  e : d3 k w (x i) = δ * u * w (x i)
          have := sub_nonneg.2 u1
          --> this : 0 ≤ 1 - u ^ 2
          have : 0 ≤ w (x i) * ((2 * D i k ψ x + δ * u * ψ x) ^ 2 + (1 - u ^ 2) * (δ * ψ x) ^ 2) := by positivity
          rw [e]; /-> ⊢ 0 ≤ w (x i) * (D i k ψ x ^ 2 / 2 + δ ^ 2 / 8 * ψ x ^ 2) + ψ x * (δ * u * w (x i)) * D i k ψ x / 2 -/ linarith only [this]
        have k2 : w (x i) * (Z * Vn (x i)) ≤ w (x i) * (δ ^ 2 / 8) + C2 * η * Sing x := by
          rcases le_total ‖x i‖ (6 + 8 * Z / δ ^ 2) with l | l
          --> l : ‖x i‖ ≤ 6 + 8 * Z / δ ^ 2
          · refine le_add_of_nonneg_of_le (by positivity) ?_
            --> ⊢ w (x i) * (Z * Vn (x i)) ≤ C2 * η * Sing x
            grw [we, l, Vn_le]; apply le_of_eq; simp only [C2]; /-> ⊢ Real.exp (δ * (6 + 8 * Z / δ ^ 2 + 1)) * η * (Z * Sing x) = Real.exp (δ * (6 + 8 * Z / δ ^ 2 + 1)) * Z * η * Sing x -/ ring
          --> l : 6 + 8 * Z / δ ^ 2 ≤ ‖x i‖
          · refine le_add_of_le_of_nonneg (mul_le_mul_of_nonneg_left ?_ p0) (by positivity)
            --> ⊢ Z * Vn (x i) ≤ δ ^ 2 / 8
            have p : 0 < 8 * Z / δ ^ 2 := by positivity
            grw [(Vn_far (by linarith only [p, l])).2.trans (inv_anti₀ p (by linarith only [l]))]
            --> ⊢ Z * (8 * Z / δ ^ 2)⁻¹ ≤ δ ^ 2 / 8
            apply le_of_eq; /-> ⊢ Z * (8 * Z / δ ^ 2)⁻¹ = δ ^ 2 / 8 -/ field_simp
        have k3 : 0 ≤ w (x i) * (∑ j, ‖x i - x j‖⁻¹) * ψ x ^ 2 + C2 * η * (kin ψ x + ψ x ^ 2) := by positivity
        simp only [eden, one, hden, Fin.sum_univ_three]
        --> ⊢ w (x i) * (kin ψ x / 2 + (pot Z x - (E + δ ^ 2)) * ψ x ^ 2) - w (x i) * ((D i 0 ψ x ^ 2 + D i 1 ψ x ^ 2 + D i 2 ψ x ^ 2) / 2 + (∑ j, ‖x i - x j‖⁻¹ - Z * Vn (x i)) * ψ x ^ 2) + δ ^ 2 / 2 * (w (x i) * ψ x ^ 2) ≤ w (x i) * (kin ψ x / 2 + (pot Z x - E) * ψ x ^ 2) + ψ x * (d3 0 w (x i) * D i 0 ψ x + d3 1 w (x i) * D i 1 ψ x + d3 2 w (x i) * D i 2 ψ x) / 2 + C2 * η * (kin ψ x + Sing x * ψ x ^ 2 + ψ x ^ 2)
        linarith only [k1 0, k1 1, k1 2, k3, mul_le_mul_of_nonneg_right k2 (sq_nonneg (ψ x))]
    --> this : ∑ i, g i + δ ^ 2 / 2 * m ≤ (∫ (x : Cf (N + 1)), lieb Z E W ψ x) + ∑ i, C2 * η * ∫ (x : Cf (N + 1)), hden ψ x
    grw [H, ← sum_nonneg fun i _ => g0 i, s1] at this
    --> this : 0 + δ ^ 2 / 2 * m ≤ η + ∑ i, C2 * η * (4 + C)
    simp only [sum_const, card_univ, Fintype.card_fin, nsmul_eq_mul] at this
    --> this : 0 + δ ^ 2 / 2 * m ≤ η + ↑(N + 1) * (C2 * η * (4 + C))
    rw [div_mul_eq_mul_div, le_div_iff₀ (by positivity)]
    --> ⊢ m * (δ ^ 2 / 2) ≤ (1 + (↑N + 1) * C2 * (4 + C)) * η
    push_cast at this; /-> this : 0 + δ ^ 2 / 2 * m ≤ η + (↑N + 1) * (C2 * η * (4 + C)) -/ linarith only [this]
  have Fc : ContDiff ℝ 1 fun x => f (W x) := fc.comp Wc
  refine ⟨_, T.mul Fc, a.mul (Ws f), fun x l => mul_eq_zero_of_left (f0 _ ?_) _, ?_⟩
  --> x : Cf (N + 1);  l : R < ‖x‖  ⊢ 1 / 2 ≤ ‖W x - 0‖
  · obtain ⟨i, h⟩ := not_forall.1 (mt (pi_norm_le_iff_of_nonneg R0.le).2 l.not_ge)
    --> i : Fin (N + 1);  h : ¬‖x i‖ ≤ R
    rw [sub_zero]
    --> ⊢ 1 / 2 ≤ ‖W x‖
    exact ((wh _ (not_le.1 h)).trans (single_le_sum (fun j _ => w0 (x j)) (mem_univ i))).trans (le_abs_self _)
  --> ⊢ R ^ k * ∫ (x : Cf (N + 1)), eden Z E (fun x => f (W x) * ψ x) x < ∫ (x : Cf (N + 1)), (f (W x) * ψ x) ^ 2
  have k1 := ((T.mul Fc).dens Z E).I.le ((T.ilieb Z E (Fc.mul Fc)).I.add (IW.mul (K ^ 2 * (3 * δ ^ 2) / 2))) fun x => by
    --> x : Cf (N + 1)
    --> ⊢ eden Z E (fun x => f (W x) * ψ x) x ≤ lieb Z E (fun x => f (W x) * f (W x)) ψ x + K ^ 2 * (3 * δ ^ 2) / 2 * (W x * ψ x ^ 2)
    have : kin (fun x => f (W x)) x ≤ K ^ 2 * (3 * δ ^ 2 * W x) := by
      rw [kin_comp fc Wc, ← sq_abs]; gcongr; /-> ⊢ 0 ≤ kin W x -/ exacts [kin_nn _ _, hK _, Wk x]
    have := mul_le_mul_of_nonneg_right this (sq_nonneg (ψ x))
    --> this : kin (fun x => f (W x)) x * ψ x ^ 2 ≤ K ^ 2 * (3 * δ ^ 2 * W x) * ψ x ^ 2
    have e (i k) : D i k (fun x => f (W x) * f (W x)) x = 2 * f (W x) * D i k (fun x => f (W x)) x := by
      rw [D_mul Fc Fc]; /-> ⊢ D i k (fun x => f (W x)) x * f (W x) + f (W x) * D i k (fun x => f (W x)) x = … -/ ring
    simp only [eden, lieb, kin_mul T.c1 Fc, e, mul_assoc, ← mul_sum]
    --> ⊢ (f (W x) ^ 2 * kin ψ x + 2 * (f (W x) * (ψ x * ∑ i, ∑ k, D i k (fun x => f (W x)) x * D i k ψ x)) + ψ x ^ 2 * kin (fun x => f (W x)) x) / 2 + (pot Z x - E) * (f (W x) * ψ x) ^ 2 ≤ f (W x) * (f (W x) * (kin ψ x / 2 + (pot Z x - E) * ψ x ^ 2)) + ψ x * (2 * (f (W x) * ∑ i, ∑ i_1, D i i_1 (fun x => f (W x)) x * D i i_1 ψ x)) / 2 + …
    linarith only [this]
  --> k1 : ∫ (x : Cf (N + 1)), eden Z E (fun x => f (W x) * ψ x) x ≤ (∫ (x : Cf (N + 1)), lieb Z E (fun x => f (W x) * f (W x)) ψ x) + K ^ 2 * (3 * δ ^ 2) / 2 * m
  have k2 := (T.sq.I.sub (IW.mul 4)).le (T.mul Fc).sq.I fun x => by
    --> x : Cf (N + 1)  ⊢ ψ x ^ 2 - 4 * (W x * ψ x ^ 2) ≤ (f (W x) * ψ x) ^ 2
    have : 1 - 4 * W x ≤ f (W x) ^ 2 := by
      rcases le_total (W x) (1/4) with l | l
      --> l : W x ≤ 1 / 4
      · rw [f1 _ (by simpa [abs_of_nonneg (W0 x)] using l)]; /-> ⊢ 1 - 4 * W x ≤ 1 ^ 2 -/ linarith only [W0 x]
      --> l : 1 / 4 ≤ W x
      · linarith only [l, sq_nonneg (f (W x))]
    linarith only [mul_le_mul_of_nonneg_right this (sq_nonneg (ψ x))]
  --> k2 : (∫ (x : Cf (N + 1)), ψ x ^ 2) - 4 * m ≤ ∫ (x : Cf (N + 1)), (f (W x) * ψ x) ^ 2
  grw [k1, ← k2, s2, n, hm]
  --> ⊢ R ^ k * (η + K ^ 2 * (3 * δ ^ 2) / 2 * (C1 * η)) < 1 - 4 * (C1 * η)
  linarith only [hR]

lemma HasI.prod {f : Space → ℝ} {g : Cf N → ℝ} {a b} (hf : HasI f a) (hg : HasI g b) (i : Fin (N+1)) :
    HasI (fun x : Cf (N+1) => f (x i) * g (fun j => x (i.succAbove j))) (a * b) := by
  have m := volume_preserving_piFinSuccAbove (fun _ => Space) i
  refine ⟨m.integrable_comp_of_integrable (hf.1.mul_prod hg.1), ?_⟩
  rw [← hf.2, ← hg.2, ← integral_prod_mul]
  exact m.integral_comp' fun z => f z.1 * g z.2
lemma HasI.scale {f : Space → ℝ} {a R : ℝ} (h : HasI f a) (r : 0 < R) : HasI (fun y => f (R⁻¹ • y)) (R ^ 3 * a) :=
  ⟨h.1.comp_smul (by positivity), by rw [Measure.integral_comp_inv_smul_of_nonneg _ _ r.le, h.2]; /-> ⊢ R ^ Module.finrank ℝ Space • a = R ^ 3 * a -/ simp⟩

lemma bump_int (c : Space) : ∃ b : Space → ℝ, ContDiff ℝ 1 b ∧ (∀ y, 1 ≤ ‖y - c‖ → b y = 0) ∧ ∃ B0 B1, 0 < B0 ∧
    HasI (fun y => b y ^ 2) B0 ∧ HasI (fun y => (∑ k, d3 k b y ^ 2) / 2) B1 := by
  obtain ⟨b, bc, bs, b1, b0, -⟩ := bump_ex c (1/2) 1 (by norm_num)
  --> b : Space → ℝ;  bc : ContDiff ℝ 1 b;  bs : HasCompactSupport b
  --> b1 : ∀ (y : Space), ‖y - c‖ ≤ 1 / 2 → b y = 1;  b0 : ∀ (y : Space), 1 ≤ ‖y - c‖ → b y = 0
  have c0 : Continuous fun y => b y ^ 2 := by have := bc.continuous; /-> this : Continuous b -/ fun_prop
  have c1 : Continuous fun y => (∑ k, d3 k b y ^ 2) / 2 := by have := d3_cont bc; /-> this : ∀ (k : Fin 3), Continuous (d3 k b) -/ fun_prop
  have s0 : HasCompactSupport fun y => b y ^ 2 := bs.mono fun y => by simp
  have s1 : HasCompactSupport fun y => (∑ k, d3 k b y ^ 2) / 2 := (bs.fderiv ℝ).mono fun y => mt fun h => by simp [d3, h]
  have I0 := c0.integrable_of_hasCompactSupport (μ := volume) s0
  --> I0 : Integrable (fun y => b y ^ 2) volume
  exact ⟨b, bc, b0, _, _, integral_pos_of_integrable_nonneg_nonzero (x := c) c0 I0 (fun _ => sq_nonneg _)
    (by simp [b1 c (by simp)]), I0.I, (c1.integrable_of_hasCompactSupport (μ := volume) s1).I⟩

lemma zh_step {col : Fin (N+1) → Bool} {i : Fin (N+1)} (z : (N:ℝ) < Z) (L : Loc Z (col ∘ i.succAbove) E)
    (lb : LB Z (col ∘ i.succAbove) E) : ¬LB Z col E := by
  intro h
  --> h : LB Z col E  ⊢ False
  have z0 : 0 < Z := lt_of_le_of_lt N.cast_nonneg z
  obtain ⟨K, K2, g0⟩ : ∃ K : ℝ, 2 < K ∧ 0 < Z * (K + 2)⁻¹ - N * (K - 2)⁻¹ := by
    obtain ⟨K, a, b⟩ := ((eventually_gt_atTop 2).and (eventually_gt_atTop (2 * (Z + N) / (Z - N)))).exists
    --> K : ℝ;  a : 2 < K;  b : 2 * (Z + ↑N) / (Z - ↑N) < K
    refine ⟨K, a, sub_pos.2 ((div_lt_div_iff₀ (by linarith) (by linarith)).2 ?_)⟩
    --> ⊢ ↑N * (K + 2) < Z * (K - 2)
    linarith [(div_lt_iff₀ (sub_pos.2 z)).1 b]
  set γ := Z * (K + 2)⁻¹ - N * (K - 2)⁻¹
  obtain ⟨b, bc, b0, B0, B1, p0, I0, I1⟩ := bump_int (K • e3 0)
  --> b : Space → ℝ;  bc : ContDiff ℝ 1 b;  b0 : ∀ (y : Space), 1 ≤ ‖y - K • e3 0‖ → b y = 0;  B0 B1 : ℝ
  --> p0 : 0 < B0;  I0 : HasI (fun y => b y ^ 2) B0;  I1 : HasI (fun y => (∑ k, d3 k b y ^ 2) / 2) B1
  obtain ⟨R, ⟨ψ, T, a, o, q⟩, R6, RB⟩ := ((L 2).and ((eventually_gt_atTop 6).and (eventually_gt_atTop ((B0 + B1) / (γ * B0))))).exists
  --> R : ℝ;  ψ : Cf N → ℝ;  T : Test ψ;  a : Anti (col ∘ i.succAbove) ψ;  o : Out R ψ
  --> q : R ^ 2 * ∫ (x : Cf N), eden Z E ψ x < ∫ (x : Cf N), ψ x ^ 2;  R6 : 6 < R
  --> RB : (B0 + B1) / (γ * B0) < R
  have R0 : 0 < R := by linarith
  have sb (y : Space) (h : b (R⁻¹ • y) ≠ 0) : R * (K - 1) ≤ ‖y‖ ∧ ‖y‖ ≤ R * (K + 1) := by
    have := abs_le.1 ((abs_norm_sub_norm_le _ _).trans (not_le.1 (mt (b0 _) h)).le)
    --> this : -1 ≤ ‖R⁻¹ • y‖ - ‖K • e3 0‖ ∧ ‖R⁻¹ • y‖ - ‖K • e3 0‖ ≤ 1
    simp only [norm_smul, show ‖e3 0‖ = 1 by simp [e3], norm_inv, Real.norm_of_nonneg R0.le,
      Real.norm_of_nonneg (by linarith : 0 ≤ K)] at this
    --> this : -1 ≤ R⁻¹ * ‖y‖ - K * 1 ∧ R⁻¹ * ‖y‖ - K * 1 ≤ 1
    rw [← le_inv_mul_iff₀ R0, ← inv_mul_le_iff₀ R0]; /-> ⊢ K - 1 ≤ R⁻¹ * ‖y‖ ∧ R⁻¹ * ‖y‖ ≤ K + 1 -/ constructor <;> linarith
  have sp (Y) (h : ψ Y ≠ 0) (j) : ‖Y j‖ ≤ R := (norm_le_pi_norm Y j).trans (not_lt.1 (mt (o Y) h))
  let Ψ (x : Cf (N+1)) := b (R⁻¹ • x i) * ψ fun j => x (i.succAbove j)
  have c := T.c1
  --> c : ContDiff ℝ 1 ψ
  have TT : Test Ψ := ⟨by fun_prop, Out.cs (R := R * (K + 1)) fun x l => by
    --> x : Cf (N + 1);  l : R * (K + 1) < ‖x‖  ⊢ Ψ x = 0
    by_contra n
    --> n : ¬Ψ x = 0  ⊢ False
    refine l.not_ge ((pi_norm_le_iff_of_nonneg (by positivity)).2 (i.succAboveCases
      (sb _ (left_ne_zero_of_mul n)).2 fun j => (sp _ (right_ne_zero_of_mul n) j).trans (by nlinarith)))⟩
  have k1 := h.sep TT (grp := fun j => decide (j = i)) (fun j k n e x => by
      --> j k : Fin (N + 1);  n : j ≠ k
      --> e : (fun i_1 => (col i_1, decide (i_1 = i))) j = (fun i_1 => (col i_1, decide (i_1 = i))) k
      --> x : Fin (N + 1) → Space  ⊢ Ψ (x ∘ ⇑(swap j k)) = -Ψ x
      simp only [Prod.mk.injEq, decide_eq_decide] at e
      --> e : col j = col k ∧ (j = i ↔ k = i)
      obtain ⟨j, rfl⟩ := Fin.exists_succAbove_eq (show j ≠ i by grind)
      --> j : Fin N;  n : i.succAbove j ≠ k;  e : col (i.succAbove j) = col k ∧ (i.succAbove j = i ↔ k = i)
      --> ⊢ Ψ (x ∘ ⇑(swap (i.succAbove j) k)) = -Ψ x
      obtain ⟨k, rfl⟩ := Fin.exists_succAbove_eq (show k ≠ i by grind)
      --> k : Fin N;  n : i.succAbove j ≠ i.succAbove k
      --> e : col (i.succAbove j) = col (i.succAbove k) ∧ (i.succAbove j = i ↔ i.succAbove k = i)
      --> ⊢ Ψ (x ∘ ⇑(swap (i.succAbove j) (i.succAbove k))) = -Ψ x
      have := a j k (by simpa using n) e.1 fun j => x (i.succAbove j)
      --> this : ψ ((fun j => x (i.succAbove j)) ∘ ⇑(swap j k)) = -ψ fun j => x (i.succAbove j)
      simp only [Function.comp_def] at this
      --> this : (ψ fun x_1 => x (i.succAbove ((swap j k) x_1))) = -ψ fun j => x (i.succAbove j)
      simp [Ψ, Fin.succAbove_right_injective.swap_apply, swap_apply_of_ne_of_ne, this])
    (fun j => if j = i then {y | R * (K - 1) ≤ ‖y‖} else {y | ‖y‖ ≤ R})
    (fun j => by split_ifs <;> apply isClosed_le <;> fun_prop)
    (fun x n => i.succAboveCases (by simpa using (sb _ (left_ne_zero_of_mul n)).1)
      fun j => by simpa using sp _ (right_ne_zero_of_mul n) j)
    (fun j k _ y => by split_ifs with u v v <;> simp [u, v] <;> intro <;> nlinarith)
  --> k1 : 0 ≤ ∫ (x : Cf (N + 1)), eden Z E Ψ x
  have k2 := (TT.dens Z E).I.le (((I0.scale R0).prod (T.dens Z E).I i).add
    ((((I1.mul (R⁻¹ ^ 2)).sub (I0.mul (γ * R⁻¹))).scale R0).prod T.sq.I i)) fun x => by
      --> x : Cf (N + 1)
      --> ⊢ eden Z E Ψ x ≤ (b (R⁻¹ • x i) ^ 2 * eden Z E ψ fun j => x (i.succAbove j)) + (R⁻¹ ^ 2 * ((∑ k, d3 k b (R⁻¹ • x i) ^ 2) / 2) - γ * R⁻¹ * b (R⁻¹ • x i) ^ 2) * (ψ fun j => x (i.succAbove j)) ^ 2
      obtain ⟨y, Y, rfl⟩ : ∃ y Y, ins i y Y = x := ⟨_, _, Fin.insertNth_self_removeNth i x⟩
      --> ⊢ eden Z E Ψ (ins i y Y) ≤ (b (R⁻¹ • ins i y Y i) ^ 2 * eden Z E ψ fun j => ins i y Y (i.succAbove j)) + (R⁻¹ ^ 2 * ((∑ k, d3 k b (R⁻¹ • ins i y Y i) ^ 2) / 2) - γ * R⁻¹ * b (R⁻¹ • ins i y Y i) ^ 2) * (ψ fun j => ins i y Y (i.succAbove j)) ^ 2
      have dd (k x) : D i k Ψ x = R⁻¹ * d3 k b (R⁻¹ • x i) * ψ fun j => x (i.succAbove j) := by
        refine D_eq TT.c1 ?_
        --> ⊢ HasDerivAt (fun t => Ψ (x + t • ev i k)) (R⁻¹ * d3 k b (R⁻¹ • x i) * ψ fun j => x (i.succAbove j)) 0
        simpa [Ψ, ev, d3, smul_comm R⁻¹] using (bc.hl (R⁻¹ • x i) (R⁻¹ • e3 k)).mul_const (ψ fun j => x (i.succAbove j))
      have : ((∑ j, ‖y - Y j‖⁻¹) - Z * Vn y + γ * R⁻¹) * (b (R⁻¹ • y) * ψ Y) ^ 2 ≤ 0 := by
        by_cases n : b (R⁻¹ • y) * ψ Y = 0
        --> n : b (R⁻¹ • y) * ψ Y = 0
        · simp [n]
        --> n : ¬b (R⁻¹ • y) * ψ Y = 0
        refine mul_nonpos_of_nonpos_of_nonneg ?_ (sq_nonneg _)
        --> ⊢ ∑ j, ‖y - Y j‖⁻¹ - Z * Vn y + γ * R⁻¹ ≤ 0
        obtain ⟨s1, s2⟩ := sb _ (left_ne_zero_of_mul n)
        --> s1 : R * (K - 1) ≤ ‖y‖;  s2 : ‖y‖ ≤ R * (K + 1)
        have u1 (j) : ‖y - Y j‖⁻¹ ≤ (R * (K - 2))⁻¹ := inv_anti₀ (mul_pos R0 (sub_pos.2 K2))
          (by linarith [norm_sub_norm_le y (Y j), sp _ (right_ne_zero_of_mul n) j])
        have u2 : (R * (K + 2))⁻¹ ≤ Vn y := (inv_anti₀ (by positivity) (by linarith)).trans (Vn_far (by nlinarith)).1
        grw [sum_le_sum fun j _ => u1 j, ← u2]
        --> ⊢ ∑ i, (R * (K - 2))⁻¹ - Z * (R * (K + 2))⁻¹ + γ * R⁻¹ ≤ 0
        simp only [γ, sum_const, card_univ, Fintype.card_fin, nsmul_eq_mul, mul_inv]; /-> ⊢ ↑N * (R⁻¹ * (K - 2)⁻¹) - Z * (R⁻¹ * (K + 2)⁻¹) + (Z * (K + 2)⁻¹ - ↑N * (K - 2)⁻¹) * R⁻¹ ≤ 0 -/ linarith
      rw [eden_ins TT.c1, one]
      --> ⊢ eden Z E (fun Y => Ψ (ins i y Y)) Y + ((∑ k, D i k Ψ (ins i y Y) ^ 2) / 2 + (∑ j, ‖ins i y Y i - ins i y Y j‖⁻¹ - Z * Vn (ins i y Y i)) * Ψ (ins i y Y) ^ 2) ≤ …
      simp only [dd, Fin.sum_univ_succAbove _ i, Fin.sum_univ_three]
      simp only [Ψ, ins, Fin.insertNth_apply_same, Fin.insertNth_apply_succAbove, eden_smul c, sub_self, norm_zero, inv_zero]
      linarith only [this]
  --> k2 : ∫ (x : Cf (N + 1)), eden Z E Ψ x ≤ (R ^ 3 * B0 * ∫ (x : Cf N), eden Z E ψ x) + R ^ 3 * (R⁻¹ ^ 2 * B1 - γ * R⁻¹ * B0) * ∫ (x : Cf N), ψ x ^ 2
  have n0 : 0 ≤ ∫ x, ψ x ^ 2 := integral_nonneg fun _ => sq_nonneg _
  have : R ^ 3 * (R⁻¹ ^ 2 * B1 - γ * R⁻¹ * B0) = R * (B1 - R * (γ * B0)) := by field_simp
  rw [div_lt_iff₀ (by positivity)] at RB
  --> RB : B0 + B1 < R * (γ * B0)
  grw [this, ← RB.le] at k2
  --> k2 : ∫ (x : Cf (N + 1)), eden Z E Ψ x ≤ … + R * (B1 - (B0 + B1)) * ∫ (x : Cf N), ψ x ^ 2
  linarith [mul_lt_mul_of_pos_left q (mul_pos R0 p0)]

lemma gap_ex {col : Fin (N+1) → Bool} (h : ∀ i : Fin (N+1), ∃ e, E < e ∧ LB Z (col ∘ i.succAbove) e) :
    ∃ δ : ℝ, 0 < δ ∧ ∀ i : Fin (N+1), LB Z (col ∘ i.succAbove) (E + δ ^ 2) := by
  refine Eventually.exists_gt (eventually_all.2 fun i => ?_)
  --> i : Fin (N + 1)  ⊢ ∀ᶠ (x : ℝ) in 𝓝 0, LB Z (col ∘ i.succAbove) (E + x ^ 2)
  obtain ⟨e, l, b⟩ := h i
  --> e : ℝ;  l : E < e;  b : LB Z (col ∘ i.succAbove) e
  obtain ⟨e', g⟩ := GrE.ex Z (col ∘ i.succAbove)
  --> e' : ℝ;  g : GrE Z (col ∘ i.succAbove) e'
  filter_upwards [(Continuous.tendsto' (f := fun δ : ℝ => E + δ ^ 2) (by fun_prop) 0 E (by simp)).eventually_le_const l] with δ d
  --> δ : ℝ;  d : E + δ ^ 2 ≤ e  ⊢ LB Z (col ∘ i.succAbove) (E + δ ^ 2)
  exact (g _).2 (d.trans ((g _).1 b))

lemma zh_loc (z : (N:ℝ) < Z + 1) (G : GrE Z col E) : Loc Z col E := by
  induction N generalizing E with
  | zero =>
    --> col : Fin 0 → Bool;  z : ↑0 < Z + 1
    intro k
    --> k : ℕ
    --> ⊢ ∀ᶠ (R : ℝ) in atTop, ∃ ψ, Test ψ ∧ Anti col ψ ∧ Out R ψ ∧ R ^ k * ∫ (x : Cf 0), eden Z E ψ x < ∫ (x : Cf 0), ψ x ^ 2
    filter_upwards [eventually_gt_atTop 0] with R r
    --> R : ℝ;  r : 0 < R
    obtain ⟨t, t0, t1⟩ := exists_pos_mul_lt one_pos (R ^ k)
    --> t : ℝ;  t0 : 0 < t;  t1 : R ^ k * t < 1
    obtain ⟨ψ, T, a, n, q⟩ := G.near t0
    --> ψ : Cf 0 → ℝ;  T : Test ψ;  a : Anti col ψ;  n : ∫ (x : Cf 0), ψ x ^ 2 = 1
    --> q : ∫ (x : Cf 0), eden Z E ψ x ≤ t
    exact ⟨ψ, T, a, fun x l => by rw [Subsingleton.elim x 0, norm_zero] at l; linarith, by grw [n, q]; /-> ⊢ R ^ k * t < 1 -/ exact t1⟩
  | succ N ih =>
    --> ih : ∀ {col : Fin N → Bool} {E : ℝ}, ↑N < Z + 1 → GrE Z col E → Loc Z col E;  col : Fin (N + 1) → Bool
    --> z : ↑(N + 1) < Z + 1
    have z : (N:ℝ) < Z := by simpa using z
    obtain ⟨δ, d, g⟩ := gap_ex (Z := Z) (E := E) (col := col) fun i => by
      --> i : Fin (N + 1)  ⊢ ∃ e, E < e ∧ LB Z (col ∘ i.succAbove) e
      obtain ⟨e, g⟩ := GrE.ex Z (col ∘ i.succAbove)
      --> e : ℝ;  g : GrE Z (col ∘ i.succAbove) e
      exact ⟨e, not_le.1 (mt (G e).2 (zh_step z (ih (by linarith) g) ((g e).2 le_rfl))), (g e).2 le_rfl⟩
    --> δ : ℝ;  d : 0 < δ;  g : ∀ (i : Fin (N + 1)), LB Z (col ∘ i.succAbove) (E + δ ^ 2)
    exact decay (lt_of_le_of_lt N.cast_nonneg z) G d g

def Binds (Z : ℝ) : Prop := (molecule 10 5 (scaled Z)).groundEnergy < (molecule 9 5 (scaled Z)).groundEnergy

lemma binds_of (z : 9 < Z) : Binds Z := by
  have g := mol_spec 9 Z
  --> g : GrE Z (spin 9) ((molecule 9 5 (scaled Z)).groundEnergy - nuclearRepulsion (scaled Z))
  rw [show spin 9 = spin 10 ∘ (9 : Fin 10).succAbove by funext j; revert j; decide] at g
  --> g : GrE Z (spin 10 ∘ Fin.succAbove 9) ((molecule 9 5 (scaled Z)).groundEnergy - nuclearRepulsion (scaled Z))
  have := zh_step (by simpa using z) (zh_loc (by push_cast; linarith) g) ((g _).2 le_rfl)
  --> this : ¬LB Z (spin 10) ((molecule 9 5 (scaled Z)).groundEnergy - nuclearRepulsion (scaled Z))
  rw [mol_spec 10 Z] at this
  --> this : ¬… - nuclearRepulsion (scaled Z) ≤ (molecule 10 5 (scaled Z)).groundEnergy - nuclearRepulsion (scaled Z)
  unfold Binds; /-> ⊢ (molecule 10 5 (scaled Z)).groundEnergy < (molecule 9 5 (scaled Z)).groundEnergy -/ linarith

lemma Binds.gap (b : Binds Z) : ∃ E, GrE Z (spin 10) E ∧ ∃ δ : ℝ, 0 < δ ∧
    ∀ i : Fin 10, LB Z (spin 10 ∘ i.succAbove) (E + δ ^ 2) := by
  refine ⟨_, mol_spec 10 Z, gap_ex fun i => ⟨_, sub_lt_sub_right b _, ?_⟩⟩
  --> i : Fin (9 + 1)
  --> ⊢ LB Z (spin 10 ∘ i.succAbove) ((molecule 9 5 (scaled Z)).groundEnergy - nuclearRepulsion (scaled Z))
  refine ((mol_spec 9 Z _).2 le_rfl).perm (if i.val < 5 then Fin.revPerm else 1) ?_
  --> ⊢ ∀ (i_1 j : Fin 9), spin 9 ((if ↑i < 5 then Fin.revPerm else 1) i_1) = spin 9 ((if ↑i < 5 then Fin.revPerm else 1) j) → (spin 10 ∘ i.succAbove) i_1 = (spin 10 ∘ i.succAbove) j
  revert i; /-> ⊢ ∀ (i : Fin (9 + 1)) (i_1 j : Fin 9), … -/ decide

lemma claim_of {a b : ℝ} (h : ∀ Z, 0 < Z → Z ≤ a → ¬Binds Z) (g : 9 < b) : Claim a ∧ ¬Claim b := by
  have m : (9 + b) / 2 ∈ {Z | 0 < Z ∧ Binds Z} := ⟨by linarith, binds_of (by linarith)⟩
  refine ⟨le_csInf ⟨_, m⟩ fun Z z => le_of_not_ge fun l => h Z z.1 l z.2, not_le.2 ?_⟩
  --> ⊢ quantity < b
  exact (csInf_le ⟨0, fun _ z => z.1.le⟩ m).trans_lt (by linarith)
end

set_option maxHeartbeats 1000000
set_option maxHeartbeats 600000
noncomputable section
open MeasureTheory Finset Filter Topology Equiv
variable {N : ℕ} {ψ : Cf N → ℝ} {col : Fin N → Bool} {Z E : ℝ}

def Ap (ε m y a b : ℝ) : Prop := |a| ≤ m ∧ |b| ≤ ε * m ∧ |y - a - b| ≤ ε ^ 2 * m
section
variable {ε m y a b m' y' a' b' : ℝ}
lemma Ap.add (h : Ap ε m y a b) (g : Ap ε m' y' a' b') : Ap ε (m + m') (y + y') (a + a') (b + b') := by
  simp only [Ap, abs_le] at *; casesm* _ ∧ _; and_intros <;> linarith
lemma Ap.sub (h : Ap ε m y a b) (g : Ap ε m' y' a' b') : Ap ε (m + m') (y - y') (a - a') (b - b') := by
  simp only [Ap, abs_le] at *; casesm* _ ∧ _; and_intros <;> linarith
lemma Ap.mul (e : 0 ≤ ε ∧ ε ≤ 1) (h : Ap ε m y a b) (g : Ap ε m' y' a' b') :
    Ap ε (6 * m * m') (y * y') (a * a') (a * b' + b * a') := by
  obtain ⟨e0, e1⟩ := e; obtain ⟨h1, h2, h3⟩ := h; obtain ⟨g1, g2, g3⟩ := g
  --> e0 : 0 ≤ ε;  e1 : ε ≤ 1;  h1 : |a| ≤ m;  h2 : |b| ≤ ε * m;  h3 : |y - a - b| ≤ ε ^ 2 * m
  --> g1 : |a'| ≤ m';  g2 : |b'| ≤ ε * m';  g3 : |y' - a' - b'| ≤ ε ^ 2 * m'
  have p := (abs_nonneg _).trans h1; have q := (abs_nonneg _).trans g1
  --> p : 0 ≤ m;  q : 0 ≤ m'
  have := sub_nonneg.2 e1
  --> this : 0 ≤ 1 - ε
  refine ⟨?_, ?_, ?_⟩
  --> ⊢ |a * a'| ≤ 6 * m * m'
  · grw [abs_mul, h1, g1]; /-> ⊢ m * m' ≤ 6 * m * m' -/ nlinarith
  --> ⊢ |a * b' + b * a'| ≤ ε * (6 * m * m')
  · grw [abs_add_le, abs_mul, abs_mul, h1, g1, h2, g2]; /-> ⊢ m * (ε * m') + ε * m * m' ≤ ε * (6 * m * m') -/ linarith [mul_nonneg e0 (mul_nonneg p q)]
  --> ⊢ |y * y' - a * a' - (a * b' + b * a')| ≤ ε ^ 2 * (6 * m * m')
  · rw [show y * y' - a * a' - (a * b' + b * a') = b * b' + (a + b) * (y' - a' - b') + (y - a - b) * (a' + b') + (y - a - b) * (y' - a' - b') by ring]
    --> ⊢ |b * b' + (a + b) * (y' - a' - b') + (y - a - b) * (a' + b') + (y - a - b) * (y' - a' - b')| ≤ ε ^ 2 * (6 * m * m')
    generalize y - a - b = r at *; generalize y' - a' - b' = r' at *
    --> r : ℝ;  h3 : |r| ≤ ε ^ 2 * m;  r' : ℝ;  g3 : |r'| ≤ ε ^ 2 * m'
    --> ⊢ |b * b' + (a + b) * r' + r * (a' + b') + r * r'| ≤ ε ^ 2 * (6 * m * m')
    grw [abs_add_le, abs_add_le, abs_add_le]; simp only [abs_mul]
    --> ⊢ |b| * |b'| + |a + b| * |r'| + |r| * |a' + b'| + |r| * |r'| ≤ ε ^ 2 * (6 * m * m')
    grw [abs_add_le, abs_add_le, h1, h2, h3, g1, g2, g3]
    --> ⊢ ε * m * (ε * m') + (m + ε * m) * (ε ^ 2 * m') + ε ^ 2 * m * (m' + ε * m') + ε ^ 2 * m * (ε ^ 2 * m') ≤ ε ^ 2 * (6 * m * m')
    have : 0 ≤ ε ^ 2 * m * m' * (1 - ε) * (3 + ε) := by positivity
    linarith
lemma Ap.const (e : 0 ≤ ε) (c) : Ap ε |c| c c 0 := by simp [Ap]; /-> ⊢ 0 ≤ ε * |c| ∧ 0 ≤ ε ^ 2 * |c| -/ constructor <;> positivity
lemma Ap.smul (h : Ap ε m y a b) (c) : Ap ε (|c| * m) (c * y) (c * a) (c * b) := by
  simp only [Ap, ← mul_sub, abs_mul, mul_left_comm _ |c|]
  --> ⊢ |c| * |a| ≤ |c| * m ∧ |c| * |b| ≤ |c| * (ε * m) ∧ |c| * |y - a - b| ≤ |c| * (ε ^ 2 * m)
  obtain ⟨_, _, _⟩ := h; /-> left✝¹ : |a| ≤ m;  left✝ : |b| ≤ ε * m;  right✝ : |y - a - b| ≤ ε ^ 2 * m -/ and_intros <;> gcongr
lemma Ap.mono (e : 0 ≤ ε) (h : Ap ε m y a b) (l : m ≤ m') (p : y = y') (q : a = a') (r : b = b') : Ap ε m' y' a' b' := by
  subst p q r; /-> ⊢ Ap ε m' y a b -/ exact ⟨h.1.trans l, h.2.1.trans (by gcongr), h.2.2.trans (by gcongr)⟩
lemma Ap.sum {ι} [Fintype ι] {m y a b : ι → ℝ} (h : ∀ i, Ap ε (m i) (y i) (a i) (b i)) :
    Ap ε (∑ i, m i) (∑ i, y i) (∑ i, a i) (∑ i, b i) := by
  induction (univ : Finset ι) using Finset.cons_induction with
  --> ⊢ Ap ε (∑ i ∈ ∅, m i) (∑ i ∈ ∅, y i) (∑ i ∈ ∅, a i) (∑ i ∈ ∅, b i)
  | empty => simp [Ap]
  --> i : ι;  s : Finset ι;  h✝ : i ∉ s
  --> ih : Ap ε (∑ i ∈ s, m i) (∑ i ∈ s, y i) (∑ i ∈ s, a i) (∑ i ∈ s, b i)
  --> ⊢ Ap ε (∑ i ∈ cons i s h✝, m i) (∑ i ∈ cons i s h✝, y i) (∑ i ∈ cons i s h✝, a i) (∑ i ∈ cons i s h✝, b i)
  | cons i s _ ih => simp only [sum_cons]; /-> ⊢ Ap ε (m i + ∑ i ∈ s, m i) (y i + ∑ i ∈ s, y i) (a i + ∑ i ∈ s, a i) (b i + ∑ i ∈ s, b i) -/ exact (h i).add ih
lemma Ap.prod (e : 0 ≤ ε ∧ ε ≤ 1) {y b : Fin N → ℝ} (h : ∀ i, Ap ε m (y i) 1 (b i)) :
    Ap ε ((6 * m) ^ N) (∏ i, y i) 1 (∑ i, b i) := by
  induction N with
  --> y b : Fin 0 → ℝ;  h : ∀ (i : Fin 0), Ap ε m (y i) 1 (b i)
  --> ⊢ Ap ε ((6 * m) ^ 0) (∏ i, y i) 1 (∑ i, b i)
  | zero => simpa using Ap.const e.1 1
  | succ N ih =>
    --> ih : ∀ {y b : Fin N → ℝ}, (∀ (i : Fin N), Ap ε m (y i) 1 (b i)) → Ap ε ((6 * m) ^ N) (∏ i, y i) 1 (∑ i, b i)
    --> y b : Fin (N + 1) → ℝ;  h : ∀ (i : Fin (N + 1)), Ap ε m (y i) 1 (b i)
    --> ⊢ Ap ε ((6 * m) ^ (N + 1)) (∏ i, y i) 1 (∑ i, b i)
    exact ((h 0).mul e (ih fun i => h i.succ)).mono e.1 (le_of_eq (by ring))
      (Fin.prod_univ_succ _).symm (by simp) (by simp [Fin.sum_univ_succ, add_comm])

lemma Ap.det (e : 0 ≤ ε ∧ ε ≤ 1) {L : Space →L[ℝ] Space} (h : ∀ k l, |L (e3 k) l| ≤ ε) :
    Ap ε 1728 (.id ℝ _ + L).det 1 (∑ k, L (e3 k) k) := by
  let B := (EuclideanSpace.basisFun (Fin 3) ℝ).toBasis
  rw [ContinuousLinearMap.det, ← LinearMap.det_toMatrix B, Matrix.det_fin_three]
  have k (l k) : Ap ε 2 (LinearMap.toMatrix B B (.id ℝ _ + L).toLinearMap l k) (if l = k then 1 else 0) (L (e3 k) l) := by
    refine ⟨by split_ifs <;> norm_num, by linarith [h k l, e.1], ?_⟩
    --> ⊢ |((LinearMap.toMatrix B B) … l k - if l = k then 1 else 0) - (L (e3 k)).ofLp l| ≤ ε ^ 2 * 2
    simp [LinearMap.toMatrix_apply, B, e3, Matrix.one_apply, sq_nonneg]
  --> k : ∀ (l k : Fin 3), Ap ε 2 ((LinearMap.toMatrix B B) (↑(ContinuousLinearMap.id ℝ Space + L)) l k) (if l = k then 1 else 0) ((L (e3 k)).ofLp l)
  --> ⊢ (long)
  have t (a b c) := ((k 0 a).mul e (k 1 b)).mul e (k 2 c)
  exact ((((((t 0 1 2).sub (t 0 2 1)).sub (t 1 0 2)).add (t 1 2 0)).add (t 2 0 1)).sub (t 2 1 0)).mono e.1
    (by norm_num) rfl (by simp) (by simp [Fin.sum_univ_three]; /-> ⊢ (L (e3 2)).ofLp 2 + ((L (e3 1)).ofLp 1 + (L (e3 0)).ofLp 0) = (L (e3 0)).ofLp 0 + (L (e3 1)).ofLp 1 + (L (e3 2)).ofLp 2 -/ ring)

lemma Ap.inv (e0 : 0 ≤ ε) (e1 : ε ≤ 1 / 2) {d v : Space} (h : ‖v‖ ≤ ε * ‖d‖) :
    Ap ε (3 * ‖d‖⁻¹) ‖d + v‖⁻¹ ‖d‖⁻¹ (-(inner ℝ d v * ‖d‖⁻¹ ^ 3)) := by
  rcases eq_or_ne d 0 with rfl | n
  --> h : ‖v‖ ≤ ε * ‖0‖  ⊢ Ap ε (3 * ‖0‖⁻¹) ‖0 + v‖⁻¹ ‖0‖⁻¹ (-(inner ℝ 0 v * ‖0‖⁻¹ ^ 3))
  · simp_all [Ap]
  --> n : d ≠ 0
  have r0 := norm_pos_iff.2 n
  --> r0 : 0 < ‖d‖
  have k1 := norm_add_sq_real d v
  --> k1 : ‖d + v‖ ^ 2 = ‖d‖ ^ 2 + 2 * inner ℝ d v + ‖v‖ ^ 2
  have k2 : |‖d + v‖ - ‖d‖| ≤ ‖v‖ := by simpa using abs_norm_sub_norm_le (d + v) d
  have k3 := abs_real_inner_le_norm d v
  --> k3 : |inner ℝ d v| ≤ ‖d‖ * ‖v‖
  have v0 := norm_nonneg v
  --> v0 : 0 ≤ ‖v‖
  generalize ‖d + v‖ = s, ‖d‖ = r, ‖v‖ = b, inner ℝ d v = a at *
  --> s r b a : ℝ;  h : b ≤ ε * r;  r0 : 0 < r;  k1 : s ^ 2 = r ^ 2 + 2 * a + b ^ 2;  k2 : |s - r| ≤ b
  --> k3 : |a| ≤ r * b;  v0 : 0 ≤ b  ⊢ Ap ε (3 * r⁻¹) s⁻¹ r⁻¹ (-(a * r⁻¹ ^ 3))
  have s1 : r / 2 ≤ s := by nlinarith [(abs_le.1 k2).1]
  have s0 : 0 < s := by linarith
  have ri := inv_pos.2 r0
  --> ri : 0 < r⁻¹
  refine ⟨by rw [abs_of_pos ri]; linarith, ?_, ?_⟩
  --> ⊢ |(-(a * r⁻¹ ^ 3))| ≤ ε * (3 * r⁻¹)
  · grw [abs_neg, abs_mul, k3, h, abs_pow, abs_of_pos ri]; field_simp; /-> ⊢ ε ≤ ε * 3 -/ linarith
  --> ⊢ |s⁻¹ - r⁻¹ - -(a * r⁻¹ ^ 3)| ≤ ε ^ 2 * (3 * r⁻¹)
  · rw [show s⁻¹ - r⁻¹ - -(a * r⁻¹ ^ 3) = (|s - r| ^ 2 / (s * r ^ 2) + |s - r| ^ 2 / (2 * r ^ 3)) - b ^ 2 / (2 * r ^ 3) by
      rw [sq_abs, show a = (s ^ 2 - r ^ 2 - b ^ 2) / 2 by linarith]; field_simp; /-> ⊢ r ^ 2 * (r - s) * 2 - -(s * (s ^ 2 - r ^ 2 - b ^ 2)) = (s - r) ^ 2 * (r * 2 + s) - s * b ^ 2 -/ ring]
    --> ⊢ ||s - r| ^ 2 / (s * r ^ 2) + |s - r| ^ 2 / (2 * r ^ 3) - b ^ 2 / (2 * r ^ 3)| ≤ ε ^ 2 * (3 * r⁻¹)
    refine (abs_sub _ _).trans ?_
    --> ⊢ ||s - r| ^ 2 / (s * r ^ 2) + |s - r| ^ 2 / (2 * r ^ 3)| + |b ^ 2 / (2 * r ^ 3)| ≤ ε ^ 2 * (3 * r⁻¹)
    rw [abs_of_nonneg (by positivity), abs_of_nonneg (a := b ^ 2 / _) (by positivity)]
    --> ⊢ |s - r| ^ 2 / (s * r ^ 2) + |s - r| ^ 2 / (2 * r ^ 3) + b ^ 2 / (2 * r ^ 3) ≤ ε ^ 2 * (3 * r⁻¹)
    grw [k2, h, ← s1]; apply le_of_eq; field_simp; /-> ⊢ ε ^ 2 * (2 ^ 2 + 1 + 1) = ε ^ 2 * 2 * 3 -/ ring
end

lemma flow_ex {ξ : Space → Space} {ε : NNReal} (c : ContDiff ℝ 1 ξ) (l : LipschitzWith ε ξ) (e : (ε:ℝ) < 1) :
    ∃ Φ : Space ≃ₜ Space, (∀ y, Φ y = y + ξ y) ∧ ContDiff ℝ 1 Φ.symm := by
  have a : ApproximatesLinearOn (fun y => y + ξ y) ((ContinuousLinearEquiv.refl ℝ Space : Space →L[ℝ] Space)) Set.univ ε :=
    fun x _ y _ => le_of_eq_of_le (congrArg _ (by show x + ξ x - (y + ξ y) - (x - y) = _; abel)) (l.norm_sub_le x y)
  refine ⟨a.toHomeomorph _ (.inr (by simpa using e)), fun _ => rfl, Homeomorph.contDiff_symm _
    (f₀' := fun y => .ofUnit (Units.oneSub (-fderiv ℝ ξ y) (by simpa using (norm_fderiv_le_of_lipschitz ℝ l).trans_lt e)))
    (fun y => ?_) (contDiff_id.add c)⟩
  --> y : Space
  --> ⊢ HasFDerivAt (⇑(ApproximatesLinearOn.toHomeomorph (fun y => y + ξ y) a ⋯)) (↑(ContinuousLinearEquiv.ofUnit (Units.oneSub (-fderiv ℝ ξ y) ⋯))) y
  exact ((hasFDerivAt_id y).add (c.differentiable one_ne_zero y).hasFDerivAt).congr_fderiv (sub_neg_eq_add _ _).symm

def Jc (ξ : Space → Space) (y : Space) (k l : Fin 3) : ℝ := fderiv ℝ ξ y (e3 k) l
def fo (ξ : Space → Space) (y z : Space) : ℝ := inner ℝ (y - z) (ξ y - ξ z) * ‖y - z‖⁻¹ ^ 3
def vir0 (Z : ℝ) (ξ : Space → Space) (ψ : Cf N → ℝ) (x : Cf N) : ℝ :=
  (∑ i, ∑ k, D i k ψ x * ∑ l, Jc ξ (x i) k l * D i l ψ x) + (∑ i, ∑ a, cf Z a * fo ξ (x i) (Sum.elim x Rn a)) * ψ x ^ 2
def vir (Z E : ℝ) (ξ : Space → Space) (ψ : Cf N → ℝ) (x : Cf N) : ℝ :=
  (∑ i, ∑ k, Jc ξ (x i) k k) * eden Z E ψ x - vir0 Z ξ ψ x

lemma LB.vir_lip (lb : LB Z col E) : ∃ C, 0 ≤ C ∧ ∀ ψ, Test ψ → Anti col ψ → ∀ (ξ : Space → Space) (ε : NNReal),
    ContDiff ℝ 1 ξ → (∀ c, ξ (Rn c) = 0) → LipschitzWith ε ξ → (ε:ℝ) ≤ 1 / 6 →
    ∃ v, HasI (vir Z E ξ ψ) v ∧ 0 ≤ (∫ x, eden Z E ψ x) + v + ε ^ 2 * (C * ∫ x, hden ψ x) := by
  refine ⟨6 * (6 * 1728) ^ N * (N * 9 * 54 ^ 2 + 3 * (|Z| + 1) + |E|), by positivity, fun ψ T an ξ ε c z l e => ?_⟩
  --> ψ : Cf N → ℝ;  T : Test ψ;  an : Anti col ψ;  ξ : Space → Space;  ε : NNReal;  c : ContDiff ℝ 1 ξ
  --> z : ∀ (c : Fin 4), ξ (Rn c) = 0;  l : LipschitzWith ε ξ;  e : ↑ε ≤ 1 / 6
  --> ⊢ ∃ v, HasI (vir Z E ξ ψ) v ∧ 0 ≤ (∫ (x : Cf N), eden Z E ψ x) + v + ↑ε ^ 2 * (6 * (6 * 1728) ^ N * (↑N * 9 * 54 ^ 2 + 3 * (|Z| + 1) + |E|) * ∫ (x : Cf N), hden ψ x)
  obtain ⟨Φ, hΦ, ci⟩ := flow_ex c l (by linarith)
  --> Φ : Space ≃ₜ Space;  hΦ : ∀ (y : Space), Φ y = y + ξ y;  ci : ContDiff ℝ 1 ⇑Φ.symm
  have e0 := ε.coe_nonneg
  --> e0 : 0 ≤ ↑ε
  have e1 : 0 ≤ (ε:ℝ) ∧ (ε:ℝ) ≤ 1 := ⟨e0, by linarith⟩
  let P : Cf N ≃ₜ Cf N := .piCongrRight fun _ => Φ
  have hP (x i) : P x i = x i + ξ (x i) := hΦ _
  let χ (x : Cf N) := ψ fun i => Φ.symm (x i)
  have c1 := T.c1
  --> c1 : ContDiff ℝ 1 ψ
  have T' : Test χ := ⟨by fun_prop, T.cs.comp_homeomorph P.symm⟩
  have hχ (x) : χ (P x) = ψ x := congrArg ψ (P.symm_apply_apply x)
  let A (x : Cf N) : Cf N →L[ℝ] Cf N := .pi fun i => (.id ℝ _ + fderiv ℝ ξ (x i)).comp (.proj i)
  have hA (x) : HasFDerivAt P (A x) x := by
    refine hasFDerivAt_pi.2 fun i => ?_
    --> i : Fin N
    --> ⊢ HasFDerivAt (fun x => P x i) ((ContinuousLinearMap.id ℝ Space + fderiv ℝ ξ (x i)) ∘SL ContinuousLinearMap.proj i) x
    show HasFDerivAt (fun x => P x i) _ _
    simp only [hP]
    --> ⊢ HasFDerivAt (fun x => x i + ξ (x i)) … x
    have h1 : HasFDerivAt (fun y => y + ξ y) (.id ℝ _ + fderiv ℝ ξ (x i)) (x i) := (hasFDerivAt_id (x i)).add (c.differentiable one_ne_zero _).hasFDerivAt
    --> h1 : HasFDerivAt (fun y => y + ξ y) (ContinuousLinearMap.id ℝ Space + fderiv ℝ ξ (x i)) (x i)
    have h2 := HasFDerivAt.comp (f := fun x : Cf N => x i) x h1 (hasFDerivAt_apply (𝕜 := ℝ) i x)
    --> h2 : HasFDerivAt ((fun y => y + ξ y) ∘ fun x => x i) ((ContinuousLinearMap.id ℝ Space + fderiv ℝ ξ (x i)) ∘SL ContinuousLinearMap.proj i) x
    exact h2
  have I : HasI (fun x => |(A x).det| * eden Z E χ (P x)) (∫ x, eden Z E χ x) := by
    have a := integral_image_eq_integral_abs_det_fderiv_smul volume .univ (fun x _ => (hA x).hasFDerivWithinAt) P.injective.injOn (eden Z E χ)
    --> a : ∫ (x : Cf N) in ⇑P '' Set.univ, eden Z E χ x = ∫ (x : Cf N) in Set.univ, |(A x).det| • eden Z E χ (P x)
    have b := (integrableOn_image_iff_integrableOn_abs_det_fderiv_smul volume .univ (fun x _ => (hA x).hasFDerivWithinAt)
      P.injective.injOn (eden Z E χ)).1 (T'.dens Z E).integrableOn
    --> b : IntegrableOn (fun x => |(A x).det| • eden Z E χ (P x)) Set.univ volume
    exact ⟨by simpa using b, by simpa using a.symm⟩
  have hJ (y k l') : |Jc ξ y k l'| ≤ ε := (PiLp.norm_apply_le (fderiv ℝ ξ y (e3 k)) l').trans
    (((fderiv ℝ ξ y).unit_le_opNorm _ (by simp [e3])).trans (norm_fderiv_le_of_lipschitz ℝ l))
  have key (x) : Ap ε (6 * (6 * 1728) ^ N * (N * 9 * 54 ^ 2 + 3 * (|Z| + 1) + |E|) * hden ψ x)
      (|(A x).det| * eden Z E χ (P x)) (eden Z E ψ x) (vir Z E ξ ψ x) := by
    have d1 := Ap.prod e1 fun i => Ap.det e1 (hJ (x i))
    --> d1 : Ap (↑ε) ((6 * 1728) ^ N) (∏ i, (ContinuousLinearMap.id ℝ Space + fderiv ℝ ξ (x i)).det) 1 (∑ i, ∑ k, ((fderiv ℝ ξ (x i)) (e3 k)).ofLp k)
    have d2 : |(A x).det| = ∏ i, (.id ℝ _ + fderiv ℝ ξ (x i)).det := by
      rw [ContinuousLinearMap.det_pi]
      --> ⊢ |…| = ∏ i, (ContinuousLinearMap.id ℝ Space + fderiv ℝ ξ (x i)).det
      refine abs_of_nonneg (prod_nonneg fun i _ => ?_)
      --> i : Fin N;  x✝ : i ∈ univ  ⊢ 0 ≤ (ContinuousLinearMap.id ℝ Space + fderiv ℝ ξ (x i)).det
      by_contra! n
      --> n : (ContinuousLinearMap.id ℝ Space + fderiv ℝ ξ (x i)).det < 0  ⊢ False
      obtain ⟨t, t1, t2⟩ := intermediate_value_Icc' zero_le_one (f := fun t : ℝ => (.id ℝ _ + t • fderiv ℝ ξ (x i)).det)
        (ContinuousLinearMap.continuous_det.comp (by fun_prop)).continuousOn (a := 0)
        (show (0:ℝ) ∈ _ from ⟨by simpa using n.le, by simp [ContinuousLinearMap.det]⟩)
      --> t : ℝ;  t1 : t ∈ Set.Icc 0 1
      --> t2 : (fun t => (ContinuousLinearMap.id ℝ Space + t • fderiv ℝ ξ (x i)).det) t = 0
      obtain ⟨v, v1, v0⟩ := (Submodule.ne_bot_iff _).1 (LinearMap.bot_lt_ker_of_det_eq_zero t2).ne'
      --> v : Space;  v1 : v ∈ (↑(ContinuousLinearMap.id ℝ Space + t • fderiv ℝ ξ (x i))).ker;  v0 : v ≠ 0
      have : v + t • fderiv ℝ ξ (x i) v = 0 := v1
      have k := congrArg norm (eq_neg_of_add_eq_zero_left this)
      --> k : ‖v‖ = ‖-(t • (fderiv ℝ ξ (x i)) v)‖
      rw [norm_neg, norm_smul, Real.norm_of_nonneg t1.1] at k
      --> k : ‖v‖ = t * ‖(fderiv ℝ ξ (x i)) v‖
      have := (fderiv ℝ ξ (x i)).le_of_opNorm_le (norm_fderiv_le_of_lipschitz ℝ l) v
      --> this : ‖(fderiv ℝ ξ (x i)) v‖ ≤ ↑ε * ‖v‖
      have k := k.le
      --> k : ‖v‖ ≤ t * ‖(fderiv ℝ ξ (x i)) v‖
      grw [t1.2, this, e] at k
      --> k : ‖v‖ ≤ 1 * (1 / 6 * ‖v‖)
      linarith [norm_pos_iff.2 v0]
    --> d2 : |(A x).det| = ∏ i, (ContinuousLinearMap.id ℝ Space + fderiv ℝ ξ (x i)).det
    rw [← d2] at d1
    --> d1 : Ap (↑ε) ((6 * 1728) ^ N) |(A x).det| 1 (∑ i, ∑ k, ((fderiv ℝ ξ (x i)) (e3 k)).ofLp k)
    have k1 (i k) : Ap ε (54 * √(kin ψ x)) (D i k χ (P x)) (D i k ψ x) (-∑ l, Jc ξ (x i) k l * D i l ψ x) := by
      have ch (k) : D i k ψ x = D i k χ (P x) + ∑ l, Jc ξ (x i) k l * D i l χ (P x) := by
        have := ((T'.c1.differentiable one_ne_zero _).hasFDerivAt.comp x (hA x)).fderiv
        --> this : fderiv ℝ (χ ∘ ⇑P) x = fderiv ℝ χ (P x) ∘SL A x
        rw [show χ ∘ P = ψ from funext hχ] at this
        --> this : fderiv ℝ ψ x = fderiv ℝ χ (P x) ∘SL A x
        have v : A x (ev i k) = ev i k + ∑ l, Jc ξ (x i) k l • ev i l := by
          ext j l
          --> j : Fin N;  l : Fin 3
          --> ⊢ ((A x) (ev i k) j).ofLp l = ((ev i k + ∑ l, Jc ξ (x i) k l • ev i l) j).ofLp l
          by_cases h : j = i <;> simp [A, ev, h, Jc, e3, Pi.single_apply]
        simp only [D, this, ContinuousLinearMap.comp_apply, v, map_add, map_sum, map_smul, smul_eq_mul]
      have p (k) : |D i k ψ x| ≤ √(kin ψ x) := Real.abs_le_sqrt
        ((single_le_sum (fun k _ => sq_nonneg (D i k ψ x)) (mem_univ k)).trans
        (single_le_sum (f := fun i => ∑ k, D i k ψ x ^ 2) (fun _ _ => by positivity) (mem_univ i)))
      have s0 := Real.sqrt_nonneg (kin ψ x)
      --> s0 : 0 ≤ √(kin ψ x)
      generalize √(kin ψ x) = s at *
      --> s : ℝ;  p : ∀ (k : Fin 3), |D i k ψ x| ≤ s;  s0 : 0 ≤ s
      --> ⊢ Ap (↑ε) (54 * s) (D i k χ (P x)) (D i k ψ x) (-∑ l, Jc ξ (x i) k l * D i l ψ x)
      have bd {v : Fin 3 → ℝ} {m} (h : ∀ l, |v l| ≤ m) (k) : |∑ l, Jc ξ (x i) k l * v l| ≤ 3 * (ε * m) := by
        refine (abs_sum_le_sum_abs _ _).trans ((sum_le_sum (g := fun _ => ε * m) fun l _ => ?_).trans (by simp))
        --> l : Fin 3;  x✝ : l ∈ univ  ⊢ |Jc ξ (x i) k l * v l| ≤ ↑ε * m
        grw [abs_mul, hJ, h]
      obtain ⟨j, hj⟩ := Finite.exists_max fun k => |D i k χ (P x)|
      --> j : Fin 3;  hj : ∀ (x_1 : Fin 3), |D i x_1 χ (P x)| ≤ |D i j χ (P x)|
      have q (k) : |D i k χ (P x)| ≤ 2 * s := by
        have := (congrArg abs (eq_sub_of_add_eq (ch j).symm)).le
        --> this : |D i j χ (P x)| ≤ |D i j ψ x - ∑ l, Jc ξ (x i) j l * D i l χ (P x)|
        grw [abs_sub, p, bd hj, e] at this; /-> this : |D i j χ (P x)| ≤ s + 3 * (1 / 6 * |D i j χ (P x)|) -/ linarith [hj k]
      refine ⟨by linarith [p k], by grw [abs_neg, bd p]; nlinarith, ?_⟩
      --> ⊢ |D i k χ (P x) - D i k ψ x - -∑ l, Jc ξ (x i) k l * D i l ψ x| ≤ ↑ε ^ 2 * (54 * s)
      refine le_trans (le_of_eq (congrArg abs ?_)) ((bd (bd q) k).trans (by nlinarith [mul_nonneg (sq_nonneg (ε:ℝ)) s0]))
      --> ⊢ … = ∑ l, Jc ξ (x i) k l * ∑ l_1, Jc ξ (x i) l l_1 * D i l_1 χ (P x)
      simp only [ch, mul_add, sum_add_distrib]; /-> ⊢ D i k χ (P x) - (D i k χ (P x) + ∑ l, Jc ξ (x i) k l * D i l χ (P x)) - -(∑ l, Jc ξ (x i) k l * D i l χ (P x) + ∑ x_1, Jc ξ (x i) k x_1 * ∑ l, Jc ξ (x i) x_1 l * D i l χ (P x)) = ∑ x_1, Jc ξ (x i) k x_1 * ∑ l, Jc ξ (x i) x_1 l * D i l χ (P x) -/ ring
    have k2 (i a) : Ap ε (3 * (|Z| + 1) * ri i a x) (cf Z a * ri i a (P x)) (cf Z a * ri i a x)
        (-(cf Z a * fo ξ (x i) (Sum.elim x Rn a))) := by
      refine ((Ap.inv e0 (by linarith) (l.norm_sub_le (x i) (Sum.elim x Rn a))).smul (cf Z a)).mono e0 ?_ ?_ rfl (mul_neg _ _)
      --> ⊢ |cf Z a| * (3 * ‖x i - Sum.elim x Rn a‖⁻¹) ≤ 3 * (|Z| + 1) * ri i a x
      · grw [cf_le, ri]; /-> ⊢ (|Z| + 1) * (3 * ‖x i - Sum.elim x Rn a‖⁻¹) ≤ 3 * (|Z| + 1) * ‖x i - Sum.elim x Rn a‖⁻¹ -/ linarith
      --> ⊢ cf Z a * ‖x i - Sum.elim x Rn a + (ξ (x i) - ξ (Sum.elim x Rn a))‖⁻¹ = cf Z a * ri i a (P x)
      · unfold ri; congr 3; /-> ⊢ x i - Sum.elim x Rn a + (ξ (x i) - ξ (Sum.elim x Rn a)) = P x i - Sum.elim (P x) Rn a -/ cases a <;> simp [hP, z] <;> abel
    have k3 := ((Ap.sum fun i => Ap.sum fun k => (k1 i k).mul e1 (k1 i k)).smul (1/2)).add
      (((Ap.sum fun i => Ap.sum (k2 i)).sub (Ap.const e0 E)).smul (ψ x ^ 2))
    have k4 : Ap ε ((N * 9 * 54 ^ 2 + 3 * (|Z| + 1) + |E|) * hden ψ x) (eden Z E χ (P x)) (eden Z E ψ x) (-vir0 Z ξ ψ x) := by
      refine k3.mono e0 ?_ ?_ ?_ ?_
      --> ⊢ |1 / 2| * ∑ i, ∑ i, 6 * (54 * √(kin ψ x)) * (54 * √(kin ψ x)) + |ψ x ^ 2| * (∑ i, ∑ i_1, 3 * (|Z| + 1) * ri i i_1 x + |E|) ≤ … * hden ψ x
      · have u := Sing_nn x; have v := kin_nn ψ x
        --> u : 0 ≤ Sing x;  v : 0 ≤ kin ψ x
        rw [show 6 * (54 * √(kin ψ x)) * (54 * √(kin ψ x)) = 6 * 54 ^ 2 * kin ψ x by linarith [Real.sq_sqrt v]]
        --> ⊢ |1 / 2| * ∑ i, ∑ i, 6 * 54 ^ 2 * kin ψ x + … ≤ …
        simp only [sum_const, card_univ, Fintype.card_fin, nsmul_eq_mul, ← mul_sum, abs_sq, hden]
        --> ⊢ |1 / 2| * (↑N * (↑3 * (6 * 54 ^ 2 * kin ψ x))) + ψ x ^ 2 * (3 * (|Z| + 1) * ∑ i, ∑ i_1, ri i i_1 x + |E|) ≤ … * (kin ψ x + Sing x * ψ x ^ 2 + ψ x ^ 2)
        rw [← Sing, abs_of_pos one_half_pos, ← sub_nonneg]; ring_nf; /-> ⊢ 0 ≤ ↑N * Sing x * ψ x ^ 2 * 26244 + ↑N * ψ x ^ 2 * 26244 + |Z| * kin ψ x * 3 + |Z| * ψ x ^ 2 * 3 + |E| * kin ψ x + |E| * Sing x * ψ x ^ 2 + kin ψ x * 3 + ψ x ^ 2 * 3 -/ positivity
      --> ⊢ 1 / 2 * ∑ i, ∑ i_1, D i i_1 χ (P x) * D i i_1 χ (P x) + ψ x ^ 2 * (∑ i, ∑ i_1, cf Z i_1 * ri i i_1 (P x) - E) = eden Z E χ (P x)
      · simp only [eden, kin, pot, hχ, sq]; /-> ⊢ … + ψ x * ψ x * … = (∑ x_1, ∑ x_2, D x_1 x_2 χ (P x) * D x_1 x_2 χ (P x)) / 2 + (∑ i, ∑ i_1, cf Z i_1 * ri i i_1 (P x) - E) * (ψ x * ψ x) -/ ring
      --> ⊢ 1 / 2 * ∑ i, ∑ i_1, D i i_1 ψ x * D i i_1 ψ x + ψ x ^ 2 * (∑ i, ∑ i_1, cf Z i_1 * ri i i_1 x - E) = eden Z E ψ x
      · simp only [eden, kin, pot, sq]; /-> ⊢ … + ψ x * ψ x * … = (∑ x_1, ∑ x_2, D x_1 x_2 ψ x * D x_1 x_2 ψ x) / 2 + (∑ i, ∑ i_1, cf Z i_1 * ri i i_1 x - E) * (ψ x * ψ x) -/ ring
      --> ⊢ 1 / 2 * ∑ i, ∑ i_1, (D i i_1 ψ x * -∑ l, Jc ξ (x i) i_1 l * D i l ψ x + (-∑ l, Jc ξ (x i) i_1 l * D i l ψ x) * D i i_1 ψ x) + ψ x ^ 2 * (∑ i, ∑ i_1, -(cf Z i_1 * fo ξ (x i) (Sum.elim x Rn i_1)) - 0) = -vir0 Z ξ ψ x
      · simp only [vir0, neg_mul, mul_neg, sum_neg_distrib, sum_add_distrib, mul_comm (∑ l, Jc ξ _ _ l * _)]; /-> ⊢ 1 / 2 * (-∑ x_1, ∑ x_2, D x_1 x_2 ψ x * ∑ l, Jc ξ (x x_1) x_2 l * D x_1 l ψ x + -∑ x_1, ∑ x_2, D x_1 x_2 ψ x * ∑ l, Jc ξ (x x_1) x_2 l * D x_1 l ψ x) + ψ x ^ 2 * (-∑ x_1, ∑ x_2, cf Z x_2 * fo ξ (x x_1) (Sum.elim x Rn x_2) - 0) = -(∑ i, ∑ k, D i k ψ x * ∑ l, Jc ξ (x i) k l * D i l ψ x + (∑ i, ∑ a, cf Z a * fo ξ (x i) (Sum.elim x Rn a)) * ψ x ^ 2) -/ ring
    exact (d1.mul e1 k4).mono e0 (mul_assoc _ _ _).ge rfl (one_mul _) (by simp only [vir, Jc]; /-> ⊢ 1 * -vir0 Z ξ ψ x + (∑ x_1, ∑ x_2, ((fderiv ℝ ξ (x x_1)) (e3 x_2)).ofLp x_2) * eden Z E ψ x = (∑ i, ∑ k, ((fderiv ℝ ξ (x i)) (e3 k)).ofLp k) * eden Z E ψ x - vir0 Z ξ ψ x -/ ring)
  have V : Integrable (vir Z E ξ ψ) := by
    refine ((T.ihden.const_mul _).const_mul _).mono' ?_ (ae_of_all _ fun x => (key x).2.1)
    --> ⊢ AEStronglyMeasurable (vir Z E ξ ψ) volume
    have := D_cont c1; have := c1.continuous; have := c.continuous
    --> this✝¹ : ∀ (i : Fin N) (k : Fin 3), Continuous (D i k ψ);  this✝ : Continuous ψ;  this : Continuous ξ
    have this (k l) : Continuous fun y => Jc ξ y k l := by
      have := c.continuous_fderiv one_ne_zero
      --> this : Continuous (fderiv ℝ ξ)
      exact (PiLp.continuous_apply 2 _ l).comp (this.clm_apply continuous_const)
    refine (T.wdens Z E (by fun_prop)).1.sub (Measurable.aestronglyMeasurable ?_)
    --> ⊢ Measurable (vir0 Z ξ ψ)
    unfold vir0; simp only [Fintype.sum_sum_type, Sum.elim_inl, Sum.elim_inr, fo]
    --> ⊢ Measurable fun x => ∑ i, ∑ k, D i k ψ x * ∑ l, Jc ξ (x i) k l * D i l ψ x + (∑ i, (∑ a₁, cf Z (Sum.inl a₁) * (inner ℝ (x i - x a₁) (ξ (x i) - ξ (x a₁)) * ‖x i - x a₁‖⁻¹ ^ 3) + ∑ a₂, cf Z (Sum.inr a₂) * (inner ℝ (x i - Rn a₂) (ξ (x i) - ξ (Rn a₂)) * ‖x i - Rn a₂‖⁻¹ ^ 3))) * ψ x ^ 2
    exact (Continuous.measurable (by fun_prop)).add (by fun_prop)
  exact ⟨_, V.I, (lb χ T' fun i j n c x => an i j n c fun i => Φ.symm (x i)).trans
    (I.le (((T.dens Z E).I.add V.I).add ((T.ihden.I.mul _).mul _)) fun x => by linarith [(abs_le.1 (key x).2.2).2])⟩

def PB {X Y} [Norm X] [Norm Y] (f : X → Y) : Prop := ∃ m : ℕ, ∀ᶠ R : ℝ in atTop, ∀ x, ‖x‖ ≤ R → ‖f x‖ ≤ R ^ m
section
variable {X : Type} [NormedAddCommGroup X] {f g : X → ℝ}
lemma PB.mono {Y} [Norm Y] {g : X → Y} (h : PB f) (l : ∀ x, ‖g x‖ ≤ f x) : PB g :=
  h.imp fun _ h => h.mono fun _ h x r => (l x).trans ((le_abs_self _).trans (h x r))
lemma PB.const (c : ℝ) : PB fun _ : X => c := ⟨1, (eventually_ge_atTop |c|).mono fun _ h _ _ => by simpa⟩
lemma PB.norm : PB fun x : X => ‖x‖ := ⟨1, by simp⟩
lemma PB.mul (h : PB f) (k : PB g) : PB fun x => f x * g x := by
  obtain ⟨m, h⟩ := h; obtain ⟨n, k⟩ := k
  --> m : ℕ;  h : ∀ᶠ (R : ℝ) in atTop, ∀ (x : X), ‖x‖ ≤ R → ‖f x‖ ≤ R ^ m;  n : ℕ
  --> k : ∀ᶠ (R : ℝ) in atTop, ∀ (x : X), ‖x‖ ≤ R → ‖g x‖ ≤ R ^ n
  refine ⟨m + n, ?_⟩
  --> ⊢ ∀ᶠ (R : ℝ) in atTop, ∀ (x : X), ‖x‖ ≤ R → ‖(fun x => f x * g x) x‖ ≤ R ^ (m + n)
  filter_upwards [h, k, eventually_ge_atTop 0] with R h k r x l
  --> R : ℝ;  h : ∀ (x : X), ‖x‖ ≤ R → ‖f x‖ ≤ R ^ m;  k : ∀ (x : X), ‖x‖ ≤ R → ‖g x‖ ≤ R ^ n;  r : 0 ≤ R
  --> x : X;  l : ‖x‖ ≤ R  ⊢ ‖f x * g x‖ ≤ R ^ (m + n)
  grw [norm_mul, h x l, k x l, pow_add]
lemma PB.add (h : PB f) (k : PB g) : PB fun x => f x + g x := by
  obtain ⟨m, h⟩ := h; obtain ⟨n, k⟩ := k
  --> m : ℕ;  h : ∀ᶠ (R : ℝ) in atTop, ∀ (x : X), ‖x‖ ≤ R → ‖f x‖ ≤ R ^ m;  n : ℕ
  --> k : ∀ᶠ (R : ℝ) in atTop, ∀ (x : X), ‖x‖ ≤ R → ‖g x‖ ≤ R ^ n
  refine ⟨m + n + 1, ?_⟩
  --> ⊢ ∀ᶠ (R : ℝ) in atTop, ∀ (x : X), ‖x‖ ≤ R → ‖(fun x => f x + g x) x‖ ≤ R ^ (m + n + 1)
  filter_upwards [h, k, eventually_ge_atTop 2] with R h k r x l
  --> R : ℝ;  h : ∀ (x : X), ‖x‖ ≤ R → ‖f x‖ ≤ R ^ m;  k : ∀ (x : X), ‖x‖ ≤ R → ‖g x‖ ≤ R ^ n;  r : 2 ≤ R
  --> x : X;  l : ‖x‖ ≤ R  ⊢ ‖f x + g x‖ ≤ R ^ (m + n + 1)
  have r1 : 1 ≤ R := by linarith
  grw [norm_add_le, h x l, k x l, pow_succ, pow_le_pow_right₀ r1 (m.le_add_right n), pow_le_pow_right₀ r1 (n.le_add_left m)]
  --> ⊢ R ^ (m + n) + R ^ (m + n) ≤ R ^ (m + n) * R
  nlinarith [one_le_pow₀ r1 (n := m + n)]
lemma PB.sum {ι} {s : Finset ι} {f : ι → X → ℝ} (h : ∀ i, PB (f i)) : PB fun x => ∑ i ∈ s, f i x := …  -- left out, as it's much like another proof
lemma PB.pow (h : PB f) (n : ℕ) : PB fun x => f x ^ n := by
  induction n with
  | zero => exact .const 1
  | succ n ih => exact ih.mul h
lemma PB.abs (h : PB f) : PB fun x => |f x| := by simpa [PB] using h
lemma PB.app {f : X → ℝ} (h : PB f) (i : Fin N) : PB fun x : Fin N → X => f (x i) :=
  h.imp fun _ h => h.mono fun _ h x r => h _ ((norm_le_pi_norm x i).trans r)
end

lemma cut_ex {ξ : Space → Space} (c : ContDiff ℝ 1 ξ) (p : ∀ k l, PB fun y => Jc ξ y k l) : ∃ m : ℕ, ∀ᶠ R : ℝ in atTop,
    ∃ η : Space → Space, ContDiff ℝ 1 η ∧ (∀ x y, ‖η x - η y‖ ≤ R ^ m * ‖x - y‖) ∧ ∀ y, ‖y‖ ≤ R → η =ᶠ[𝓝 y] ξ := by
  have ex (v : Space) : v = ∑ k, v k • e3 k := by ext l; /-> l : Fin 3  ⊢ v.ofLp l = (∑ k, v.ofLp k • e3 k).ofLp l -/ simp [e3, Pi.single_apply]
  obtain ⟨m, h⟩ : PB (fderiv ℝ ξ) := (PB.sum (s := univ) fun k => PB.sum (s := univ) fun l => (p k l).abs).mono fun y => by
    --> y : Space  ⊢ ‖fderiv ℝ ξ y‖ ≤ ∑ i, ∑ i_1, |Jc ξ y i i_1|
    refine ContinuousLinearMap.opNorm_le_bound _ (by positivity) fun v => ?_
    --> v : Space  ⊢ ‖(fderiv ℝ ξ y) v‖ ≤ (∑ i, ∑ i_1, |Jc ξ y i i_1|) * ‖v‖
    conv_lhs => rw [ex v, map_sum]
    --> ⊢ ‖∑ x, (fderiv ℝ ξ y) (v.ofLp x • e3 x)‖ ≤ (∑ i, ∑ i_1, |Jc ξ y i i_1|) * ‖v‖
    rw [sum_mul]
    --> ⊢ ‖∑ x, (fderiv ℝ ξ y) (v.ofLp x • e3 x)‖ ≤ ∑ i, (∑ i_1, |Jc ξ y i i_1|) * ‖v‖
    refine norm_sum_le_of_le _ fun k _ => ?_
    --> k : Fin 3;  x✝ : k ∈ univ  ⊢ ‖(fderiv ℝ ξ y) (v.ofLp k • e3 k)‖ ≤ (∑ i, |Jc ξ y k i|) * ‖v‖
    rw [map_smul, norm_smul, mul_comm]
    --> ⊢ ‖(fderiv ℝ ξ y) (e3 k)‖ * ‖v.ofLp k‖ ≤ (∑ i, |Jc ξ y k i|) * ‖v‖
    refine mul_le_mul ?_ (PiLp.norm_apply_le v k) (by positivity) (by positivity)
    --> ⊢ ‖(fderiv ℝ ξ y) (e3 k)‖ ≤ ∑ i, |Jc ξ y k i|
    rw [ex (fderiv ℝ ξ y (e3 k))]
    --> ⊢ ‖∑ k_1, ((fderiv ℝ ξ y) (e3 k)).ofLp k_1 • e3 k_1‖ ≤ ∑ i, |Jc ξ y k i|
    exact norm_sum_le_of_le _ fun l _ => by simp [norm_smul, Jc, e3]
  obtain ⟨b, bc, bs, b1, b0, bl⟩ := bump_ex (0 : Space) 2 3 (by norm_num)
  --> b : Space → ℝ;  bc : ContDiff ℝ 1 b;  bs : HasCompactSupport b
  --> b1 : ∀ (y : Space), ‖y - 0‖ ≤ 2 → b y = 1;  b0 : ∀ (y : Space), 3 ≤ ‖y - 0‖ → b y = 0
  --> bl : ∀ (y : Space), ‖b y‖ ≤ 1
  replace bc : ContDiff ℝ 1 fun y => b y • y := bc.smul contDiff_id
  obtain ⟨L, l⟩ := bc.lipschitzWith_of_hasCompactSupport (bs.mono fun y => mt fun h => by simp [h]) one_ne_zero
  --> L : NNReal;  l : LipschitzWith L fun y => b y • y
  refine ⟨2 * m + 1, ?_⟩
  --> ⊢ ∀ᶠ (R : ℝ) in atTop, ∃ η, ContDiff ℝ 1 η ∧ (∀ (x y : Space), ‖η x - η y‖ ≤ R ^ (2 * m + 1) * ‖x - y‖) ∧ …
  filter_upwards [(tendsto_pow_atTop two_ne_zero).eventually h, eventually_ge_atTop 3, eventually_ge_atTop (L:ℝ)] with R h r3 rl
  --> R : ℝ;  h : ∀ (x : Space), ‖x‖ ≤ R ^ 2 → ‖fderiv ℝ ξ x‖ ≤ (R ^ 2) ^ m;  r3 : 3 ≤ R;  rl : ↑L ≤ R
  have r0 : 0 < R := by linarith
  refine ⟨fun y => ξ (R • b (R⁻¹ • y) • R⁻¹ • y), c.comp ((bc.comp (contDiff_const_smul _)).const_smul _), fun x y => ?_, fun y hy => ?_⟩
  --> x y : Space
  --> ⊢ ‖(fun y => ξ (R • b (R⁻¹ • y) • R⁻¹ • y)) x - (fun y => ξ (R • b (R⁻¹ • y) • R⁻¹ • y)) y‖ ≤ R ^ (2 * m + 1) * ‖x - y‖
  · have this (y) : R • b y • y ∈ Metric.closedBall 0 (R ^ 2) := by
      rcases le_total 3 ‖y‖ with k | k
      --> k : 3 ≤ ‖y‖
      · rw [b0 _ (by simpa)]; /-> ⊢ R • 0 • y ∈ Metric.closedBall 0 (R ^ 2) -/ simp [sq_nonneg]
      --> k : ‖y‖ ≤ 3
      · grw [mem_closedBall_zero_iff, norm_smul, norm_smul, Real.norm_of_nonneg r0.le, bl, k, r3]; /-> ⊢ R * (1 * R) ≤ R ^ 2 -/ linarith
    grw [(convex_closedBall _ _).norm_image_sub_le_of_norm_fderiv_le (fun x _ => c.differentiable one_ne_zero x)
      (fun x k => h x (mem_closedBall_zero_iff.1 k)) (this _) (this _)]
    --> ⊢ (R ^ 2) ^ m * ‖R • b (R⁻¹ • x) • R⁻¹ • x - R • b (R⁻¹ • y) • R⁻¹ • y‖ ≤ R ^ (2 * m + 1) * ‖x - y‖
    rw [← smul_sub, norm_smul]
    --> ⊢ (R ^ 2) ^ m * (‖R‖ * ‖b (R⁻¹ • x) • R⁻¹ • x - b (R⁻¹ • y) • R⁻¹ • y‖) ≤ R ^ (2 * m + 1) * ‖x - y‖
    grw [l.norm_sub_le (R⁻¹ • x) (R⁻¹ • y), rl]
    --> ⊢ (R ^ 2) ^ m * (‖R‖ * (R * ‖R⁻¹ • x - R⁻¹ • y‖)) ≤ R ^ (2 * m + 1) * ‖x - y‖
    rw [← smul_sub, norm_smul, norm_inv, Real.norm_of_nonneg r0.le]
    --> ⊢ (R ^ 2) ^ m * (R * (R * (R⁻¹ * ‖x - y‖))) ≤ R ^ (2 * m + 1) * ‖x - y‖
    apply le_of_eq; field_simp; /-> ⊢ R * (R ^ 2) ^ m * ‖x - y‖ = ‖x - y‖ * R ^ (2 * m + 1) -/ ring
  --> y : Space;  hy : ‖y‖ ≤ R  ⊢ (fun y => ξ (R • b (R⁻¹ • y) • R⁻¹ • y)) =ᶠ[𝓝 y] ξ
  · filter_upwards [(continuous_norm.tendsto y).eventually_le_const (u := R * 2) (by linarith)] with y k
    --> hy : ‖y✝‖ ≤ R;  k : ‖y‖ ≤ R * 2  ⊢ ξ (R • b (R⁻¹ • y) • R⁻¹ • y) = ξ y
    rw [b1, one_smul, smul_inv_smul₀ r0.ne']
    --> ⊢ ‖R⁻¹ • y - 0‖ ≤ 2
    rwa [sub_zero, norm_smul, norm_inv, Real.norm_of_nonneg r0.le, inv_mul_le_iff₀ r0]

lemma small_ex (m : ℕ) (C : ℝ) {η : ℝ} (e : 0 < η) : ∀ᶠ R : ℝ in atTop, ∀ Q n F : ℝ, 0 ≤ n → R ^ (m + 2) * Q ≤ n →
    (R ^ (m + 1))⁻¹ * F ≤ Q + (R ^ (m + 1))⁻¹ ^ 2 * R ^ m * C * n → F ≤ η * n := by
  filter_upwards [eventually_gt_atTop 0, eventually_ge_atTop ((1 + C) / η)] with R r l Q n F n0 q h
  --> R : ℝ;  r : 0 < R;  l : (1 + C) / η ≤ R;  Q n F : ℝ;  n0 : 0 ≤ n;  q : R ^ (m + 2) * Q ≤ n
  --> h : (R ^ (m + 1))⁻¹ * F ≤ Q + (R ^ (m + 1))⁻¹ ^ 2 * R ^ m * C * n
  have := mul_le_mul_of_nonneg_left h (pow_pos r (m + 2)).le
  --> this : R ^ (m + 2) * ((R ^ (m + 1))⁻¹ * F) ≤ R ^ (m + 2) * (Q + (R ^ (m + 1))⁻¹ ^ 2 * R ^ m * C * n)
  rw [show R ^ (m + 2) * ((R ^ (m + 1))⁻¹ * F) = R * F by field_simp; ring, mul_add,
    show R ^ (m + 2) * ((R ^ (m + 1))⁻¹ ^ 2 * R ^ m * C * n) = C * n by field_simp; ring] at this
  --> this : R * F ≤ R ^ (m + 2) * Q + C * n
  rw [div_le_iff₀ e] at l
  --> l : 1 + C ≤ R * η
  exact le_of_mul_le_mul_left (by nlinarith) r

def Lden (Z : ℝ) (w u : Space → ℝ) (ξ : Space → Space) (ψ : Cf N → ℝ) (x : Cf N) : ℝ :=
  (∑ i, w (x i) * one Z i ψ x) + ψ x * (∑ i, ∑ k, d3 k u (x i) * D i k ψ x) / 2 - vir0 Z ξ ψ x

theorem Binds.neg (b : Binds Z) (z : 0 < Z) {w u : Space → ℝ} {ξ : Space → Space} (c : ContDiff ℝ 1 ξ)
    (p : ∀ k l, PB fun y => Jc ξ y k l) (x0 : ∀ c, ξ (Rn c) = 0) (uc : ContDiff ℝ 1 u) (up : PB u) (ud : ∀ k, PB (d3 k u))
    (hw : ∀ y, w y = u y + ∑ k, Jc ξ y k k) {w0 : ℝ} (p0 : 0 < w0) (wl : ∀ y, w0 ≤ w y) :
    ∃ ψ, Test ψ ∧ Anti (spin 10) ψ ∧ ∃ a < 0, HasI (Lden Z w u ξ ψ) a := by
  obtain ⟨E, G, δ, d, gap⟩ := b.gap
  --> E : ℝ;  G : GrE Z (spin 10) E;  δ : ℝ;  d : 0 < δ
  --> gap : ∀ (i : Fin 10), LB Z (spin 10 ∘ i.succAbove) (E + δ ^ 2)
  have lb := (G E).2 le_rfl
  --> lb : LB Z (spin 10) E
  obtain ⟨C, hC⟩ := hden_le 10 Z E
  --> C : ℝ
  --> hC : ∀ (ψ : Cf 10 → ℝ), Test ψ → ∫ (x : Cf 10), hden ψ x ≤ (4 * ∫ (x : Cf 10), eden Z E ψ x) + C * ∫ (x : Cf 10), ψ x ^ 2
  obtain ⟨C1, C0, hv⟩ := lb.vir_lip
  --> C1 : ℝ;  C0 : 0 ≤ C1
  --> hv : ∀ (ψ : Cf 10 → ℝ), Test ψ → Anti (spin 10) ψ → ∀ (ξ : Space → Space) (ε : NNReal), ContDiff ℝ 1 ξ → (∀ (c : Fin 4), ξ (Rn c) = 0) → LipschitzWith ε ξ → ↑ε ≤ 1 / 6 → ∃ v, HasI (vir Z E ξ ψ) v ∧ 0 ≤ (∫ (x : Cf 10), eden Z E ψ x) + v + ↑ε ^ 2 * (C1 * ∫ (x : Cf 10), hden ψ x)
  obtain ⟨m, hm⟩ := cut_ex c p
  --> m : ℕ
  --> hm : ∀ᶠ (R : ℝ) in atTop, ∃ η, ContDiff ℝ 1 η ∧ (∀ (x y : Space), ‖η x - η y‖ ≤ R ^ m * ‖x - y‖) ∧ ∀ (y : Space), ‖y‖ ≤ R → η =ᶠ[𝓝 y] ξ
  let W (x : Cf 10) := ∑ i, u (x i)
  have Wc : ContDiff ℝ 1 W := by fun_prop
  have wc : Continuous w := by
    have this (k l) : Continuous fun y => Jc ξ y k l :=
      (PiLp.continuous_apply 2 _ l).comp ((c.continuous_fderiv one_ne_zero).clm_apply continuous_const)
    have := uc.continuous
    --> this : Continuous u
    rw [funext hw]; /-> ⊢ Continuous fun x => u x + ∑ k, Jc ξ x k k -/ fun_prop
  obtain ⟨n, hn⟩ : PB fun x => W x ^ 2 + kin W x := by
    simp only [kin, W, D_wsum uc]
    --> ⊢ PB fun x => (∑ i, u (x i)) ^ 2 + ∑ x_1, ∑ x_2, d3 x_2 u (x x_1) ^ 2
    exact ((PB.sum up.app).pow 2).add (.sum fun i => .sum fun k => ((ud k).app i).pow 2)
  have e0 : 0 < δ ^ 2 * w0 := by positivity
  obtain ⟨R, R6, ⟨η, ηc, ηl, ηe⟩, hn, ⟨ψ, T, a, o, q⟩, s1, s2⟩ := ((eventually_ge_atTop 6).and (hm.and (hn.and
    ((decay z G d gap (2 * m + n + 2)).and ((small_ex n ((|Z| + |E| + 1) * (4 + C)) e0).and
    (small_ex (2 * m) (C1 * (4 + C)) e0)))))).exists
  --> R : ℝ;  R6 : 6 ≤ R;  η : Space → Space;  ηc : ContDiff ℝ 1 η
  --> ηl : ∀ (x y : Space), ‖η x - η y‖ ≤ R ^ m * ‖x - y‖;  ηe : ∀ (y : Space), ‖y‖ ≤ R → η =ᶠ[𝓝 y] ξ
  --> hn : ∀ (x : Cf 10), ‖x‖ ≤ R → ‖(fun x => W x ^ 2 + kin W x) x‖ ≤ R ^ n;  ψ : Cf (9 + 1) → ℝ
  --> T : Test ψ;  a : Anti (spin 10) ψ;  o : Out R ψ
  --> q : R ^ (2 * m + n + 2) * ∫ (x : Cf (9 + 1)), eden Z E ψ x < ∫ (x : Cf (9 + 1)), ψ x ^ 2
  --> s1 : ∀ (Q n_1 F : ℝ), 0 ≤ n_1 → R ^ (n + 2) * Q ≤ n_1 → (R ^ (n + 1))⁻¹ * F ≤ Q + (R ^ (n + 1))⁻¹ ^ 2 * R ^ n * ((|Z| + |E| + 1) * (4 + C)) * n_1 → F ≤ δ ^ 2 * w0 * n_1
  --> s2 : ∀ (Q n F : ℝ), 0 ≤ n → R ^ (2 * m + 2) * Q ≤ n → (R ^ (2 * m + 1))⁻¹ * F ≤ Q + (R ^ (2 * m + 1))⁻¹ ^ 2 * R ^ (2 * m) * (C1 * (4 + C)) * n → F ≤ δ ^ 2 * w0 * n
  have R1 : 1 ≤ R := by linarith
  have R0 : 0 < R := by linarith
  have Q0 := lb ψ T a
  --> Q0 : 0 ≤ ∫ (x : Cf 10), eden Z E ψ x
  have n0 : 0 < ∫ x, ψ x ^ 2 := lt_of_le_of_lt (by positivity) q
  have q' (k) (h : k ≤ 2 * m + n + 2) : R ^ k * ∫ x, eden Z E ψ x ≤ ∫ x, ψ x ^ 2 := by
    grw [pow_le_pow_right₀ R1 h]; /-> ⊢ R ^ (2 * m + n + 2) * ∫ (x : Cf (9 + 1)), eden Z E ψ x ≤ ∫ (x : Cf (9 + 1)), ψ x ^ 2 -/ exact q.le
  have H : ∫ x, hden ψ x ≤ (4 + C) * ∫ x, ψ x ^ 2 := by linarith [hC ψ T, q' 0 (by simp)]
  have k1 := s1 _ _ (2 * ∫ x, lieb Z E W ψ x) n0.le (q' _ (by omega)) (by
    --> ⊢ (R ^ (n + 1))⁻¹ * (2 * ∫ (x : Cf 10), lieb Z E W ψ x) ≤ (∫ (x : Cf (9 + 1)), eden Z E ψ x) + (R ^ (n + 1))⁻¹ ^ 2 * R ^ n * ((|Z| + |E| + 1) * (4 + C)) * ∫ (x : Cf (9 + 1)), ψ x ^ 2
    have := lb.lieb T a Wc (fun σ x => Equiv.sum_comp σ fun j => u (x j))
      (fun x h => (le_abs_self _).trans (hn x (mem_closedBall_zero_iff.1 (o.ts h)))) (R ^ (n + 1))⁻¹
    --> this : 2 * (R ^ (n + 1))⁻¹ * ∫ (x : Cf 10), lieb Z E W ψ x ≤ (∫ (x : Cf 10), eden Z E ψ x) + (R ^ (n + 1))⁻¹ ^ 2 * (R ^ n * (|Z| + |E| + 1)) * ∫ (x : Cf 10), hden ψ x
    grw [H] at this; /-> this : … ≤ (∫ (x : Cf 10), eden Z E ψ x) + … * ((4 + C) * ∫ (x : Cf (9 + 1)), ψ x ^ 2) -/ linarith)
  --> k1 : 2 * ∫ (x : Cf 10), lieb Z E W ψ x ≤ δ ^ 2 * w0 * ∫ (x : Cf (9 + 1)), ψ x ^ 2
  set t := (R ^ (2 * m + 1))⁻¹
  have t0 : 0 < t := by positivity
  obtain ⟨ε, he⟩ : ∃ ε : NNReal, (ε:ℝ) = t * R ^ m := ⟨⟨_, by positivity⟩, rfl⟩
  obtain ⟨v, V, l⟩ := hv ψ T a (fun y => (-t) • η y) ε (ηc.const_smul _)
    (fun c => by rw [(ηe _ ((Rn_le c).trans R6)).eq_of_nhds, x0, smul_zero])
    (.of_dist_le_mul fun x y => by
      --> x y : Space  ⊢ dist (-t • η x) (-t • η y) ≤ ↑ε * dist x y
      rw [dist_smul₀, dist_eq_norm, dist_eq_norm, norm_neg, Real.norm_of_nonneg t0.le, he]; grw [ηl]; /-> ⊢ t * (R ^ m * ‖x - y‖) ≤ t * R ^ m * ‖x - y‖ -/ linarith)
    (by rw [he, inv_mul_le_iff₀ (by positivity), pow_succ]
        --> ⊢ R ^ m ≤ R ^ (2 * m) * R * (1 / 6)
        grw [pow_le_pow_right₀ R1 (show m ≤ 2 * m by omega)]; /-> ⊢ R ^ (2 * m) ≤ R ^ (2 * m) * R * (1 / 6) -/ nlinarith only [R6, pow_pos R0 (2 * m)])
  --> v : ℝ;  V : HasI (vir Z E (fun y => -t • η y) ψ) v
  --> l : 0 ≤ (∫ (x : Cf 10), eden Z E ψ x) + v + ↑ε ^ 2 * (C1 * ∫ (x : Cf 10), hden ψ x)
  have V' : HasI (vir Z E ξ ψ) ((-t)⁻¹ * v) := (V.mul _).congr fun x => by
    --> x : Cf 10  ⊢ (-t)⁻¹ * vir Z E (fun y => -t • η y) ψ x = vir Z E ξ ψ x
    by_cases h : x ∈ tsupport ψ; swap
    --> h : x ∉ tsupport ψ
    · simp [vir, vir0, eden, kin, off_supp h]
    --> h : x ∈ tsupport ψ
    have xr (i) := (norm_le_pi_norm x i).trans (mem_closedBall_zero_iff.1 (o.ts h))
    --> xr : ∀ (i : Fin 10), ‖x i‖ ≤ R
    have j (i k l) : Jc (fun y => (-t) • η y) (x i) k l = -t * Jc ξ (x i) k l := by
      rw [Jc, fderiv_fun_const_smul (ηc.differentiable one_ne_zero _), (ηe _ (xr i)).fderiv_eq]; /-> ⊢ ((-t • fderiv ℝ ξ (x i)) (e3 k)).ofLp l = -t * Jc ξ (x i) k l -/ rfl
    have f (i a) : fo (fun y => (-t) • η y) (x i) (Sum.elim x Rn a) = -t * fo ξ (x i) (Sum.elim x Rn a) := by
      have : ‖Sum.elim x Rn a‖ ≤ R := a.rec xr fun c => (Rn_le c).trans R6
      simp only [fo, (ηe _ (xr i)).eq_of_nhds, (ηe _ this).eq_of_nhds, ← smul_sub, inner_smul_right, mul_assoc]
    rw [inv_mul_eq_iff_eq_mul₀ (neg_ne_zero.2 t0.ne')]
    --> ⊢ vir Z E (fun y => -t • η y) ψ x = -t * vir Z E ξ ψ x
    simp only [vir, vir0, j, f, mul_assoc, ← mul_sum, mul_left_comm _ (-t)]; /-> ⊢ -t * ((∑ i, ∑ i_1, Jc ξ (x i) i_1 i_1) * eden Z E ψ x) - (-t * ∑ i, ∑ i_1, D i i_1 ψ x * ∑ i_2, Jc ξ (x i) i_1 i_2 * D i i_2 ψ x + -t * ((∑ i, ∑ i_1, cf Z i_1 * fo ξ (x i) (Sum.elim x Rn i_1)) * ψ x ^ 2)) = -t * ((∑ i, ∑ k, Jc ξ (x i) k k) * eden Z E ψ x - (∑ i, ∑ k, D i k ψ x * ∑ l, Jc ξ (x i) k l * D i l ψ x + (∑ i, ∑ a, cf Z a * fo ξ (x i) (Sum.elim x Rn a)) * ψ x ^ 2)) -/ ring
  have k2 := s2 _ _ ((-t)⁻¹ * v) n0.le (q' _ (by omega)) (by
    --> ⊢ t * ((-t)⁻¹ * v) ≤ (∫ (x : Cf (9 + 1)), eden Z E ψ x) + t ^ 2 * R ^ (2 * m) * (C1 * (4 + C)) * ∫ (x : Cf (9 + 1)), ψ x ^ 2
    rw [inv_neg, neg_mul, mul_neg, mul_inv_cancel_left₀ t0.ne', pow_mul']
    --> ⊢ -v ≤ (∫ (x : Cf (9 + 1)), eden Z E ψ x) + t ^ 2 * (R ^ m) ^ 2 * (C1 * (4 + C)) * ∫ (x : Cf (9 + 1)), ψ x ^ 2
    grw [H, he] at l; /-> l : 0 ≤ (∫ (x : Cf 10), eden Z E ψ x) + v + (t * R ^ m) ^ 2 * (C1 * ((4 + C) * ∫ (x : Cf (9 + 1)), ψ x ^ 2)) -/ linarith only [l])
  --> k2 : (-t)⁻¹ * v ≤ δ ^ 2 * w0 * ∫ (x : Cf (9 + 1)), ψ x ^ 2
  choose g g0 gi using fun i => (gap i).gap T a wc fun y => p0.le.trans (wl y)
  --> g : Fin 10 → ℝ;  g0 : ∀ (i : Fin 10), 0 ≤ g i
  --> gi : ∀ (i : Fin 10), HasI (fun x => w (x i) * eden Z (E + δ ^ 2) ψ x - w (x i) * one Z i ψ x) (g i)
  have IW := (T.intV (V := fun x => ∑ i, w (x i)) (Continuous.locallyIntegrable (by fun_prop))).I
  --> IW : HasI (fun x => (∑ i, w (x i)) * ψ x ^ 2) (∫ (x : Cf (9 + 1)), (∑ i, w (x i)) * ψ x ^ 2)
  have k3 := (T.sq.I.mul (10 * w0)).le IW fun x => by
    --> x : Cf (9 + 1)  ⊢ 10 * w0 * ψ x ^ 2 ≤ (∑ i, w (x i)) * ψ x ^ 2
    gcongr; /-> ⊢ 10 * w0 ≤ ∑ i, w (x i) -/ exact le_trans (by simp) (sum_le_sum fun i _ => wl (x i))
  --> k3 : 10 * w0 * ∫ (x : Cf (9 + 1)), ψ x ^ 2 ≤ ∫ (x : Cf (9 + 1)), (∑ i, w (x i)) * ψ x ^ 2
  refine ⟨ψ, T, a, _, ?_, ((((T.ilieb Z E Wc).I.add V').sub (HasI.sum gi)).sub (IW.mul (δ ^ 2))).congr fun x => ?_⟩
  --> ⊢ (∫ (x : Cf (9 + 1)), lieb Z E W ψ x) + (-t)⁻¹ * v - ∑ i, g i - δ ^ 2 * ∫ (x : Cf (9 + 1)), (∑ i, w (x i)) * ψ x ^ 2 < 0
  · grw [← k3, ← sum_nonneg fun i _ => g0 i]; /-> ⊢ (∫ (x : Cf (9 + 1)), lieb Z E W ψ x) + (-t)⁻¹ * v - 0 - δ ^ 2 * (10 * w0 * ∫ (x : Cf (9 + 1)), ψ x ^ 2) < 0 -/ linarith only [k1, k2, mul_pos e0 n0]
  --> x : Cf (9 + 1)
  --> ⊢ lieb Z E W ψ x + vir Z E ξ ψ x - ∑ i, (w (x i) * eden Z (E + δ ^ 2) ψ x - w (x i) * one Z i ψ x) - δ ^ 2 * ((∑ i, w (x i)) * ψ x ^ 2) = Lden Z w u ξ ψ x
  · have : ∑ i, w (x i) = W x + ∑ i, ∑ k, Jc ξ (x i) k k := by simp only [hw, sum_add_distrib, W]
    simp only [Lden, lieb, vir, sum_sub_distrib, ← sum_mul, W, D_wsum uc, eden] at this ⊢
    --> this : ∑ i, w (x i) = ∑ i, u (x i) + ∑ i, ∑ k, Jc ξ (x i) k k  ⊢ (long)
    erw [this]; ring
end

set_option maxHeartbeats 1000000
noncomputable section
open MeasureTheory Finset Filter Topology ComplexConjugate

def flux (V : Fin 3 → Space → ℂ) (y : Space) (p : Fin 3 → ℝ) (t : ℝ) : ℂ :=
  ∑ k, (V k y * (2 * t * p k : ℝ) + fderiv ℝ (V k) y (e3 k) * (t ^ 2 : ℝ))

lemma Test.iflux {N} {ψ : Cf N → ℝ} (h : Test ψ) (i) {V : Fin 3 → Space → ℂ} (c : ∀ k, ContDiff ℝ 1 (V k)) {g : Cf N → ℂ}
    (m : Measurable g) {B : ℝ} (b : ∀ x, ‖g x‖ ≤ B) (e : ∀ x (t : ℝ) k, g (x + t • ev i k) = g x) :
    HasI (fun x => (g x * flux V (x i) (D i · ψ x) (ψ x)).re) 0 := by
  have L {f : Space → ℂ} (c : Continuous f) : LocallyIntegrable fun x : Cf N => (g x * f (x i)).re := by
    have a : Continuous fun x : Cf N => B * ‖f (x i)‖ := by fun_prop
    refine a.locallyIntegrable.mono (Measurable.aestronglyMeasurable (by fun_prop)) (ae_of_all _ fun x => ?_)
    --> x : Cf N  ⊢ ‖(g x * f (x i)).re‖ ≤ ‖B * ‖f (x i)‖‖
    refine (Complex.abs_re_le_norm _).trans (le_trans ?_ (le_abs_self _))
    --> ⊢ ‖g x * f (x i)‖ ≤ B * ‖f (x i)‖
    rw [norm_mul]; /-> ⊢ ‖g x‖ * ‖f (x i)‖ ≤ B * ‖f (x i)‖ -/ exact mul_le_mul_of_nonneg_right (b x) (norm_nonneg _)
  have := HasI.sum fun k => h.ibp i k (L (c k).continuous)
    (L (((c k).continuous_fderiv one_ne_zero).clm_apply (continuous_const (y := e3 k)))) fun x => by
      --> k : Fin 3;  x : Cf N
      --> ⊢ HasDerivAt (fun t => (g (x + t • ev i k) * V k ((x + t • ev i k) i)).re) (g x * (fderiv ℝ (V k) (x i)) (e3 k)).re 0
      have d : HasDerivAt (fun t : ℝ => V k (x i + t • e3 k)) (fderiv ℝ (V k) (x i) (e3 k)) 0 :=
        ((c k).differentiable one_ne_zero (x i)).hasFDerivAt.hasLineDerivAt (e3 k)
      have q (t : ℝ) : (x + t • ev i k) i = x i + t • e3 k := by simp [ev]
      simp only [e, q]
      --> ⊢ HasDerivAt (fun t => (g x * V k (x i + t • e3 k)).re) (g x * (fderiv ℝ (V k) (x i)) (e3 k)).re 0
      exact Complex.reCLM.hasFDerivAt.comp_hasDerivAt (0:ℝ) (d.const_mul (g x))
  --> this : HasI (fun x => ∑ i_1, ((g x * V i_1 (x i)).re * (2 * ψ x * D i i_1 ψ x) + (g x * (fderiv ℝ (V i_1) (x i)) (e3 i_1)).re * ψ x ^ 2)) (∑ i, 0)
  rw [sum_const_zero] at this
  --> this : HasI (fun x => ∑ i_1, ((g x * V i_1 (x i)).re * (2 * ψ x * D i i_1 ψ x) + (g x * (fderiv ℝ (V i_1) (x i)) (e3 i_1)).re * ψ x ^ 2)) 0
  refine this.congr fun x => ?_
  --> x : Cf N
  --> ⊢ ∑ i_1, ((g x * V i_1 (x i)).re * (2 * ψ x * D i i_1 ψ x) + (g x * (fderiv ℝ (V i_1) (x i)) (e3 i_1)).re * ψ x ^ 2) = …
  rw [flux, mul_sum, Complex.re_sum]
  --> ⊢ … = ∑ i_1, (g x * (V i_1 (x i) * ↑(2 * ψ x * D i i_1 ψ x) + (fderiv ℝ (V i_1) (x i)) (e3 i_1) * ↑(ψ x ^ 2))).re
  refine sum_congr rfl fun k _ => ?_
  --> k : Fin 3;  x✝ : k ∈ univ
  --> ⊢ (g x * V k (x i)).re * (2 * ψ x * D i k ψ x) + (g x * (fderiv ℝ (V k) (x i)) (e3 k)).re * ψ x ^ 2 = (g x * (V k (x i) * ↑(2 * ψ x * D i k ψ x) + (fderiv ℝ (V k) (x i)) (e3 k) * ↑(ψ x ^ 2))).re
  rw [mul_add, ← mul_assoc (g x), ← mul_assoc (g x), Complex.add_re, Complex.re_mul_ofReal, Complex.re_mul_ofReal]

section
variable {n : ℕ} {p : Fin n → Fin 4 → ℝ}
def Ex (p : Fin n → Fin 4 → ℝ) (F : (Fin n → Fin 4) → ℝ) : ℝ := ∑ σ, (∏ i, p i (σ i)) * F σ
lemma Ex_const (h : ∀ i, ∑ c, p i c = 1) (a : ℝ) : Ex p (fun _ => a) = a := by
  rw [Ex, ← sum_mul, ← Fintype.prod_sum]; /-> ⊢ (∏ i, ∑ j, p i j) * a = a -/ simp [h]
lemma Ex_add (F G) : Ex p (fun σ => F σ + G σ) = Ex p F + Ex p G := by simp [Ex, mul_add, sum_add_distrib]
lemma Ex_sum (s : Finset (Fin n)) (F : Fin n → (Fin n → Fin 4) → ℝ) : Ex p (fun σ => ∑ i ∈ s, F i σ) = ∑ i ∈ s, Ex p (F i) := by
  simp only [Ex, mul_sum]; /-> ⊢ ∑ x, ∑ i ∈ s, (∏ i, p i (x i)) * F i x = ∑ i ∈ s, ∑ σ, (∏ i, p i (σ i)) * F i σ -/ exact sum_comm
lemma Ex_le (h : ∀ i c, 0 ≤ p i c) {F G} (l : ∀ σ, F σ ≤ G σ) : Ex p F ≤ Ex p G :=
  sum_le_sum fun σ _ => mul_le_mul_of_nonneg_left (l σ) (prod_nonneg fun i _ => h _ _)
lemma Ex_re (h : ∀ i, ∑ c, p i c = 1) (i) (F : Fin 4 → (Fin n → Fin 4) → ℝ) (u : ∀ c k σ, F c (Function.update σ i k) = F c σ) :
    Ex p (fun σ => F (σ i) σ) = Ex p fun σ => ∑ c, p i c * F c σ := by
  have a : Ex p (fun σ => F (σ i) σ) = Ex p fun σ => ∑ c, p i c * F (σ i) σ := by simp only [← sum_mul, h, one_mul]
  rw [a]; simp only [Ex, mul_sum]; rw [← Fintype.sum_prod_type', ← Fintype.sum_prod_type']
  --> ⊢ ∑ x, (∏ i, p i (x.1 i)) * (p i x.2 * F (x.1 i) x.1) = ∑ x, (∏ i, p i (x.1 i)) * (p i x.2 * F x.2 x.1)
  refine Fintype.sum_bijective (fun x => (Function.update x.1 i x.2, x.1 i)) (Function.Involutive.bijective fun x => by simp) _ _ fun x => ?_
  --> x : (Fin n → Fin 4) × Fin 4
  --> ⊢ … = (∏ i_1, p i_1 ((Function.update x.1 i x.2, x.1 i).1 i_1)) * (p i (Function.update x.1 i x.2, x.1 i).2 * F (Function.update x.1 i x.2, x.1 i).2 (Function.update x.1 i x.2, x.1 i).1)
  rw [← mul_prod_erase _ _ (mem_univ i), ← mul_prod_erase _ _ (mem_univ i)]
  --> ⊢ (p i (x.1 i) * ∏ x_1 ∈ univ.erase i, p x_1 (x.1 x_1)) * (p i x.2 * F (x.1 i) x.1) = (p i (… i) * ∏ x_1 ∈ univ.erase i, p x_1 (… x_1)) * (p i (Function.update x.1 i x.2, x.1 i).2 * F (Function.update x.1 i x.2, x.1 i).2 (Function.update x.1 i x.2, x.1 i).1)
  rw [prod_congr rfl (f := fun j => p j (Function.update x.1 i x.2 j)) (g := fun j => p j (x.1 j)) fun j hj => by simp [ne_of_mem_erase hj]]
  --> ⊢ … = (… * ∏ j ∈ univ.erase i, p j (x.1 j)) * …
  simp only [u, Function.update_self]; /-> ⊢ … = (p i x.2 * ∏ x_1 ∈ univ.erase i, p x_1 (x.1 x_1)) * (p i (x.1 i) * F (x.1 i) x.1) -/ ring
lemma Ex_one (h : ∀ i, ∑ c, p i c = 1) (i) (F : Fin 4 → ℝ) : Ex p (fun σ => F (σ i)) = ∑ c, p i c * F c :=
  (Ex_re h i (fun c _ => F c) fun _ _ _ => rfl).trans (Ex_const h _)

lemma mixing (p0 : ∀ i c, 0 ≤ p i c) (p1 : ∀ i, ∑ c, p i c = 1) (f : Fin n → Fin 4 → ℕ → ℂ) (Q : Fin n → Fin 4 → (ℕ → ℂ) → ℝ)
    (T : Fin n → Fin n → Fin 4 → Fin 4 → ℝ) (o : Fin n → ℝ) (L : Fin n → ℕ → ℂ)
    (h1 : ∀ i F, ∑ c, p i c * Q i c F ≤ o i + ∑ k ∈ range 31, (conj (F k) * L i k).re)
    (h3 : ∀ σ : Fin n → Fin 4, ∑ i, ∑ j ∈ univ.erase i, T i j (σ i) (σ j) ≤ ∑ i, Q i (σ i) (∑ j ∈ univ.erase i, f j (σ j))) :
    ∑ i, ∑ j ∈ univ.erase i, ∑ k, p j k * ∑ c, p i c * T i j c k ≤
      ∑ i, (o i + ∑ j ∈ univ.erase i, ∑ k ∈ range 31, (conj (∑ c, p j c * f j c k) * L i k).re) := by
  have a := Ex_le p0 h3
  --> a : (Ex p fun σ => ∑ i, ∑ j ∈ univ.erase i, T i j (σ i) (σ j)) ≤ Ex p fun σ => ∑ i, Q i (σ i) (∑ j ∈ univ.erase i, f j (σ j))
  simp only [Ex_sum] at a
  --> a : (∑ x, ∑ i ∈ univ.erase x, Ex p fun σ => T x i (σ x) (σ i)) ≤ ∑ i, Ex p fun σ => …
  refine le_trans (sum_le_sum fun i _ => sum_le_sum fun j hj => ?_) (a.trans (sum_le_sum fun i _ => ?_))
  --> i : Fin n;  x✝ : i ∈ univ;  j : Fin n;  hj : j ∈ univ.erase i
  --> ⊢ ∑ k, p j k * ∑ c, p i c * T i j c k ≤ Ex p fun σ => T i j (σ i) (σ j)
  · rw [Ex_re p1 i (fun c σ => T i j c (σ j)) (by simp [ne_of_mem_erase hj]), Ex_one p1 j fun k => ∑ c, p i c * T i j c k]
  --> i : Fin n;  x✝ : i ∈ univ  ⊢ (Ex p fun σ => Q i (σ i) (∑ j ∈ univ.erase i, f j (σ j))) ≤ o i + …
  rw [Ex_re p1 i (fun c σ => Q i c (∑ j ∈ univ.erase i, f j (σ j))) fun c k σ => congrArg _ (sum_congr rfl fun j hj => by simp [ne_of_mem_erase hj])]
  --> ⊢ (Ex p fun σ => ∑ c, p i c * Q i c (∑ j ∈ univ.erase i, f j (σ j))) ≤ …
  refine (Ex_le p0 (G := fun σ => o i + ∑ j ∈ univ.erase i, ∑ k ∈ range 31, (conj (f j (σ j) k) * L i k).re) fun σ => (h1 i _).trans_eq ?_).trans_eq ?_
  --> σ : Fin n → Fin 4
  --> ⊢ o i + ∑ k ∈ range 31, ((starRingEnd ℂ) ((∑ j ∈ univ.erase i, f j (σ j)) k) * L i k).re = o i + ∑ j ∈ univ.erase i, ∑ k ∈ range 31, ((starRingEnd ℂ) (f j (σ j) k) * L i k).re
  · rw [sum_comm]; /-> ⊢ … = o i + ∑ y ∈ range 31, ∑ x ∈ univ.erase i, ((starRingEnd ℂ) (f x (σ x) y) * L i y).re -/ simp only [Finset.sum_apply, map_sum, sum_mul, Complex.re_sum]
  --> ⊢ (Ex p fun σ => o i + ∑ j ∈ univ.erase i, ∑ k ∈ range 31, ((starRingEnd ℂ) (f j (σ j) k) * L i k).re) = …
  rw [Ex_add, Ex_const p1, Ex_sum]
  --> ⊢ (o i + ∑ i_1 ∈ univ.erase i, Ex p fun σ => ∑ k ∈ range 31, ((starRingEnd ℂ) (f i_1 (σ i_1) k) * L i k).re) = …
  refine congrArg _ (sum_congr rfl fun j _ => ?_)
  --> j : Fin n;  x✝ : j ∈ univ.erase i
  --> ⊢ (Ex p fun σ => ∑ k ∈ range 31, ((starRingEnd ℂ) (f j (σ j) k) * L i k).re) = …
  rw [Ex_one p1 j fun c => ∑ k ∈ range 31, (conj (f j c k) * L i k).re]
  --> ⊢ ∑ c, p j c * ∑ k ∈ range 31, ((starRingEnd ℂ) (f j c k) * L i k).re = …
  simp only [map_sum, sum_mul, mul_sum, Complex.re_sum, map_mul, Complex.conj_ofReal, mul_assoc, Complex.re_ofReal_mul]
  --> ⊢ ∑ x, ∑ i_1 ∈ range 31, p j x * ((starRingEnd ℂ) (f j x i_1) * L i i_1).re = ∑ x ∈ range 31, ∑ x_1, p j x_1 * ((starRingEnd ℂ) (f j x_1 x) * L i x).re
  exact sum_comm
end

def AA (P : ℝ) (η d : Space) : ℝ := P * ‖d‖⁻¹ - inner ℝ d η * ‖d‖⁻¹ ^ 3

def ob (Z H : ℝ) (w u : Space → ℝ) (ξ : Space → Space) (y : Space) (p : Fin 3 → ℝ) (t : ℝ) : ℝ :=
  (w y / 2 - 360 * H) * ∑ k, p k ^ 2 - ∑ k, p k * ∑ l, Jc ξ y k l * p l + t * (∑ k, d3 k u y * p k) / 2 -
    Z * t ^ 2 * ∑ c, ch c * (AA (w y) (ξ y) (y - Rn c) - H * ‖y - Rn c‖⁻¹ ^ 2)

lemma Lden_eq {N} (Z H : ℝ) (w u : Space → ℝ) {ξ : Space → Space} (x0 : ∀ c, ξ (Rn c) = 0) (ψ : Cf N → ℝ) (x) :
    ∑ i, (ob Z H w u ξ (x i) (D i · ψ x) (ψ x) + ∑ j ∈ univ.erase i, ψ x ^ 2 / 2 * AA (w (x i) + w (x j)) (ξ (x i) - ξ (x j)) (x i - x j)) =
    Lden Z w u ξ ψ x + H * (Z * ∑ i, ∑ c, ch c * (ri i (.inr c) x ^ 2 * ψ x ^ 2) - 360 * kin ψ x) := by
  have e : ∑ i, ∑ j, w (x j) * ‖x i - x j‖⁻¹ = ∑ i, w (x i) * ∑ j, ‖x i - x j‖⁻¹ := by
    rw [sum_comm]; /-> ⊢ ∑ y, ∑ x_1, w (x y) * ‖x x_1 - x y‖⁻¹ = ∑ i, w (x i) * ∑ j, ‖x i - x j‖⁻¹ -/ simp only [mul_sum, norm_sub_rev]
  trans ∑ i, (w (x i) * one Z i ψ x + ψ x / 2 * (∑ k, d3 k u (x i) * D i k ψ x) - ∑ k, D i k ψ x * ∑ l, Jc ξ (x i) k l * D i l ψ x
    - ψ x ^ 2 * ∑ a, cf Z a * fo ξ (x i) (Sum.elim x Rn a) + H * Z * ∑ c, ch c * (ri i (.inr c) x ^ 2 * ψ x ^ 2) - 360 * H * ∑ k, D i k ψ x ^ 2
    + ψ x ^ 2 / 2 * (∑ j, w (x j) * ‖x i - x j‖⁻¹ - w (x i) * ∑ j, ‖x i - x j‖⁻¹))
  --> ⊢ … = ∑ i, (w (x i) * one Z i ψ x + ψ x / 2 * ∑ k, d3 k u (x i) * D i k ψ x - ∑ k, D i k ψ x * ∑ l, Jc ξ (x i) k l * D i l ψ x - ψ x ^ 2 * ∑ a, cf Z a * fo ξ (x i) (Sum.elim x Rn a) + H * Z * … - 360 * H * ∑ k, D i k ψ x ^ 2 + ψ x ^ 2 / 2 * (∑ j, w (x j) * ‖x i - x j‖⁻¹ - w (x i) * ∑ j, ‖x i - x j‖⁻¹))
  · refine sum_congr rfl fun i _ => ?_
    --> i : Fin N;  x✝ : i ∈ univ  ⊢ (long)
    rw [sum_erase _ (by simp [AA])]
    --> ⊢ … + ∑ x_1, ψ x ^ 2 / 2 * AA (w (x i) + w (x x_1)) (ξ (x i) - ξ (x x_1)) (x i - x x_1) = … + …
    simp only [ob, AA, one, Vn, Fintype.sum_sum_type, cf, fo, ri, Sum.elim_inl, Sum.elim_inr, x0, sub_zero, Fin.sum_univ_four, ← mul_sum,
      add_mul, sum_sub_distrib, sum_add_distrib]
    ring
  --> ⊢ ∑ i, (w (x i) * one Z i ψ x + ψ x / 2 * ∑ k, d3 k u (x i) * D i k ψ x - ∑ k, D i k ψ x * ∑ l, Jc ξ (x i) k l * D i l ψ x - ψ x ^ 2 * ∑ a, cf Z a * fo ξ (x i) (Sum.elim x Rn a) + H * Z * … - 360 * H * ∑ k, D i k ψ x ^ 2 + ψ x ^ 2 / 2 * (∑ j, w (x j) * ‖x i - x j‖⁻¹ - w (x i) * ∑ j, ‖x i - x j‖⁻¹)) = Lden Z w u ξ ψ x + H * (Z * ∑ i, ∑ c, ch c * (ri i (Sum.inr c) x ^ 2 * ψ x ^ 2) - 360 * kin ψ x)
  · simp only [sum_sub_distrib, sum_add_distrib, ← mul_sum, e, Lden, vir0, kin]; ring

lemma HasI.zsum {N} {ι} (s : Finset ι) {F : ι → Cf N → ℝ} (h : ∀ i ∈ s, HasI (F i) 0) : HasI (fun x => ∑ i ∈ s, F i x) 0 :=
  ⟨integrable_finsetSum _ fun i m => (h i m).1, by
    --> ⊢ ∫ (x : Cf N), (fun x => ∑ i ∈ s, F i x) x = 0
    rw [integral_finsetSum _ fun i m => (h i m).1]; /-> ⊢ ∑ i ∈ s, ∫ (a : Cf N), F i a = 0 -/ exact sum_eq_zero fun i m => (h i m).2⟩

lemma ae_dist (N) : ∀ᵐ x : Cf N, ∀ i j, j ≠ i → x i ≠ x j := by
  refine ae_all_iff.2 fun i => ae_all_iff.2 fun j => eventually_imp_distrib_left.2 fun h => ?_
  have := Measure.addHaar_submodule (volume : Measure (Cf N)) (LinearMap.eqLocus (.proj i) (.proj j)) fun e => by
    have : ev i 0 i = ev i 0 j := Submodule.eq_top_iff'.1 e (ev i 0)
    simp [ev, h, e3] at this
  exact compl_mem_ae_iff.2 this

theorem nbody {Z H : ℝ} (z0 : 0 ≤ Z) (z9 : Z ≤ 9) (H0 : 0 ≤ H) {w u : Space → ℝ} {ξ : Space → Space} (x0 : ∀ c, ξ (Rn c) = 0)
    {J : Fin 3 → Space → ℂ} {G : ℕ → Fin 3 → Space → ℂ} (cJ : ∀ k, ContDiff ℝ 1 (J k)) (cG : ∀ a k, ContDiff ℝ 1 (G a k))
    (p : Space → Fin 4 → ℝ) (p0 : ∀ y c, 0 ≤ p y c) (p1 : ∀ y, ∑ c, p y c = 1) (f : Space → Fin 4 → ℕ → ℂ)
    (Q : Space → Fin 4 → (ℕ → ℂ) → ℝ) (T : Space → Space → Fin 4 → Fin 4 → ℝ)
    (m : ∀ k, Measurable fun y => ∑ c, p y c * f y c k) (b : ∀ k, ∃ B, ∀ y c, ‖f y c k‖ ≤ B)
    (h1 : ∀ y q t F, ∑ c, p y c * (t ^ 2 * Q y c F) ≤ ob Z H w u ξ y q t + (flux J y q t).re + ∑ k ∈ range 31, (conj (F k) * flux (G k) y q t).re)
    (h2 : ∀ y z, y ≠ z → 0 ≤ AA (w y + w z) (ξ y - ξ z) (y - z) + ∑ k, p z k * ∑ c, p y c * T y z c k)
    (h3 : ∀ (x : Cf 10) (σ : Fin 10 → Fin 4), ∑ i, ∑ j ∈ univ.erase i, T (x i) (x j) (σ i) (σ j) ≤ 2 * ∑ i, Q (x i) (σ i) (∑ j ∈ univ.erase i, f (x j) (σ j)))
    {ψ : Cf 10 → ℝ} (t : Test ψ) {a : ℝ} (I : HasI (Lden Z w u ξ ψ) a) : 0 ≤ a := by
  choose B b using b
  --> B : ℕ → ℝ;  b : ∀ (k : ℕ) (y : Space) (c : Fin 4), ‖f y c k‖ ≤ B k
  have i1 := HasI.zsum univ fun i _ => t.iflux i cJ (g := fun _ => 1) measurable_const (fun _ => le_rfl) fun _ _ _ => rfl
  --> i1 : HasI (fun x => ∑ i, (1 * flux J (x i) (fun x_1 => D i x_1 ψ x) (ψ x)).re) 0
  have i2 := HasI.zsum univ fun i _ => HasI.zsum (univ.erase i) fun j hj => HasI.zsum (range 31) fun k _ =>
    t.iflux i (cG k) (g := fun x => conj (∑ c, p (x j) c * f (x j) c k)) (B := B k)
      (Complex.continuous_conj.measurable.comp ((m k).comp (measurable_pi_apply j))) (fun x => by
        --> i : Fin 10;  x✝¹ : i ∈ univ;  j : Fin 10;  hj : j ∈ univ.erase i;  k : ℕ;  x✝ : k ∈ range 31
        --> x : Cf 10  ⊢ ‖(starRingEnd ℂ) (∑ c, ↑(p (x j) c) * f (x j) c k)‖ ≤ B k
        rw [Complex.norm_conj, ← one_mul (B k), ← p1 (x j), sum_mul]
        --> ⊢ ‖∑ c, ↑(p (x j) c) * f (x j) c k‖ ≤ ∑ i, p (x j) i * B k
        refine norm_sum_le_of_le _ fun c _ => ?_
        --> c : Fin 4;  x✝ : c ∈ univ  ⊢ ‖↑(p (x j) c) * f (x j) c k‖ ≤ p (x j) c * B k
        rw [norm_mul, Complex.norm_of_nonneg (p0 _ _)]; /-> ⊢ p (x j) c * ‖f (x j) c k‖ ≤ p (x j) c * B k -/ exact mul_le_mul_of_nonneg_left (b _ _ _) (p0 _ _))
      (fun x t l => by simp [ev, ne_of_mem_erase hj])
  --> i2 : HasI (fun x => ∑ i, ∑ i_1 ∈ univ.erase i, ∑ i_2 ∈ range 31, ((starRingEnd ℂ) (∑ c, ↑(p (x i_1) c) * f (x i_1) c i_2) * flux (G i_2) (x i) (fun x_1 => D i x_1 ψ x) (ψ x)).re) 0
  have i3 := I.add ((((HasI.sum fun i => HasI.sum fun c => (t.hardy i (.inr c)).1.I.mul (ch c)).mul Z).sub (t.ikin.I.mul 360)).mul H)
  --> i3 : HasI (fun x => Lden Z w u ξ ψ x + H * (Z * ∑ i, ∑ i_1, ch i_1 * (ri i (Sum.inr i_1) x ^ 2 * ψ x ^ 2) - 360 * kin ψ x)) (a + H * ((Z * ∑ i, ∑ i_1, ch i_1 * ∫ (x : Cf 10), ri i (Sum.inr i_1) x ^ 2 * ψ x ^ 2) - 360 * ∫ (x : Cf 10), kin ψ x))
  have k0 : 0 ≤ ∫ x, kin ψ x := integral_nonneg (kin_nn ψ)
  have k1 := sum_le_sum fun i (_ : i ∈ univ) => sum_le_sum fun c (_ : c ∈ univ) => mul_le_mul_of_nonneg_left (t.hardy i (.inr c)).2 (ch_nn c)
  --> k1 : ∑ i, ∑ i_1, ch i_1 * ∫ (x : Cf 10), ri i (Sum.inr i_1) x ^ 2 * ψ x ^ 2 ≤ ∑ i, ∑ i, ch i * (4 * ∫ (x : Cf 10), kin ψ x)
  simp only [← sum_mul, ch_sum, sum_const, card_univ, Fintype.card_fin, nsmul_eq_mul, Nat.cast_ofNat] at k1
  --> k1 : ∑ i, ∑ i_1, ch i_1 * ∫ (x : Cf 10), ri i (Sum.inr i_1) x ^ 2 * ψ x ^ 2 ≤ 10 * 1 * (4 * ∫ (x : Cf 10), kin ψ x)
  have k2 := ((i3.add i1).add i2).2.le.trans' <| integral_nonneg_of_ae <| (ae_dist 10).mono fun x hx => by
    --> x : Cf 10;  hx : ∀ (i j : Fin 10), j ≠ i → x i ≠ x j
    --> ⊢ 0 x ≤ (fun x => Lden Z w u ξ ψ x + H * (Z * ∑ i, ∑ i_1, ch i_1 * (ri i (Sum.inr i_1) x ^ 2 * ψ x ^ 2) - 360 * kin ψ x) + ∑ i, (1 * flux J (x i) (fun x_1 => D i x_1 ψ x) (ψ x)).re + ∑ i, ∑ i_1 ∈ univ.erase i, ∑ i_2 ∈ range 31, ((starRingEnd ℂ) (∑ c, ↑(p (x i_1) c) * f (x i_1) c i_2) * flux (G i_2) (x i) (fun x_1 => D i x_1 ψ x) (ψ x)).re) x
    have a := mixing (p := fun i => p (x i)) (fun i => p0 _) (fun i => p1 _) (fun i => f (x i)) (fun i c F => ψ x ^ 2 * Q (x i) c F)
      (fun i j c k => ψ x ^ 2 / 2 * T (x i) (x j) c k) _ _ (fun i F => h1 (x i) (D i · ψ x) (ψ x) F) fun σ => by
        --> σ : Fin 10 → Fin 4
        --> ⊢ ∑ i, ∑ j ∈ univ.erase i, ψ x ^ 2 / 2 * T (x i) (x j) (σ i) (σ j) ≤ ∑ i, ψ x ^ 2 * Q (x i) (σ i) (∑ j ∈ univ.erase i, f (x j) (σ j))
        simp only [← mul_sum]; /-> ⊢ ψ x ^ 2 / 2 * ∑ i, ∑ i_1 ∈ univ.erase i, T (x i) (x i_1) (σ i) (σ i_1) ≤ ψ x ^ 2 * ∑ i, … -/ linarith [mul_le_mul_of_nonneg_left (h3 x σ) (sq_nonneg (ψ x))]
    --> I : HasI (Lden Z w u ξ ψ) a✝;  i3 : HasI … (a✝ + …)
    --> a : ∑ i, ∑ j ∈ univ.erase i, ∑ k, p (x j) k * ∑ c, p (x i) c * (ψ x ^ 2 / 2 * T (x i) (x j) c k) ≤ ∑ i, (ob Z H w u ξ (x i) (fun x_1 => D i x_1 ψ x) (ψ x) + (flux J (x i) (fun x_1 => D i x_1 ψ x) (ψ x)).re + ∑ j ∈ univ.erase i, ∑ k ∈ range 31, ((starRingEnd ℂ) (∑ c, ↑(p (x j) c) * f (x j) c k) * flux (G k) (x i) (fun x_1 => D i x_1 ψ x) (ψ x)).re)
    have b := sum_nonneg fun i (_ : i ∈ univ) => sum_nonneg fun j (hj : j ∈ univ.erase i) =>
      mul_nonneg (by positivity : 0 ≤ ψ x ^ 2 / 2) (h2 _ _ (hx i j (ne_of_mem_erase hj)))
    --> b : 0 ≤ ∑ i, ∑ i_1 ∈ univ.erase i, ψ x ^ 2 / 2 * (AA (w (x i) + w (x i_1)) (ξ (x i) - ξ (x i_1)) (x i - x i_1) + ∑ k, p (x i_1) k * ∑ c, p (x i) c * T (x i) (x i_1) c k)
    have c := Lden_eq Z H w u x0 ψ x
    --> c : ∑ i, (ob Z H w u ξ (x i) (fun x_1 => D i x_1 ψ x) (ψ x) + ∑ j ∈ univ.erase i, ψ x ^ 2 / 2 * AA (w (x i) + w (x j)) (ξ (x i) - ξ (x j)) (x i - x j)) = Lden Z w u ξ ψ x + H * (Z * ∑ i, ∑ c, ch c * (ri i (Sum.inr c) x ^ 2 * ψ x ^ 2) - 360 * kin ψ x)
    simp only [mul_left_comm _ (ψ x ^ 2 / 2), ← mul_sum, sum_add_distrib] at a b c
    --> a : ψ x ^ 2 / 2 * ∑ i, ∑ i_1 ∈ univ.erase i, ∑ i_2, p (x i_1) i_2 * ∑ i_3, p (x i) i_3 * T (x i) (x i_1) i_3 i_2 ≤ ∑ x_1, ob Z H w u ξ (x x_1) (fun x_2 => D x_1 x_2 ψ x) (ψ x) + ∑ x_1, (flux J (x x_1) (fun x_2 => D x_1 x_2 ψ x) (ψ x)).re + ∑ x_1, ∑ j ∈ univ.erase x_1, ∑ k ∈ range 31, (… * flux (G k) (x x_1) (fun x_2 => D x_1 x_2 ψ x) (ψ x)).re
    --> b : 0 ≤ ψ x ^ 2 / 2 * (∑ x_1, ∑ x_2 ∈ univ.erase x_1, AA (w (x x_1) + w (x x_2)) (ξ (x x_1) - ξ (x x_2)) (x x_1 - x x_2) + ∑ x_1, ∑ x_2 ∈ univ.erase x_1, ∑ k, p (x x_2) k * ∑ c, p (x x_1) c * T (x x_1) (x x_2) c k)
    --> c : ∑ x_1, ob Z H w u ξ (x x_1) (fun x_2 => D x_1 x_2 ψ x) (ψ x) + ψ x ^ 2 / 2 * ∑ i, ∑ i_1 ∈ univ.erase i, AA (w (x i) + w (x i_1)) (ξ (x i) - ξ (x i_1)) (x i - x i_1) = …
    simp only [Pi.zero_apply, one_mul]
    --> ⊢ 0 ≤ … + ∑ x_1, (flux J (x x_1) (fun x_2 => D x_1 x_2 ψ x) (ψ x)).re + …
    linarith
  --> k2 : 0 ≤ a + H * ((Z * ∑ i, ∑ i_1, ch i_1 * ∫ (x : Cf 10), ri i (Sum.inr i_1) x ^ 2 * ψ x ^ 2) - 360 * ∫ (x : Cf 10), kin ψ x) + 0 + 0
  linarith [mul_le_mul_of_nonneg_left k1 (mul_nonneg H0 z0), mul_le_mul_of_nonneg_left z9 (mul_nonneg H0 k0)]
end

set_option maxHeartbeats 1000000
noncomputable section
open MeasureTheory Finset Filter Topology ComplexConjugate Numerics

def cv (d : Space) (w : ℝ) (X : Space) : Space := (w * ‖d‖⁻¹ ^ 3 - 3 * ‖d‖⁻¹ ^ 5 * inner ℝ d X) • d + ‖d‖⁻¹ ^ 3 • X

lemma nsq2 (a b : ℝ) (x y : Space) : ‖a • x + b • y‖ ^ 2 = a ^ 2 * ‖x‖ ^ 2 + 2 * a * b * inner ℝ x y + b ^ 2 * ‖y‖ ^ 2 := by
  simp only [norm_add_sq_real, norm_smul, mul_pow, Real.norm_eq_abs, sq_abs, real_inner_smul_left, real_inner_smul_right]; ring

lemma cv_le (d : Space) (w : ℝ) (X : Space) : ‖cv d w X‖ ≤ |w| * ‖d‖⁻¹ ^ 2 + 2 * ‖X‖ * ‖d‖⁻¹ ^ 3 := by
  by_cases h : ‖d‖ = 0
  --> h : ‖d‖ = 0
  · simp [cv, h]
  --> h : ¬‖d‖ = 0
  rw [cv, sub_eq_add_neg, add_smul, add_assoc]
  --> ⊢ ‖(w * ‖d‖⁻¹ ^ 3) • d + (-(3 * ‖d‖⁻¹ ^ 5 * inner ℝ d X) • d + ‖d‖⁻¹ ^ 3 • X)‖ ≤ …
  refine norm_add_le_of_le (le_of_eq ?_) (le_of_sq_le_sq ?_ (by positivity))
  --> ⊢ ‖(w * ‖d‖⁻¹ ^ 3) • d‖ = |w| * ‖d‖⁻¹ ^ 2
  · simp [norm_smul]; /-> ⊢ |w| * (‖d‖ ^ 3)⁻¹ * ‖d‖ = |w| * (‖d‖ ^ 2)⁻¹ -/ field_simp
  --> ⊢ ‖-(3 * ‖d‖⁻¹ ^ 5 * inner ℝ d X) • d + ‖d‖⁻¹ ^ 3 • X‖ ^ 2 ≤ (2 * ‖X‖ * ‖d‖⁻¹ ^ 3) ^ 2
  have := pow_le_pow_left₀ (abs_nonneg _) (abs_real_inner_le_norm d X) 2
  --> this : |inner ℝ d X| ^ 2 ≤ (‖d‖ * ‖X‖) ^ 2
  rw [sq_abs] at this; rw [nsq2]; field_simp; /-> this : inner ℝ d X ^ 2 ≤ (‖d‖ * ‖X‖) ^ 2  ⊢ 3 * inner ℝ d X ^ 2 * (3 + -2) + ‖d‖ ^ 2 * ‖X‖ ^ 2 ≤ ‖d‖ ^ 2 * 2 ^ 2 * ‖X‖ ^ 2 -/ linarith

lemma tay_real {r s q E k m : ℝ} (r0 : 0 < r) (s0 : 0 < s) (a : r⁻¹ ≤ m) (b : s⁻¹ ≤ m) (E0 : 0 ≤ E) (hq : q = (s - r) ^ 2) (hk : k = r * (s - r) - E / 2) :
    s⁻¹ ≤ r⁻¹ - k * r⁻¹ ^ 3 + (q + E) * m ^ 3 ∧
    (3 * r⁻¹ ^ 5 * k) ^ 2 * r ^ 2 + 2 * (3 * r⁻¹ ^ 5 * k) * (s⁻¹ ^ 3 - r⁻¹ ^ 3) * (r ^ 2 + k) + (s⁻¹ ^ 3 - r⁻¹ ^ 3) ^ 2 * s ^ 2 ≤ (3 * (q + E) * m ^ 4) ^ 2 := by
  have q0 : 0 ≤ q := hq ▸ sq_nonneg _
  have m0 : 0 < m := (inv_pos.2 r0).trans_le a
  constructor
  --> ⊢ s⁻¹ ≤ r⁻¹ - k * r⁻¹ ^ 3 + (q + E) * m ^ 3
  · calc _ = r⁻¹ - k * r⁻¹ ^ 3 + (q + 0) * (r⁻¹ ^ 2 * s⁻¹) - E * r⁻¹ ^ 3 / 2 := by subst hq hk; field_simp; /-> q0 : 0 ≤ (s - r) ^ 2  ⊢ r ^ 3 * 2 = s * (r ^ 2 * 2 - (r * (s - r) * 2 - E)) + r * 2 * ((s - r) ^ 2 + 0) - s * E -/ ring
      _ ≤ r⁻¹ - k * r⁻¹ ^ 3 + (q + E) * (m ^ 2 * m) - 0 := by gcongr; /-> ⊢ 0 ≤ E * r⁻¹ ^ 3 / 2 -/ positivity
      _ = _ := by ring
  --> ⊢ (3 * r⁻¹ ^ 5 * k) ^ 2 * r ^ 2 + 2 * (3 * r⁻¹ ^ 5 * k) * (s⁻¹ ^ 3 - r⁻¹ ^ 3) * (r ^ 2 + k) + (s⁻¹ ^ 3 - r⁻¹ ^ 3) ^ 2 * s ^ 2 ≤ (3 * (q + E) * m ^ 4) ^ 2
  · calc _ = q ^ 2 * (2 * r⁻¹ ^ 3 * s⁻¹ + r⁻¹ ^ 2 * s⁻¹ ^ 2) ^ 2 + 3 * q * E * (r⁻¹ ^ 5 * s⁻¹ ^ 3 - r⁻¹ ^ 7 * s⁻¹) + E ^ 2 * (3 * r⁻¹ ^ 8 / 4 + 3 * r⁻¹ ^ 5 * s⁻¹ ^ 3 / 2) + 0 := by
          subst hq hk; field_simp; /-> q0 : 0 ≤ (s - r) ^ 2  ⊢ (3 * s * (r * (s - r) * 2 - E) * (3 * s ^ 3 * (r * (s - r) * 2 - E) + 2 * (r ^ 3 - s ^ 3) * (r ^ 2 * 2 + (r * (s - r) * 2 - E))) + r ^ 2 * 2 ^ 2 * (r ^ 3 - s ^ 3) ^ 2) * 4 = 2 * (r * (s - r) ^ 2 * 2 * (r * (s - r) ^ 2 * (s * 2 + r) ^ 2 + 3 * s * E * (r ^ 2 - s ^ 2)) * 4 + 3 * s * E ^ 2 * (s ^ 3 * 2 + r ^ 3 * 4) + r ^ 8 * s ^ 4 * 2 * 4 * 0) -/ ring
      _ ≤ q ^ 2 * (2 * m ^ 3 * m + m ^ 2 * m ^ 2) ^ 2 + 3 * q * E * (m ^ 5 * m ^ 3 - 0) + E ^ 2 * (3 * m ^ 8 / 4 + 3 * m ^ 5 * m ^ 3 / 2) + m ^ 8 * E * (15 * q + 27 / 4 * E) := by
          gcongr <;> positivity
      _ = _ := by ring

lemma AA_taylor {d δ η : Space} {P W X m : ℝ} (m0 : 0 < m) (a : m ≤ ‖d‖) (b : m ≤ ‖d + δ‖) (P0 : 0 ≤ P) (PW : P ≤ W) (hX : ‖η‖ ≤ X) :
    AA P η (d + δ) ≤ AA P η d - inner ℝ (cv d P η) δ + (W * m⁻¹ ^ 3 + 3 * X * m⁻¹ ^ 4) * ‖δ‖ ^ 2 := by
  have n := norm_add_sq_real d δ
  --> n : ‖d + δ‖ ^ 2 = ‖d‖ ^ 2 + 2 * inner ℝ d δ + ‖δ‖ ^ 2
  have i : inner ℝ d (d + δ) = ‖d‖ ^ 2 + inner ℝ d δ := by rw [inner_add_right, real_inner_self_eq_norm_sq]
  obtain ⟨t1, t2⟩ := tay_real (E := ‖δ‖ ^ 2 - (‖d + δ‖ - ‖d‖) ^ 2) (k := inner ℝ d δ) (m0.trans_le a) (m0.trans_le b) (inv_anti₀ m0 a) (inv_anti₀ m0 b)
    (by linarith [real_inner_le_norm d (d + δ)]) rfl (by linarith)
  --> t1 : ‖d + δ‖⁻¹ ≤ ‖d‖⁻¹ - inner ℝ d δ * ‖d‖⁻¹ ^ 3 + ((‖d + δ‖ - ‖d‖) ^ 2 + (‖δ‖ ^ 2 - (‖d + δ‖ - ‖d‖) ^ 2)) * m⁻¹ ^ 3
  --> t2 : (3 * ‖d‖⁻¹ ^ 5 * inner ℝ d δ) ^ 2 * ‖d‖ ^ 2 + 2 * (3 * ‖d‖⁻¹ ^ 5 * inner ℝ d δ) * (‖d + δ‖⁻¹ ^ 3 - ‖d‖⁻¹ ^ 3) * (‖d‖ ^ 2 + inner ℝ d δ) + (‖d + δ‖⁻¹ ^ 3 - ‖d‖⁻¹ ^ 3) ^ 2 * ‖d + δ‖ ^ 2 ≤ (3 * ((‖d + δ‖ - ‖d‖) ^ 2 + (‖δ‖ ^ 2 - (‖d + δ‖ - ‖d‖) ^ 2)) * m⁻¹ ^ 4) ^ 2
  rw [add_sub_cancel] at t1 t2
  --> t1 : ‖d + δ‖⁻¹ ≤ ‖d‖⁻¹ - inner ℝ d δ * ‖d‖⁻¹ ^ 3 + ‖δ‖ ^ 2 * m⁻¹ ^ 3
  --> t2 : … ≤ (3 * ‖δ‖ ^ 2 * m⁻¹ ^ 4) ^ 2
  rw [← i, ← nsq2] at t2
  --> t2 : ‖(3 * ‖d‖⁻¹ ^ 5 * inner ℝ d δ) • d + (‖d + δ‖⁻¹ ^ 3 - ‖d‖⁻¹ ^ 3) • (d + δ)‖ ^ 2 ≤ (3 * ‖δ‖ ^ 2 * m⁻¹ ^ 4) ^ 2
  have t3 := (abs_real_inner_le_norm _ η).trans (mul_le_mul (le_of_sq_le_sq t2 (by positivity)) hX (norm_nonneg _) (by positivity))
  --> t3 : |inner ℝ ((3 * ‖d‖⁻¹ ^ 5 * inner ℝ d δ) • d + (‖d + δ‖⁻¹ ^ 3 - ‖d‖⁻¹ ^ 3) • (d + δ)) η| ≤ 3 * ‖δ‖ ^ 2 * m⁻¹ ^ 4 * X
  simp only [AA, cv, inner_add_left, real_inner_smul_left, real_inner_comm δ η] at t3 ⊢
  --> t3 : |3 * ‖d‖⁻¹ ^ 5 * inner ℝ d δ * inner ℝ d η + (‖d + δ‖⁻¹ ^ 3 - ‖d‖⁻¹ ^ 3) * (inner ℝ d η + inner ℝ δ η)| ≤ 3 * ‖δ‖ ^ 2 * m⁻¹ ^ 4 * X
  --> ⊢ P * ‖d + δ‖⁻¹ - (inner ℝ d η + inner ℝ δ η) * ‖d + δ‖⁻¹ ^ 3 ≤ P * ‖d‖⁻¹ - inner ℝ d η * ‖d‖⁻¹ ^ 3 - ((P * ‖d‖⁻¹ ^ 3 - 3 * ‖d‖⁻¹ ^ 5 * inner ℝ d η) * inner ℝ d δ + ‖d‖⁻¹ ^ 3 * inner ℝ δ η) + …
  linarith [(abs_le.1 t3).1, mul_le_mul_of_nonneg_left t1 P0, mul_le_mul_of_nonneg_left PW (by positivity : 0 ≤ ‖δ‖ ^ 2 * m⁻¹ ^ 3)]

def bil (s t : ℝ) (F : ℕ → ℝ) : ℝ := (1 - s) * (1 - t) * F 0 + s * (1 - t) * F 1 + (1 - s) * t * F 2 + s * t * F 3
def Un (s t : ℝ) : Prop := 0 ≤ s ∧ 0 ≤ 1 - s ∧ 0 ≤ t ∧ 0 ≤ 1 - t
lemma Un.le {s t} (h : Un s t) {F G : ℕ → ℝ} (l : ∀ c < 4, F c ≤ G c) : bil s t F ≤ bil s t G := by
  obtain ⟨_, _, _, _⟩ := h
  --> left✝² : 0 ≤ s;  left✝¹ : 0 ≤ 1 - s;  left✝ : 0 ≤ t;  right✝ : 0 ≤ 1 - t
  unfold bil; /-> ⊢ (1 - s) * (1 - t) * F 0 + s * (1 - t) * F 1 + (1 - s) * t * F 2 + s * t * F 3 ≤ (1 - s) * (1 - t) * G 0 + s * (1 - t) * G 1 + (1 - s) * t * G 2 + s * t * G 3 -/ gcongr <;> exact l _ (by decide)
lemma bil_const (s t a : ℝ) : bil s t (fun _ => a) = a := by unfold bil; /-> ⊢ (1 - s) * (1 - t) * (fun x => a) 0 + s * (1 - t) * (fun x => a) 1 + (1 - s) * t * (fun x => a) 2 + s * t * (fun x => a) 3 = a -/ ring
lemma bil_add (s t : ℝ) (F G) : bil s t (fun c => F c + G c) = bil s t F + bil s t G := by unfold bil; /-> ⊢ (1 - s) * (1 - t) * (fun c => F c + G c) 0 + s * (1 - t) * (fun c => F c + G c) 1 + (1 - s) * t * (fun c => F c + G c) 2 + s * t * (fun c => F c + G c) 3 = (1 - s) * (1 - t) * F 0 + s * (1 - t) * F 1 + (1 - s) * t * F 2 + s * t * F 3 + ((1 - s) * (1 - t) * G 0 + s * (1 - t) * G 1 + (1 - s) * t * G 2 + s * t * G 3) -/ ring
lemma bil_mul (s t a : ℝ) (F) : bil s t (fun c => a * F c) = a * bil s t F := by unfold bil; /-> ⊢ (1 - s) * (1 - t) * (fun c => a * F c) 0 + s * (1 - t) * (fun c => a * F c) 1 + (1 - s) * t * (fun c => a * F c) 2 + s * t * (fun c => a * F c) 3 = a * ((1 - s) * (1 - t) * F 0 + s * (1 - t) * F 1 + (1 - s) * t * F 2 + s * t * F 3) -/ ring

def hyp (a b : ℝ) : ℝ := √(a ^ 2 + b ^ 2)
def emb (e : ℂ) (a b : ℝ) : Space := !₂[a * e.re, a * e.im, b]
def Ph (e : ℂ) : Prop := e.re ^ 2 + e.im ^ 2 = 1
lemma inn3 (x y : Space) : inner ℝ x y = x 0 * y 0 + x 1 * y 1 + x 2 * y 2 := by
  simp [PiLp.inner_apply, Fin.sum_univ_three, mul_comm]
lemma emb_sub (e a b c d) : emb e a b - emb e c d = emb e (a - c) (b - d) := by
  ext k; /-> k : Fin 3  ⊢ (emb e a b - emb e c d).ofLp k = (emb e (a - c) (b - d)).ofLp k -/ fin_cases k <;> simp [emb, sub_mul]
lemma emb_inn (e f a b c d) : inner ℝ (emb e a b) (emb f c d) = a * c * (e.re * f.re + e.im * f.im) + b * d := by
  rw [inn3]; simp [emb]; /-> ⊢ a * e.re * (c * f.re) + a * e.im * (c * f.im) = a * c * (e.re * f.re + e.im * f.im) -/ ring
lemma Ph.norm {e} (h : Ph e) (a b) : ‖emb e a b‖ = hyp a b := by
  rw [norm_eq_sqrt_real_inner, emb_inn, hyp, ← sq, ← sq, ← sq, h]; /-> ⊢ √(a ^ 2 * 1 + b * b) = √(a ^ 2 + b ^ 2) -/ ring_nf
lemma hyp_sq (a b) : hyp a b ^ 2 = a ^ 2 + b ^ 2 := Real.sq_sqrt (by positivity)
lemma hyp_nn (a b) : 0 ≤ hyp a b := Real.sqrt_nonneg _
lemma hyp_le {a b c : ℝ} (p : 0 ≤ c) (h : a ^ 2 + b ^ 2 ≤ c ^ 2) : hyp a b ≤ c := Real.sqrt_le_iff.2 ⟨p, h⟩
lemma hyp_mul {k : ℝ} (p : 0 ≤ k) (a b) : hyp (k * a) (k * b) = k * hyp a b := by
  rw [hyp, mul_pow, mul_pow, ← mul_add, Real.sqrt_mul (sq_nonneg _), Real.sqrt_sq p, hyp]

def vR (x : ℕ → ℝ) : ℝ := x 3 * x 0
def vZ (x : ℕ → ℝ) : ℝ := x 3 * x 1 + x 4
def cvr (N : ℕ → ℕ → ℝ) (s t : ℝ) (i : ℕ) (x : ℝ) (F : (ℕ → ℝ) → ℝ) : ℝ := bil s t fun k => F (N k) * (N k i - x)

structure G2 (L : ℝ) (N : ℕ → ℕ → ℝ) (s t ρ z w xr xz q : ℝ) : Prop where
  u : Un s t
  er : bil s t (N · 0) = ρ
  ez : bil s t (N · 1) = z
  lw : bil s t (N · 2) ≤ w
  d1 : ∀ c < 4, ∀ k < 4, hyp (N k 0 - N c 0) (N k 1 - N c 1) ≤ N c 5
  d2 : ∀ c < 4, ∀ k < 4, hyp (N k 0 - ρ) (N k 1 - z) ≤ N c 5
  var : ∀ c < 4, bil s t (fun k => (N k 0 - ρ) ^ 2 + (N k 1 - z) ^ 2) ≤ N c 5 ^ 2 / 4
  y2 : ∀ c < 4, |cvr N s t 0 ρ (· 2)| + |cvr N s t 1 z (· 2)| + hyp (xr - bil s t fun k => vR (N k)) (xz - bil s t fun k => vZ (N k)) ≤ N c 8
  y3 : ∀ c < 4, 2 * (hyp (cvr N s t 0 ρ vR) (cvr N s t 0 ρ vZ) + hyp (cvr N s t 1 z vR) (cvr N s t 1 z vZ)) ≤ N c 9
  bd : ∀ c < 4, ∀ k < 4, N k 2 ≤ N c 6 ∧ hyp (vR (N k)) (vZ (N k)) ≤ N c 7 ∧ N c 10 + N k 5 ≤ N k 11
  nd : ∀ c < 4, 0 ≤ N c 2 ∧ 0 < N c 10 ∧ 0 ≤ N c 12 ∧ N c 12 + (q + L * N c 11) ^ 2 / 4 ≤ w

def sc (k : ℝ) (x : ℕ → ℝ) (i : ℕ) : ℝ := k ^ dgr i * x i
lemma sc_all (k x) : sc k x 0 = k * x 0 ∧ sc k x 1 = k * x 1 ∧ sc k x 2 = k ^ 2 * x 2 ∧ sc k x 3 = k ^ 2 * x 3 ∧ sc k x 4 = k ^ 3 * x 4 ∧
    sc k x 5 = k * x 5 ∧ sc k x 6 = k ^ 2 * x 6 ∧ sc k x 7 = k ^ 3 * x 7 ∧ sc k x 8 = k ^ 3 * x 8 ∧ sc k x 9 = k ^ 4 * x 9 ∧
    sc k x 10 = k * x 10 ∧ sc k x 11 = k * x 11 ∧ sc k x 12 = k ^ 2 * x 12 ∧ sc k x 13 = k * x 13 := by simp [sc, dgr]
lemma sc_sc (a b x) : sc a (sc b x) = sc (a * b) x := by ext i; /-> i : ℕ  ⊢ sc a (sc b x) i = sc (a * b) x i -/ simp [sc, mul_pow, mul_assoc]
lemma sc_one (x) : sc 1 x = x := by ext i; /-> i : ℕ  ⊢ sc 1 x i = x i -/ simp [sc]
lemma sc_vR (k x) : vR (sc k x) = k ^ 3 * vR x := by simp only [vR, sc_all]; /-> ⊢ k ^ 2 * x 3 * (k * x 0) = k ^ 3 * (x 3 * x 0) -/ ring
lemma sc_vZ (k x) : vZ (sc k x) = k ^ 3 * vZ x := by simp only [vZ, sc_all]; /-> ⊢ k ^ 2 * x 3 * (k * x 1) + k ^ 3 * x 4 = k ^ 3 * (x 3 * x 1 + x 4) -/ ring

section
variable {L : ℝ} {N M : ℕ → ℕ → ℝ} {s t ρ z w xr xz q s' t' ρ' z' w' xr' xz' q' : ℝ} {e f : ℂ}
lemma G2.scale (h : G2 L N s t ρ z w xr xz q) {k : ℝ} (p : 0 < k) :
    G2 L (fun c => sc k (N c)) s t (k * ρ) (k * z) (k ^ 2 * w) (k ^ 3 * xr) (k ^ 3 * xz) (k * q) := by
  have m (n : ℕ) {a b : ℝ} (h : a ≤ b) := mul_le_mul_of_nonneg_left h (pow_pos p n).le
  --> m : ∀ (n : ℕ) {a b : ℝ}, a ≤ b → k ^ n * a ≤ k ^ n * b
  have C (n : ℕ) (F : (ℕ → ℝ) → ℝ) (e : ∀ x, F (sc k x) = k ^ n * F x) (x) :
      cvr (fun c => sc k (N c)) s t 0 (k * x) F = k ^ (n + 1) * cvr N s t 0 x F ∧
      cvr (fun c => sc k (N c)) s t 1 (k * x) F = k ^ (n + 1) * cvr N s t 1 x F := by
    simp only [cvr, bil, e, sc_all]; constructor <;> ring
  have H (n : ℕ) := hyp_mul (pow_pos p n).le
  --> H : ∀ (n : ℕ) (a b : ℝ), hyp (k ^ n * a) (k ^ n * b) = k ^ n * hyp a b
  refine ⟨h.u, ?_, ?_, ?_, fun c a j b => ?_, fun c a j b => ?_, fun c a => ?_, fun c a => ?_, fun c a => ?_, fun c a j b => ?_, fun c a => ?_⟩ <;>
    simp only [sc_all, sc_vR, sc_vZ, bil_mul, ← mul_sub, hyp_mul p.le, H, C 2 (· 2) (fun x => (sc_all k x).2.2.1), C 3 _ (sc_vR k), C 3 _ (sc_vZ k),
      abs_mul, abs_pow, abs_of_pos p, h.er, h.ez, Nat.reduceAdd]
  --> ⊢ (k ^ 2 * bil s t fun c => N c 2) ≤ k ^ 2 * w
  · exact m 2 h.lw
  --> c : ℕ;  a : c < 4;  j : ℕ;  b : j < 4  ⊢ k * hyp (N j 0 - N c 0) (N j 1 - N c 1) ≤ k * N c 5
  · linarith [m 1 (h.d1 c a j b)]
  --> c : ℕ;  a : c < 4;  j : ℕ;  b : j < 4  ⊢ k * hyp (N j 0 - ρ) (N j 1 - z) ≤ k * N c 5
  · linarith [m 1 (h.d2 c a j b)]
  --> c : ℕ;  a : c < 4
  --> ⊢ (bil s t fun k_1 => (k * (N k_1 0 - ρ)) ^ 2 + (k * (N k_1 1 - z)) ^ 2) ≤ (k * N c 5) ^ 2 / 4
  · have := m 2 (h.var c a); simp only [bil] at this ⊢; linarith
  --> c : ℕ;  a : c < 4
  --> ⊢ k ^ 3 * |cvr N s t 0 ρ fun x => x 2| + k ^ 3 * |cvr N s t 1 z fun x => x 2| + k ^ 3 * hyp (xr - bil s t fun c => vR (N c)) (xz - bil s t fun c => vZ (N c)) ≤ k ^ 3 * N c 8
  · linarith [m 3 (h.y2 c a)]
  --> c : ℕ;  a : c < 4
  --> ⊢ 2 * (k ^ 4 * hyp (cvr N s t 0 ρ vR) (cvr N s t 0 ρ vZ) + k ^ 4 * hyp (cvr N s t 1 z vR) (cvr N s t 1 z vZ)) ≤ k ^ 4 * N c 9
  · linarith [m 4 (h.y3 c a)]
  --> c : ℕ;  a : c < 4;  j : ℕ;  b : j < 4
  --> ⊢ k ^ 2 * N j 2 ≤ k ^ 2 * N c 6 ∧ k ^ 3 * hyp (vR (N j)) (vZ (N j)) ≤ k ^ 3 * N c 7 ∧ k * N c 10 + k * N j 5 ≤ k * N j 11
  · obtain ⟨a, b, c⟩ := h.bd c a j b; /-> a✝ : c✝ < 4;  a : N j 2 ≤ N c✝ 6;  b : hyp (vR (N j)) (vZ (N j)) ≤ N c✝ 7;  c : N c✝ 10 + N j 5 ≤ N j 11  ⊢ k ^ 2 * N j 2 ≤ k ^ 2 * N c✝ 6 ∧ k ^ 3 * hyp (vR (N j)) (vZ (N j)) ≤ k ^ 3 * N c✝ 7 ∧ k * N c✝ 10 + k * N j 5 ≤ k * N j 11 -/ exact ⟨m 2 a, m 3 b, by linarith [m 1 c]⟩
  --> c : ℕ;  a : c < 4
  --> ⊢ 0 ≤ k ^ 2 * N c 2 ∧ 0 < k * N c 10 ∧ 0 ≤ k ^ 2 * N c 12 ∧ k ^ 2 * N c 12 + (k * q + L * (k * N c 11)) ^ 2 / 4 ≤ k ^ 2 * w
  · obtain ⟨a, b, c, d⟩ := h.nd c a; /-> a✝ : c✝ < 4;  a : 0 ≤ N c✝ 2;  b : 0 < N c✝ 10;  c : 0 ≤ N c✝ 12;  d : N c✝ 12 + (q + L * N c✝ 11) ^ 2 / 4 ≤ w  ⊢ 0 ≤ k ^ 2 * N c✝ 2 ∧ 0 < k * N c✝ 10 ∧ 0 ≤ k ^ 2 * N c✝ 12 ∧ k ^ 2 * N c✝ 12 + (k * q + L * (k * N c✝ 11)) ^ 2 / 4 ≤ k ^ 2 * w -/ exact ⟨by positivity, by positivity, by positivity, by linarith [m 2 d]⟩

lemma G2.mean0 (h : G2 L N s t ρ z w xr xz q) (e) (v : Space) : bil s t (fun k => inner ℝ v (emb e (N k 0 - ρ) (N k 1 - z))) = 0 := by
  rw [← h.er, ← h.ez]; simp only [inn3]; simp [bil, emb]; ring

lemma G2.first (h : G2 L N s t ρ z w xr xz q) (p : Ph e) (d : Space) {c} (a : c < 4) :
    bil s t (fun k => AA (N k 2) (emb e (vR (N k)) (vZ (N k))) d - inner ℝ (cv d (N k 2) (emb e (vR (N k)) (vZ (N k)))) (emb e (N k 0 - ρ) (N k 1 - z))) ≤
      AA w (emb e xr xz) d + N c 8 * ‖d‖⁻¹ ^ 2 + N c 9 * ‖d‖⁻¹ ^ 3 := by
  have B (i x a b) (n : hyp a b = 1) := (abs_le.1 ((abs_real_inner_le_norm (cv d (cvr N s t i x (· 2)) (emb e (cvr N s t i x vR) (cvr N s t i x vZ))) (emb e a b)).trans
    (le_of_eq_of_le (by rw [p.norm a b, n, mul_one]) (cv_le d (cvr N s t i x (· 2)) (emb e (cvr N s t i x vR) (cvr N s t i x vZ)))))).1
  --> B : ∀ (i : ℕ) (x a b : ℝ), hyp a b = 1 → -(|cvr N s t i x fun x => x 2| * ‖d‖⁻¹ ^ 2 + 2 * ‖emb e (cvr N s t i x vR) (cvr N s t i x vZ)‖ * ‖d‖⁻¹ ^ 3) ≤ inner ℝ (cv d (cvr N s t i x fun x => x 2) (emb e (cvr N s t i x vR) (cvr N s t i x vZ))) (emb e a b)
  have b1 := B 0 ρ 1 0 (by simp [hyp])
  --> b1 : -(|cvr N s t 0 ρ fun x => x 2| * ‖d‖⁻¹ ^ 2 + 2 * ‖emb e (cvr N s t 0 ρ vR) (cvr N s t 0 ρ vZ)‖ * ‖d‖⁻¹ ^ 3) ≤ inner ℝ (cv d (cvr N s t 0 ρ fun x => x 2) (emb e (cvr N s t 0 ρ vR) (cvr N s t 0 ρ vZ))) (emb e 1 0)
  have b2 := B 1 z 0 1 (by simp [hyp])
  --> b2 : -(|cvr N s t 1 z fun x => x 2| * ‖d‖⁻¹ ^ 2 + 2 * ‖emb e (cvr N s t 1 z vR) (cvr N s t 1 z vZ)‖ * ‖d‖⁻¹ ^ 3) ≤ inner ℝ (cv d (cvr N s t 1 z fun x => x 2) (emb e (cvr N s t 1 z vR) (cvr N s t 1 z vZ))) (emb e 0 1)
  have m (n : ℕ) {a b : ℝ} (h : a ≤ b) := mul_le_mul_of_nonneg_left h (by positivity : 0 ≤ ‖d‖⁻¹ ^ n)
  --> m : ∀ (n : ℕ) {a b : ℝ}, a ≤ b → ‖d‖⁻¹ ^ n * a ≤ ‖d‖⁻¹ ^ n * b
  have b3 := m 3 (real_inner_le_norm d (emb e (xr - bil s t fun k => vR (N k)) (xz - bil s t fun k => vZ (N k))))
  --> b3 : ‖d‖⁻¹ ^ 3 * inner ℝ d (emb e (xr - bil s t fun k => vR (N k)) (xz - bil s t fun k => vZ (N k))) ≤ ‖d‖⁻¹ ^ 3 * (‖d‖ * ‖emb e (xr - bil s t fun k => vR (N k)) (xz - bil s t fun k => vZ (N k))‖)
  rw [← mul_assoc, show ‖d‖⁻¹ ^ 3 * ‖d‖ = ‖d‖⁻¹ ^ 2 by by_cases h : ‖d‖ = 0; simp [h]; field_simp] at b3
  --> b3 : … ≤ ‖d‖⁻¹ ^ 2 * …
  rw [p.norm] at b1 b2 b3
  --> b1 : -(… + 2 * hyp (cvr N s t 0 ρ vR) (cvr N s t 0 ρ vZ) * ‖d‖⁻¹ ^ 3) ≤ …
  --> b2 : -(… + 2 * hyp (cvr N s t 1 z vR) (cvr N s t 1 z vZ) * ‖d‖⁻¹ ^ 3) ≤ …
  --> b3 : … ≤ ‖d‖⁻¹ ^ 2 * hyp (xr - bil s t fun k => vR (N k)) (xz - bil s t fun k => vZ (N k))
  have E : ∃ U V : Space, ∀ a b, emb e a b = a • U + b • V := ⟨emb e 1 0, emb e 0 1, fun a b => by ext k; /-> a b : ℝ;  k : Fin 3  ⊢ (emb e a b).ofLp k = (a • emb e 1 0 + b • emb e 0 1).ofLp k -/ fin_cases k <;> simp [emb]⟩
  obtain ⟨U, V, E⟩ := E
  --> U V : Space;  E : ∀ (a b : ℝ), emb e a b = a • U + b • V
  linear_combination (norm := skip) b1 + b2 + b3 + m 1 h.lw + m 2 (h.y2 c a) + m 3 (h.y3 c a)
  apply le_of_eq
  generalize hyp _ _ = h1; generalize hyp _ _ = h2; generalize hyp _ _ = h3; generalize |cvr N s t 0 ρ _| = h4; generalize |cvr N s t 1 z _| = h5
  --> h1 h2 h3 h4 h5 : ℝ  ⊢ (long)
  simp only [AA, cv, E, inner_add_left, inner_add_right, real_inner_smul_left, real_inner_smul_right, cvr, bil]
  ring

def Loss (x y : ℕ → ℝ) (m : ℝ) : ℝ := (x 8 + y 8) * m⁻¹ ^ 2 + (x 9 + y 9 + (x 5 ^ 2 + y 5 ^ 2) * (x 6 + y 6) / 4) * m⁻¹ ^ 3 + 3 * (x 5 ^ 2 + y 5 ^ 2) * (x 7 + y 7) / 4 * m⁻¹ ^ 4
def nD (e f : ℂ) (x y : ℕ → ℝ) : Space := emb e (x 0) (x 1) - emb f (y 0) (y 1)
def nA (e f : ℂ) (x y : ℕ → ℝ) : ℝ := AA (x 2 + y 2) (emb e (vR x) (vZ x) - emb f (vR y) (vZ y)) (nD e f x y)

lemma G2.second (h : G2 L N s t ρ z w xr xz q) (p : Ph e) {d : Space} {c} (a : c < 4) {m K : ℝ} (m0 : 0 < m) (md : m ≤ ‖d‖) (K0 : 0 ≤ K) :
    bil s t (fun k => AA (N k 2) (emb e (vR (N k)) (vZ (N k))) d - inner ℝ (cv d (N k 2) (emb e (vR (N k)) (vZ (N k)))) (emb e (N k 0 - ρ) (N k 1 - z))
      + K * ‖emb e (N k 0 - ρ) (N k 1 - z)‖ ^ 2) ≤ AA w (emb e xr xz) d + N c 8 * m⁻¹ ^ 2 + N c 9 * m⁻¹ ^ 3 + K * (N c 5 ^ 2 / 4) := by
  rw [bil_add, bil_mul]; simp only [p.norm, hyp_sq]
  --> ⊢ ((bil s t fun k => …) + K * bil s t fun k => (N k 0 - ρ) ^ 2 + (N k 1 - z) ^ 2) ≤ …
  refine add_le_add ((h.first p d a).trans ?_) (mul_le_mul_of_nonneg_left (h.var c a) K0)
  --> ⊢ AA w (emb e xr xz) d + N c 8 * ‖d‖⁻¹ ^ 2 + N c 9 * ‖d‖⁻¹ ^ 3 ≤ …
  have : 0 ≤ N c 8 := le_trans (by unfold hyp; positivity) (h.y2 c a)
  have : 0 ≤ N c 9 := le_trans (by unfold hyp; positivity) (h.y3 c a)
  gcongr

lemma G2.far (h : G2 L N s t ρ z w xr xz q) (g : G2 L M s' t' ρ' z' w' xr' xz' q') (p : Ph e) (p' : Ph f) {m : ℝ} (m0 : 0 < m)
    (md : m ≤ ‖emb e ρ z - emb f ρ' z'‖) (mn : ∀ c < 4, ∀ k < 4, m ≤ ‖nD e f (N c) (M k)‖) {c k} (a : c < 4) (b : k < 4) :
    bil s' t' (fun k => bil s t fun c => nA e f (N c) (M k)) ≤ AA (w + w') (emb e xr xz - emb f xr' xz') (emb e ρ z - emb f ρ' z') + Loss (N c) (M k) m := by
  have E (x y) : nD e f x y = emb e ρ z - emb f ρ' z' + (emb e (x 0 - ρ) (x 1 - z) - emb f (y 0 - ρ') (y 1 - z')) := by
    simp only [nD, ← emb_sub]; /-> ⊢ emb e (x 0) (x 1) - emb f (y 0) (y 1) = emb e ρ z - emb f ρ' z' + (emb e (x 0) (x 1) - emb e ρ z - (emb f (y 0) (y 1) - emb f ρ' z')) -/ abel
  generalize emb e ρ z - emb f ρ' z' = d at *
  --> d : Space;  md : m ≤ ‖d‖
  --> E : ∀ (x y : ℕ → ℝ), nD e f x y = d + (emb e (x 0 - ρ) (x 1 - z) - emb f (y 0 - ρ') (y 1 - z'))
  --> ⊢ … ≤ AA (w + w') (emb e xr xz - emb f xr' xz') d + Loss (N c) (M k) m
  obtain ⟨K, hK⟩ : ∃ K, (N c 6 + M k 6) * m⁻¹ ^ 3 + 3 * (N c 7 + M k 7) * m⁻¹ ^ 4 = K := ⟨_, rfl⟩
  have K0 : 0 ≤ K := by
    have := (h.nd c a).1.trans (h.bd c a c a).1; have := (g.nd k b).1.trans (g.bd k b k b).1
    --> this✝ : 0 ≤ N c 6;  this : 0 ≤ M k 6
    have := (hyp_nn _ _).trans (h.bd c a c a).2.1; have := (hyp_nn _ _).trans (g.bd k b k b).2.1
    --> this✝ : 0 ≤ N c 7;  this : 0 ≤ M k 7
    rw [← hK]; /-> ⊢ 0 ≤ (N c 6 + M k 6) * m⁻¹ ^ 3 + 3 * (N c 7 + M k 7) * m⁻¹ ^ 4 -/ positivity
  have s1 := h.second p a m0 md K0
  --> s1 : (bil s t fun k => AA (N k 2) (emb e (vR (N k)) (vZ (N k))) d - inner ℝ (cv d (N k 2) (emb e (vR (N k)) (vZ (N k)))) (emb e (N k 0 - ρ) (N k 1 - z)) + K * ‖emb e (N k 0 - ρ) (N k 1 - z)‖ ^ 2) ≤ AA w (emb e xr xz) d + N c 8 * m⁻¹ ^ 2 + N c 9 * m⁻¹ ^ 3 + K * (N c 5 ^ 2 / 4)
  have s2 := g.second p' b m0 (md.trans_eq (norm_neg d).symm) K0
  --> s2 : (bil s' t' fun k => AA (M k 2) (emb f (vR (M k)) (vZ (M k))) (-d) - inner ℝ (cv (-d) (M k 2) (emb f (vR (M k)) (vZ (M k)))) (emb f (M k 0 - ρ') (M k 1 - z')) + K * ‖emb f (M k 0 - ρ') (M k 1 - z')‖ ^ 2) ≤ AA w' (emb f xr' xz') (-d) + M k 8 * m⁻¹ ^ 2 + M k 9 * m⁻¹ ^ 3 + K * (M k 5 ^ 2 / 4)
  have e1 (w w' X X') : AA (w + w') (X - X') d = AA w X d + AA w' X' (-d) := by
    simp only [AA, norm_neg, inner_sub_right, inner_neg_left]; /-> ⊢ (w + w') * ‖d‖⁻¹ - (inner ℝ d X - inner ℝ d X') * ‖d‖⁻¹ ^ 3 = w * ‖d‖⁻¹ - inner ℝ d X * ‖d‖⁻¹ ^ 3 + (w' * ‖d‖⁻¹ - -inner ℝ d X' * ‖d‖⁻¹ ^ 3) -/ ring
  have e2 (w w' X X') : cv d (w + w') (X - X') = cv d w X - cv (-d) w' X' := by
    simp only [cv, norm_neg, inner_sub_right, inner_neg_left]; /-> ⊢ ((w + w') * ‖d‖⁻¹ ^ 3 - 3 * ‖d‖⁻¹ ^ 5 * (inner ℝ d X - inner ℝ d X')) • d + ‖d‖⁻¹ ^ 3 • (X - X') = (w * ‖d‖⁻¹ ^ 3 - 3 * ‖d‖⁻¹ ^ 5 * inner ℝ d X) • d + ‖d‖⁻¹ ^ 3 • X - ((w' * ‖d‖⁻¹ ^ 3 - 3 * ‖d‖⁻¹ ^ 5 * -inner ℝ d X') • -d + ‖d‖⁻¹ ^ 3 • X') -/ module
  have key {F : ℕ → ℕ → ℝ} {α β : ℕ → ℝ} (u v : ℕ → Space) (l : ∀ j < 4, ∀ i < 4, F i j ≤ α i + β j + inner ℝ (u i) (emb f (M j 0 - ρ') (M j 1 - z')) +
      inner ℝ (v j) (emb e (N i 0 - ρ) (N i 1 - z))) : bil s' t' (fun j => bil s t (F · j)) ≤ bil s t α + bil s' t' β := by
    refine (g.u.le fun j hj => h.u.le (l j hj)).trans_eq ?_
    --> ⊢ (bil s' t' fun j => bil s t fun c => α c + β j + inner ℝ (u c) (emb f (M j 0 - ρ') (M j 1 - z')) + inner ℝ (v j) (emb e (N c 0 - ρ) (N c 1 - z))) = bil s t α + bil s' t' β
    have sw (F : ℕ → ℕ → ℝ) : bil s' t' (fun j => bil s t (F · j)) = bil s t fun i => bil s' t' (F i) := by simp only [bil]; ring
    simp only [bil_add, bil_const, h.mean0]; rw [sw]; /-> ⊢ (bil s t α + bil s' t' β + bil s t fun i => bil s' t' fun c => inner ℝ (u i) (emb f (M c 0 - ρ') (M c 1 - z'))) + 0 = bil s t α + bil s' t' β -/ simp only [g.mean0, bil_const, add_zero]
  refine le_trans (key (fun i => cv d (N i 2) (emb e (vR (N i)) (vZ (N i))) - (2 * K) • emb e (N i 0 - ρ) (N i 1 - z))
    (fun j => cv (-d) (M j 2) (emb f (vR (M j)) (vZ (M j)))) fun j hj i hi => ?_) ((add_le_add s1 s2).trans_eq (by rw [e1, Loss, ← hK]; ring))
  --> j : ℕ;  hj : j < 4;  i : ℕ;  hi : i < 4  ⊢ (long)
  rw [nA, E]
  refine (AA_taylor m0 md (E _ _ ▸ mn i hi j hj) (add_nonneg (h.nd i hi).1 (g.nd j hj).1) (add_le_add (h.bd c a i hi).1 (g.bd k b j hj).1)
    (norm_sub_le_of_le ((p.norm _ _).trans_le (h.bd c a i hi).2.1) ((p'.norm _ _).trans_le (g.bd k b j hj).2.1))).trans_eq ?_
  simp only [hK, e1, e2, norm_sub_sq_real, inner_sub_left, inner_sub_right, real_inner_smul_left]; ring

def PairAt (x y : ℕ → ℝ) (r A T : ℝ) : Prop :=
  (∀ m, x 10 + y 10 ≤ m → r - (x 5 + y 5) ≤ m → m ≤ r → Loss x y m ≤ A + T) ∧
  (r ≤ x 11 + y 11 + (x 5 + y 5) → 0 ≤ (x 12 + y 12) / (x 11 + y 11) + T)

lemma G2.two (h : G2 L N s t ρ z w xr xz q) (g : G2 L M s' t' ρ' z' w' xr' xz' q') (p : Ph e) (p' : Ph f) (L0 : 0 ≤ L) (q0 : 0 ≤ q) (q1 : 0 ≤ q')
    {d : Space} (ed : emb e ρ z - emb f ρ' z' = d) (d0 : 0 < ‖d‖) (lip : inner ℝ d (emb e xr xz - emb f xr' xz') ≤ (q + q' + L * ‖d‖) ^ 2 / 8 * ‖d‖ ^ 2)
    {T : ℕ → ℕ → ℝ} (ok : ∀ c < 4, ∀ k < 4, PairAt (N c) (M k) ‖nD e f (N c) (M k)‖ (nA e f (N c) (M k)) (T c k)) :
    0 ≤ AA (w + w') (emb e xr xz - emb f xr' xz') d + bil s' t' fun k => bil s t fun c => T c k := by
  have tr {a b a1 b1 a2 b2 a3 b3 H H' : ℝ} (u : hyp (a - a1) (b - b1) ≤ H) (v : hyp (a2 - a3) (b2 - b3) ≤ H') :
      |‖emb e a b - emb f a2 b2‖ - ‖emb e a1 b1 - emb f a3 b3‖| ≤ H + H' := by
    refine (abs_norm_sub_norm_le _ _).trans ?_
    --> ⊢ ‖emb e a b - emb f a2 b2 - (emb e a1 b1 - emb f a3 b3)‖ ≤ H + H'
    rw [sub_sub_sub_comm, emb_sub, emb_sub]; /-> ⊢ ‖emb e (a - a1) (b - b1) - emb f (a2 - a3) (b2 - b3)‖ ≤ H + H' -/ exact norm_sub_le_of_le (by rwa [p.norm]) (by rwa [p'.norm])
  have t2 {c k i j} (a : c < 4) (b : k < 4) (u : i < 4) (v : j < 4) : |‖nD e f (N i) (M j)‖ - ‖d‖| ≤ N c 5 + M k 5 := ed ▸ tr (h.d2 c a i u) (g.d2 k b j v)
  by_cases! F : ∃ c < 4, ∃ k < 4, N c 11 + M k 11 ≤ ‖d‖
  --> F : ∃ c < 4, ∃ k < 4, N c 11 + M k 11 ≤ ‖d‖
  · obtain ⟨c0, a0, k0, b0, F⟩ := F
    --> c0 : ℕ;  a0 : c0 < 4;  k0 : ℕ;  b0 : k0 < 4;  F : N c0 11 + M k0 11 ≤ ‖d‖
    obtain ⟨⟨i, j⟩, hm⟩ := Finite.exists_min fun x : Fin 4 × Fin 4 => ‖nD e f (N x.1) (M x.2)‖
    --> i j : Fin 4
    --> hm : ∀ (x : Fin 4 × Fin 4), ‖nD e f (N ↑(i, j).1) (M ↑(i, j).2)‖ ≤ ‖nD e f (N ↑x.1) (M ↑x.2)‖
    have mn (c) (a : c < 4) (k) (b : k < 4) : min ‖d‖ ‖nD e f (N i) (M j)‖ ≤ ‖nD e f (N c) (M k)‖ := min_le_of_right_le (hm (⟨c, a⟩, ⟨k, b⟩))
    have lo (c) (a : c < 4) (k) (b : k < 4) : N c 10 + M k 10 ≤ min ‖d‖ ‖nD e f (N i) (M j)‖ := by
      obtain ⟨_, _⟩ := abs_le.1 (t2 a0 b0 i.2 j.2)
      --> left✝ : -(N c0 5 + M k0 5) ≤ ‖nD e f (N ↑i) (M ↑j)‖ - ‖d‖
      --> right✝ : ‖nD e f (N ↑i) (M ↑j)‖ - ‖d‖ ≤ N c0 5 + M k0 5
      apply le_min <;> linarith [(h.bd c a c0 a0).2.2, (g.bd k b k0 b0).2.2]
    have m0 := (add_pos (h.nd _ a0).2.1 (g.nd _ b0).2.1).trans_le (lo _ a0 _ b0)
    --> m0 : 0 < min ‖d‖ ‖nD e f (N ↑i) (M ↑j)‖
    have := g.u.le fun k b => h.u.le fun c a => (h.far g p p' m0 (ed ▸ min_le_left _ _) mn a b).trans
      (add_le_add le_rfl ((ok c a k b).1 _ (lo c a k b) (le_min (by linarith [(abs_le.1 (t2 a b a b)).2])
        (by unfold nD; linarith [(abs_le.1 (tr (h.d1 c a i i.2) (g.d1 k b j j.2))).1])) (mn c a k b)))
    --> this : (bil s' t' fun k => bil s t fun c => bil s' t' fun k => bil s t fun c => nA e f (N c) (M k)) ≤ bil s' t' fun k => bil s t fun c => AA (w + w') (emb e xr xz - emb f xr' xz') (emb e ρ z - emb f ρ' z') + (nA e f (N c) (M k) + T c k)
    simp only [bil_add, bil_const, ed] at this
    --> this : (bil s' t' …) ≤ AA (w + w') (emb e xr xz - emb f xr' xz') d + ((bil s' t' fun k => bil s t fun c => nA e f (N c) (M k)) + bil s' t' fun c => bil s t fun c_1 => T c_1 c)
    linarith
  --> F : ∀ c < 4, ∀ k < 4, ‖d‖ < N c 11 + M k 11
  · have := g.u.le fun k b => h.u.le fun c a => show 0 ≤ AA (w + w') (emb e xr xz - emb f xr' xz') d + T c k by
      have l := (F c a k b).le
      --> l : ‖d‖ ≤ N c 11 + M k 11
      refine ((ok c a k b).2 (by linarith [(abs_le.1 (t2 a b a b)).2])).trans (add_le_add ?_ le_rfl)
      --> ⊢ (N c 12 + M k 12) / (N c 11 + M k 11) ≤ AA (w + w') (emb e xr xz - emb f xr' xz') d
      refine (div_le_div_of_nonneg_left (add_nonneg (h.nd c a).2.2.1 (g.nd k b).2.2.1) d0 l).trans ?_
      --> ⊢ (N c 12 + M k 12) / ‖d‖ ≤ AA (w + w') (emb e xr xz - emb f xr' xz') d
      have k1 := pow_le_pow_left₀ (by positivity) (add_le_add (le_refl (q + q')) (mul_le_mul_of_nonneg_left l L0)) 2
      --> k1 : (q + q' + L * ‖d‖) ^ 2 ≤ (q + q' + L * (N c 11 + M k 11)) ^ 2
      have k2 : N c 12 + M k 12 + (q + q' + L * ‖d‖) ^ 2 / 8 ≤ w + w' := by
        linarith [(h.nd c a).2.2.2, (g.nd k b).2.2.2, sq_nonneg (q + L * N c 11 - (q' + L * M k 11))]
      unfold AA; field_simp; /-> ⊢ (N c 12 + M k 12) * ‖d‖ ^ 2 ≤ ‖d‖ ^ 2 * (w + w') - inner ℝ d (emb e xr xz - emb f xr' xz') -/ linarith [mul_le_mul_of_nonneg_left k2 (sq_nonneg ‖d‖)]
    --> this : (bil s' t' fun k => bil s t fun c => 0) ≤ bil s' t' fun k => bil s t fun c => AA (w + w') (emb e xr xz - emb f xr' xz') d + T c k
    simpa only [bil_add, bil_const] using this
end

def cheb : ℕ → ℝ → ℝ
  | 0, _ => 1
  | 1, c => c
  | n + 2, c => 2 * c * cheb (n + 1) c - cheb n c
def Ker (x y : ℕ → ℝ) (r : ℝ) : ℝ := (x 2 + y 2 - (x 3 + y 3) / 2) * r⁻¹ -
  ((x 3 - y 3) * (x 0 ^ 2 + x 1 ^ 2 - (y 0 ^ 2 + y 1 ^ 2)) + 2 * ((x 4 - y 4) * (x 1 - y 1))) / 2 * r⁻¹ ^ 3
def PairOK (x y T : ℕ → ℝ) : Prop := ∀ c r : ℝ, |c| ≤ 1 → 0 ≤ r → r ^ 2 = x 0 ^ 2 + y 0 ^ 2 - 2 * x 0 * y 0 * c + (x 1 - y 1) ^ 2 →
  PairAt x y r (Ker x y r) (x 13 + y 13 + ∑ m ∈ range 6, T m * cheb m c)

lemma PairOK.symm {x y T} (h : PairOK x y T) : PairOK y x T := fun c r a b e => by
  --> ⊢ PairAt y x r (Ker y x r) (y 13 + x 13 + ∑ m ∈ range 6, T m * cheb m c)
  obtain ⟨u, v⟩ := h c r a b (by linarith)
  --> u : ∀ (m : ℝ), x 10 + y 10 ≤ m → r - (x 5 + y 5) ≤ m → m ≤ r → Loss x y m ≤ Ker x y r + (x 13 + y 13 + ∑ m ∈ range 6, T m * cheb m c)
  --> v : r ≤ x 11 + y 11 + (x 5 + y 5) → 0 ≤ (x 12 + y 12) / (x 11 + y 11) + (x 13 + y 13 + ∑ m ∈ range 6, T m * cheb m c)
  refine ⟨fun m a b c => ?_, fun a => ?_⟩
  --> a✝ : |c✝| ≤ 1;  e : r ^ 2 = y 0 ^ 2 + x 0 ^ 2 - 2 * y 0 * x 0 * c✝ + (y 1 - x 1) ^ 2
  --> u : ∀ (m : ℝ), x 10 + y 10 ≤ m → r - (x 5 + y 5) ≤ m → m ≤ r → Loss x y m ≤ Ker x y r + (x 13 + y 13 + ∑ m ∈ range 6, T m * cheb m c✝)
  --> v : r ≤ x 11 + y 11 + (x 5 + y 5) → 0 ≤ (x 12 + y 12) / (x 11 + y 11) + (x 13 + y 13 + ∑ m ∈ range 6, T m * cheb m c✝)
  --> m : ℝ;  a : y 10 + x 10 ≤ m;  b : r - (y 5 + x 5) ≤ m;  c : m ≤ r
  --> ⊢ Loss y x m ≤ Ker y x r + (y 13 + x 13 + ∑ m ∈ range 6, T m * cheb m c✝)
  · have := u m (by linarith) (by linarith) c
    --> this : Loss x y m ≤ Ker x y r + (x 13 + y 13 + ∑ m ∈ range 6, T m * cheb m c✝)
    simp only [Loss, Ker] at this ⊢; linarith
  --> a : r ≤ y 11 + x 11 + (y 5 + x 5)
  --> ⊢ 0 ≤ (y 12 + x 12) / (y 11 + x 11) + (y 13 + x 13 + ∑ m ∈ range 6, T m * cheb m c)
  · have := v (by linarith)
    --> this : 0 ≤ (x 12 + y 12) / (x 11 + y 11) + (x 13 + y 13 + ∑ m ∈ range 6, T m * cheb m c)
    rw [add_comm (y 12), add_comm (y 11)]; /-> ⊢ 0 ≤ (x 12 + y 12) / (x 11 + y 11) + (y 13 + x 13 + ∑ m ∈ range 6, T m * cheb m c) -/ linarith

lemma PairOK.scale {x y T} (h : PairOK x y T) {k : ℝ} (p : 0 < k) : PairOK (sc k x) (sc k y) (k * T ·) := fun c r a b e => by
  --> ⊢ PairAt (sc k x) (sc k y) r (Ker (sc k x) (sc k y) r) (sc k x 13 + sc k y 13 + ∑ m ∈ range 6, (fun x => k * T x) m * cheb m c)
  obtain ⟨r, rfl⟩ : ∃ s, r = k * s := ⟨r / k, by field_simp⟩
  --> ⊢ PairAt (sc k x) (sc k y) (k * r) (Ker (sc k x) (sc k y) (k * r)) …
  simp only [sc_all] at e
  --> e : (k * r) ^ 2 = (k * x 0) ^ 2 + (k * y 0) ^ 2 - 2 * (k * x 0) * (k * y 0) * c + (k * x 1 - k * y 1) ^ 2
  obtain ⟨u, v⟩ := h c r a (nonneg_of_mul_nonneg_right b p) (mul_left_cancel₀ (pow_pos p 2).ne' (by linarith))
  --> u : ∀ (m : ℝ), x 10 + y 10 ≤ m → r - (x 5 + y 5) ≤ m → m ≤ r → Loss x y m ≤ Ker x y r + (x 13 + y 13 + ∑ m ∈ range 6, T m * cheb m c)
  --> v : r ≤ x 11 + y 11 + (x 5 + y 5) → 0 ≤ (x 12 + y 12) / (x 11 + y 11) + (x 13 + y 13 + ∑ m ∈ range 6, T m * cheb m c)
  have C {a b : ℝ} (h : k * a ≤ k * b) := le_of_mul_le_mul_left h p
  --> C : ∀ {a b : ℝ}, k * a ≤ k * b → a ≤ b
  simp only [PairAt, Loss, Ker, sc_all, mul_assoc k (T _), ← mul_sum, ← mul_add k] at u v ⊢
  --> u : ∀ (m : ℝ), x 10 + y 10 ≤ m → r - (x 5 + y 5) ≤ m → m ≤ r → (x 8 + y 8) * m⁻¹ ^ 2 + (x 9 + y 9 + (x 5 ^ 2 + y 5 ^ 2) * (x 6 + y 6) / 4) * m⁻¹ ^ 3 + 3 * (x 5 ^ 2 + y 5 ^ 2) * (x 7 + y 7) / 4 * m⁻¹ ^ 4 ≤ (x 2 + y 2 - (x 3 + y 3) / 2) * r⁻¹ - ((x 3 - y 3) * (x 0 ^ 2 + x 1 ^ 2 - (y 0 ^ 2 + y 1 ^ 2)) + 2 * ((x 4 - y 4) * (x 1 - y 1))) / 2 * r⁻¹ ^ 3 + …
  --> ⊢ (long)
  refine ⟨fun m a b c => ?_, fun a => ?_⟩
  --> a✝ : |c✝| ≤ 1
  --> e : (k * r) ^ 2 = (k * x 0) ^ 2 + (k * y 0) ^ 2 - 2 * (k * x 0) * (k * y 0) * c✝ + (k * x 1 - k * y 1) ^ 2
  --> u : ∀ (m : ℝ), x 10 + y 10 ≤ m → r - (x 5 + y 5) ≤ m → m ≤ r → … ≤ … + (x 13 + y 13 + ∑ m ∈ range 6, T m * cheb m c✝)
  --> v : r ≤ x 11 + y 11 + (x 5 + y 5) → 0 ≤ (x 12 + y 12) / (x 11 + y 11) + (x 13 + y 13 + ∑ m ∈ range 6, T m * cheb m c✝)
  --> m : ℝ;  a : k * (x 10 + y 10) ≤ m;  b : k * r - k * (x 5 + y 5) ≤ m;  c : m ≤ k * r  ⊢ (long)
  · obtain ⟨m, rfl⟩ : ∃ s, m = k * s := ⟨m / k, by field_simp⟩
    have := mul_le_mul_of_nonneg_left (u m (C a) (C (by linarith)) (C c)) p.le
    --> this : k * ((x 8 + y 8) * m⁻¹ ^ 2 + (x 9 + y 9 + (x 5 ^ 2 + y 5 ^ 2) * (x 6 + y 6) / 4) * m⁻¹ ^ 3 + 3 * (x 5 ^ 2 + y 5 ^ 2) * (x 7 + y 7) / 4 * m⁻¹ ^ 4) ≤ k * ((x 2 + y 2 - (x 3 + y 3) / 2) * r⁻¹ - ((x 3 - y 3) * (x 0 ^ 2 + x 1 ^ 2 - (y 0 ^ 2 + y 1 ^ 2)) + 2 * ((x 4 - y 4) * (x 1 - y 1))) / 2 * r⁻¹ ^ 3 + (x 13 + y 13 + ∑ m ∈ range 6, T m * cheb m c✝))
    --> ⊢ (long)
    simp only [mul_inv]; generalize m⁻¹ = m' at *; generalize r⁻¹ = r' at *
    --> m' r' : ℝ
    --> u : ∀ (m : ℝ), x 10 + y 10 ≤ m → r - (x 5 + y 5) ≤ m → m ≤ r → … ≤ (x 2 + y 2 - (x 3 + y 3) / 2) * r' - … * r' ^ 3 + …
    --> this : k * ((x 8 + y 8) * m' ^ 2 + … * m' ^ 3 + … * m' ^ 4) ≤ k * ((x 2 + y 2 - (x 3 + y 3) / 2) * r' - … * r' ^ 3 + …)
    --> ⊢ (long)
    exact le_of_eq_of_le (by field_simp) (this.trans_eq (by field_simp))
  --> a : k * r ≤ k * (x 11 + y 11 + (x 5 + y 5))
  --> ⊢ 0 ≤ (k ^ 2 * x 12 + k ^ 2 * y 12) / (k * (x 11 + y 11)) + k * (x 13 + y 13 + ∑ i ∈ range 6, T i * cheb i c)
  · refine (mul_nonneg p.le (v (C a))).trans_eq ?_
    --> ⊢ k * ((x 12 + y 12) / (x 11 + y 11) + (x 13 + y 13 + ∑ m ∈ range 6, T m * cheb m c)) = …
    rw [← mul_add, mul_div_mul_comm, show k ^ 2 / k = k by field_simp]; /-> ⊢ … = k * ((x 12 + y 12) / (x 11 + y 11)) + … -/ ring

lemma nD_sq {e f} (p : Ph e) (q : Ph f) (x y) : ‖nD e f x y‖ ^ 2 = x 0 ^ 2 + y 0 ^ 2 - 2 * x 0 * y 0 * (e.re * f.re + e.im * f.im) + (x 1 - y 1) ^ 2 := by
  unfold Ph at p q
  --> p : e.re ^ 2 + e.im ^ 2 = 1;  q : f.re ^ 2 + f.im ^ 2 = 1
  rw [← real_inner_self_eq_norm_sq]; simp only [nD, inner_sub_left, inner_sub_right, emb_inn, ← sq, p, q]; /-> ⊢ x 0 ^ 2 * 1 + x 1 ^ 2 - (y 0 * x 0 * (f.re * e.re + f.im * e.im) + y 1 * x 1) - (x 0 * y 0 * (e.re * f.re + e.im * f.im) + x 1 * y 1 - (y 0 ^ 2 * 1 + y 1 ^ 2)) = … -/ ring

lemma nA_eq {e f} (p : Ph e) (q : Ph f) (x y) : nA e f x y = Ker x y ‖nD e f x y‖ := by
  have n := nD_sq p q x y
  --> n : ‖nD e f x y‖ ^ 2 = x 0 ^ 2 + y 0 ^ 2 - 2 * x 0 * y 0 * (e.re * f.re + e.im * f.im) + (x 1 - y 1) ^ 2
  unfold Ph at p q
  --> p : e.re ^ 2 + e.im ^ 2 = 1;  q : f.re ^ 2 + f.im ^ 2 = 1
  have i : ‖nD e f x y‖⁻¹ ^ 3 * ‖nD e f x y‖ ^ 2 = ‖nD e f x y‖⁻¹ := by by_cases h : ‖nD e f x y‖ = 0; simp [h]; /-> h : ¬‖nD e f x y‖ = 0 -/ field_simp
  rw [n] at i; rw [nA, AA, Ker]; generalize ‖nD e f x y‖⁻¹ = a at *
  --> a : ℝ
  --> i : a ^ 3 * (x 0 ^ 2 + y 0 ^ 2 - 2 * x 0 * y 0 * (e.re * f.re + e.im * f.im) + (x 1 - y 1) ^ 2) = a
  --> ⊢ (x 2 + y 2) * a - inner ℝ (nD e f x y) (emb e (vR x) (vZ x) - emb f (vR y) (vZ y)) * a ^ 3 = (x 2 + y 2 - (x 3 + y 3) / 2) * a - ((x 3 - y 3) * (x 0 ^ 2 + x 1 ^ 2 - (y 0 ^ 2 + y 1 ^ 2)) + 2 * ((x 4 - y 4) * (x 1 - y 1))) / 2 * a ^ 3
  simp only [nD, inner_sub_left, inner_sub_right, emb_inn, ← sq, p, q, vR, vZ]
  --> ⊢ (x 2 + y 2) * a - (x 0 * (x 3 * x 0) * 1 + x 1 * (x 3 * x 1 + x 4) - (y 0 * (x 3 * x 0) * (f.re * e.re + f.im * e.im) + y 1 * (x 3 * x 1 + x 4)) - (x 0 * (y 3 * y 0) * (e.re * f.re + e.im * f.im) + x 1 * (y 3 * y 1 + y 4) - (y 0 * (y 3 * y 0) * 1 + y 1 * (y 3 * y 1 + y 4)))) * a ^ 3 = …
  linear_combination -(x 3 + y 3) / 2 * i

lemma PairOK.at {x y T e f} (h : PairOK x y T) (p : Ph e) (q : Ph f) :
    PairAt x y ‖nD e f x y‖ (nA e f x y) (x 13 + y 13 + ∑ m ∈ range 6, T m * cheb m (e.re * f.re + e.im * f.im)) := by
  have n := nD_sq p q x y
  --> n : ‖nD e f x y‖ ^ 2 = x 0 ^ 2 + y 0 ^ 2 - 2 * x 0 * y 0 * (e.re * f.re + e.im * f.im) + (x 1 - y 1) ^ 2
  rw [nA_eq p q]; unfold Ph at p q
  --> p : e.re ^ 2 + e.im ^ 2 = 1;  q : f.re ^ 2 + f.im ^ 2 = 1
  --> ⊢ PairAt x y ‖nD e f x y‖ (Ker x y ‖nD e f x y‖) …
  exact h _ _ (abs_le.2 ⟨by linarith [sq_nonneg (e.re + f.re), sq_nonneg (e.im + f.im)], by linarith [sq_nonneg (e.re - f.re), sq_nonneg (e.im - f.im)]⟩) (norm_nonneg _) n

lemma cap_lip {ξ : Space → Space} {W : Space → ℝ} {L : ℝ} (L0 : 0 ≤ L) (c : Differentiable ℝ ξ) (cw : Differentiable ℝ W) (W0 : ∀ y, 0 < W y)
    (m : ∀ y v, inner ℝ v (fderiv ℝ ξ y v) ≤ W y / 2 * ‖v‖ ^ 2) (l : ∀ y v, fderiv ℝ W y v ^ 2 ≤ 4 * L ^ 2 * W y * ‖v‖ ^ 2) (y z : Space) :
    inner ℝ (y - z) (ξ y - ξ z) ≤ (√(W y) + √(W z) + L * ‖y - z‖) ^ 2 / 8 * ‖y - z‖ ^ 2 := by
  obtain ⟨d, rfl⟩ : ∃ d, y = z + d := ⟨y - z, by abel⟩
  --> ⊢ inner ℝ (z + d - z) (ξ (z + d) - ξ z) ≤ (√(W (z + d)) + √(W z) + L * ‖z + d - z‖) ^ 2 / 8 * ‖z + d - z‖ ^ 2
  rw [add_sub_cancel_left]
  --> ⊢ inner ℝ d (ξ (z + d) - ξ z) ≤ (√(W (z + d)) + √(W z) + L * ‖d‖) ^ 2 / 8 * ‖d‖ ^ 2
  have P (t : ℝ) : HasDerivAt (fun t : ℝ => z + t • d) d t := by simpa using ((hasDerivAt_id t).smul_const d).const_add z
  have a (t : ℝ) : HasDerivAt (fun t : ℝ => inner ℝ d (ξ (z + t • d))) (inner ℝ d (fderiv ℝ ξ (z + t • d) d)) t :=
    (innerSL ℝ d).hasFDerivAt.comp_hasDerivAt t ((c _).hasFDerivAt.comp_hasDerivAt t (P t))
  have b (t : ℝ) : HasDerivAt (fun t : ℝ => √(W (z + t • d))) (fderiv ℝ W (z + t • d) d / (2 * √(W (z + t • d)))) t :=
    ((cw _).hasFDerivAt.comp_hasDerivAt t (P t)).sqrt (W0 _).ne'
  obtain ⟨t, ⟨t0, t1⟩, e⟩ := exists_hasDerivAt_eq_slope _ _ one_pos (fun t _ => (a t).continuousAt.continuousWithinAt) fun t _ => a t
  --> t : ℝ
  --> e : inner ℝ d ((fderiv ℝ ξ (z + t • d)) d) = (inner ℝ d (ξ (z + 1 • d)) - inner ℝ d (ξ (z + 0 • d))) / (1 - 0)
  --> t0 : 0 < t;  t1 : t < 1
  have K (s : ℝ) := convex_univ.norm_image_sub_le_of_norm_hasDerivWithin_le (C := L * ‖d‖) (fun t _ => (b t).hasDerivWithinAt) (fun t _ => by
    --> e : inner ℝ d ((fderiv ℝ ξ (z + t✝ • d)) d) = (inner ℝ d (ξ (z + 1 • d)) - inner ℝ d (ξ (z + 0 • d))) / (1 - 0)
    --> t0 : 0 < t✝;  t1 : t✝ < 1;  s : ℝ;  x✝ : t ∈ Set.univ
    --> ⊢ ‖(fderiv ℝ W (z + t • d)) d / (2 * √(W (z + t • d)))‖ ≤ L * ‖d‖
    have := W0 (z + t • d)
    --> this : 0 < W (z + t • d)
    refine abs_le_of_sq_le_sq ?_ (by positivity)
    --> ⊢ ((fderiv ℝ W (z + t • d)) d / (2 * √(W (z + t • d)))) ^ 2 ≤ (L * ‖d‖) ^ 2
    rw [div_pow, mul_pow, Real.sq_sqrt this.le, div_le_iff₀ (by positivity)]; linarith [l (z + t • d) d]) (Set.mem_univ s) (Set.mem_univ t)
  --> K : ∀ (s : ℝ), ‖√(W (z + t • d)) - √(W (z + s • d))‖ ≤ L * ‖d‖ * ‖t - s‖
  have k0 := le_of_abs_le (K 0); have k1 := le_of_abs_le (K 1)
  --> k0 : √(W (z + t • d)) - √(W (z + 0 • d)) ≤ L * ‖d‖ * ‖t - 0‖
  --> k1 : √(W (z + t • d)) - √(W (z + 1 • d)) ≤ L * ‖d‖ * ‖t - 1‖
  simp only [zero_smul, one_smul, add_zero, sub_zero, div_one, Real.norm_eq_abs, abs_of_pos t0, abs_of_neg (sub_neg.2 t1)] at k0 k1 e
  --> k0 : √(W (z + t • d)) - √(W z) ≤ L * ‖d‖ * t
  --> k1 : √(W (z + t • d)) - √(W (z + d)) ≤ L * ‖d‖ * -(t - 1)
  --> e : inner ℝ d ((fderiv ℝ ξ (z + t • d)) d) = inner ℝ d (ξ (z + d)) - inner ℝ d (ξ z)
  rw [inner_sub_right, ← e]
  --> ⊢ inner ℝ d ((fderiv ℝ ξ (z + t • d)) d) ≤ (√(W (z + d)) + √(W z) + L * ‖d‖) ^ 2 / 8 * ‖d‖ ^ 2
  refine (m _ _).trans (mul_le_mul_of_nonneg_right ?_ (sq_nonneg _))
  --> ⊢ W (z + t • d) / 2 ≤ (√(W (z + d)) + √(W z) + L * ‖d‖) ^ 2 / 8
  linarith [(Real.sqrt_le_iff.1 (show √(W (z + t • d)) ≤ (√(W (z + d)) + √(W z) + L * ‖d‖) / 2 by linarith)).2]
end

set_option maxHeartbeats 1000000
noncomputable section
open MeasureTheory Finset Filter Topology ComplexConjugate Numerics

def Pw (ρ : ℝ) (P : ℕ → ℕ → ℝ) : ℝ := ((P 0 0)+(P 2 2))+(((P 1 0)+(((ρ)*(ρ))*(P 1 1)))+((P 1 0)+(((ρ)*(ρ))*(P 1 1))))
def Prr (ρ : ℝ) (P : ℕ → ℕ → ℝ) : ℝ := ((0.5:ℝ)*(Pw ρ P))-(((P 1 0)+(((ρ)*(ρ))*(P 1 1)))+(((ρ)*(ρ))*(P 1 1)))
def Pzz (ρ : ℝ) (P : ℕ → ℕ → ℝ) : ℝ := ((0.5:ℝ)*(Pw ρ P))-(P 2 2)
def Prz (ρ : ℝ) (P : ℕ → ℕ → ℝ) : ℝ := (ρ)*(((0.5:ℝ)*(P 1 2))+(P 2 1))
def Ppp (ρ : ℝ) (P : ℕ → ℕ → ℝ) : ℝ := ((0.5:ℝ)*(Pw ρ P))-(P 1 0)
def Pvr (ρ : ℝ) (P : ℕ → ℕ → ℝ) : ℝ := (ρ)*(((0.5:ℝ)*(P 0 1))+(P 3 0))
def Pvz (ρ : ℝ) (P : ℕ → ℕ → ℝ) : ℝ := ((0.25:ℝ)*(P 0 2))+(P 4 0)
def PdJ (ρ : ℝ) (P : ℕ → ℕ → ℝ) : ℝ := (((P 3 0)+(((ρ)*(ρ))*(P 3 1)))+((P 3 0)+(((ρ)*(ρ))*(P 3 1))))+(P 4 2)
def Pg0 (m : ℕ) (ρ : ℝ) (P : ℕ → ℕ → ℝ) : ℝ := (((P 0 0)*(ρ))*(ρ^(m)))+((P 2 0)*((m:ℝ)*(ρ^(m-1))))
def Pg1 (m : ℕ) (ρ : ℝ) (P : ℕ → ℕ → ℝ) : ℝ := (P 1 0)*(ρ^(m))
def Pg2 (m : ℕ) (ρ : ℝ) (P : ℕ → ℕ → ℝ) : ℝ := (P 2 0)*((m:ℝ)*(ρ^(m-1)))
def Pg3 (m : ℕ) (ρ : ℝ) (P : ℕ → ℕ → ℝ) : ℝ := (((((P 0 0)+(((ρ)*(ρ))*(P 0 1)))+((P 0 0)+(((ρ)*(ρ))*(P 0 1))))+(P 1 2))+((m:ℝ)*((P 0 0)+((P 2 1)+(P 2 1)))))*(ρ^(m))

def pd (F : ℝ × ℝ → ℝ) (d : ℕ) (x : ℝ × ℝ) : ℝ := if d = 0 then F x else if d = 1 then fderiv ℝ F x (1, 0) else fderiv ℝ F x (0, 1)
def cy (y : Space) : ℝ × ℝ := (y 0 ^ 2 + y 1 ^ 2, y 2)
def jet (F : ℕ → ℝ × ℝ → ℝ) (x : ℝ × ℝ) (f d : ℕ) : ℝ := pd (F f) d x

section
variable {A : Type} [NormedCommRing A] [NormedAlgebra ℝ A]
def DD (f : Space → A) (f' : Space → Space → A) : Prop := ContDiff ℝ 1 f ∧ ∀ y v, HasDerivAt (fun t : ℝ => f (y + t • v)) (f' y v) 0
variable {f g : Space → A} {f' g' : Space → Space → A}
lemma DD.fd (h : DD f f') (y v) : fderiv ℝ f y v = f' y v :=
  ((h.1.differentiable one_ne_zero y).hasFDerivAt.hasLineDerivAt v).unique (h.2 y v)
lemma DD.add (h : DD f f') (k : DD g g') : DD (fun y => f y + g y) fun y v => f' y v + g' y v := ⟨h.1.add k.1, fun y v => (h.2 y v).add (k.2 y v)⟩
lemma DD.mul (h : DD f f') (k : DD g g') : DD (fun y => f y * g y) fun y v => f' y v * g y + f y * g' y v :=
  ⟨h.1.mul k.1, fun y v => ((h.2 y v).mul (k.2 y v)).congr_deriv (by simp)⟩
lemma DD.pow (h : DD f f') (m : ℕ) : DD (fun y => f y ^ m) fun y v => m * f y ^ (m - 1) * f' y v :=
  ⟨h.1.pow m, fun y v => ((h.2 y v).fun_pow m).congr_deriv (by simp)⟩
lemma DD.const (a : A) : DD (fun _ => a) fun _ _ => 0 := ⟨contDiff_const, fun _ _ => hasDerivAt_const _ _⟩
end
lemma DD.co (k : Fin 3) : DD (fun y : Space => y k) fun _ v => v k :=
  ⟨(EuclideanSpace.proj (𝕜 := ℝ) k).contDiff, fun y v => ((EuclideanSpace.proj (𝕜 := ℝ) k).hasFDerivAt (x := y)).hasLineDerivAt v⟩
lemma DD.re {f : Space → ℝ} {f'} (h : DD f f') : DD (fun y => (f y : ℂ)) fun y v => (f' y v : ℝ) :=
  ⟨Complex.ofRealCLM.contDiff.comp h.1, fun y v => (h.2 y v).ofReal_comp⟩
lemma DD.jet {F : ℕ → ℝ × ℝ → ℝ} (c : ∀ f, ContDiff ℝ 1 (F f)) (f) :
    DD (fun y => jet F (cy y) f 0) fun y v => 2 * (y 0 * v 0 + y 1 * v 1) * jet F (cy y) f 1 + v 2 * jet F (cy y) f 2 := by
  have s := ((DD.co 0).pow 2).add ((DD.co 1).pow 2)
  --> s : DD (fun y => y.ofLp 0 ^ 2 + y.ofLp 1 ^ 2) fun y v => ↑2 * y.ofLp 0 ^ (2 - 1) * v.ofLp 0 + ↑2 * y.ofLp 1 ^ (2 - 1) * v.ofLp 1
  refine ⟨(c f).comp (s.1.prodMk (DD.co 2).1), fun y v => ?_⟩
  --> y v : Space
  --> ⊢ HasDerivAt (fun t => (fun y => _root_.jet F (cy y) f 0) (y + t • v)) ((fun y v => …) y v) 0
  refine (((c f).differentiable one_ne_zero _).hasFDerivAt.comp_hasDerivAt (0 : ℝ) ((s.2 y v).prodMk ((DD.co 2).2 y v))).congr_deriv ?_
  --> ⊢ (fderiv ℝ (F f) ((fun y => y.ofLp 0 ^ 2 + y.ofLp 1 ^ 2) (y + 0 • v), (fun y => y.ofLp 2) (y + 0 • v))) ((fun y v => ↑2 * y.ofLp 0 ^ (2 - 1) * v.ofLp 0 + ↑2 * y.ofLp 1 ^ (2 - 1) * v.ofLp 1) y v, (fun x v => v.ofLp 2) y v) = … y v
  have e (L : ℝ × ℝ →L[ℝ] ℝ) (a b : ℝ) : L (a, b) = a • L (1, 0) + b • L (0, 1) := by rw [← map_smul, ← map_smul, ← map_add]; /-> ⊢ L (a, b) = L (a • (1, 0) + b • (0, 1)) -/ simp
  rw [e]; simp only [zero_smul, add_zero, smul_eq_mul, _root_.jet, pd, cy]; norm_num only [if_true, if_false]; /-> ⊢ (2 * y.ofLp 0 ^ 1 * v.ofLp 0 + 2 * y.ofLp 1 ^ 1 * v.ofLp 1) * (fderiv ℝ (F f) (y.ofLp 0 ^ 2 + y.ofLp 1 ^ 2, y.ofLp 2)) (1, 0) + v.ofLp 2 * (fderiv ℝ (F f) (y.ofLp 0 ^ 2 + y.ofLp 1 ^ 2, y.ofLp 2)) (0, 1) = … * (fderiv ℝ (F f) (y.ofLp 0 ^ 2 + y.ofLp 1 ^ 2, y.ofLp 2)) (1, 0) + v.ofLp 2 * (fderiv ℝ (F f) (y.ofLp 0 ^ 2 + y.ofLp 1 ^ 2, y.ofLp 2)) (0, 1) -/ ring

def ze (y : Space) : ℂ := y 0 + y 1 * Complex.I
def vf (m : ℕ) (F : ℕ → ℝ × ℝ → ℝ) : Fin 3 → Space → ℂ :=
  ![fun y => jet F (cy y) 0 0 * ze y ^ m * y 0 + jet F (cy y) 2 0 * (m * ze y ^ (m - 1)),
    fun y => jet F (cy y) 0 0 * ze y ^ m * y 1 + jet F (cy y) 2 0 * (m * ze y ^ (m - 1)) * Complex.I, fun y => jet F (cy y) 1 0 * ze y ^ m]
def pv (e : ℂ) (a b c : ℝ) : Fin 3 → ℝ := ![a * e.re - b * e.im, a * e.im + b * e.re, c]
lemma Ph.pv {e} (h : Ph e) (p : Fin 3 → ℝ) : ∃ a b c, p = pv e a b c := by
  refine ⟨p 0 * e.re + p 1 * e.im, p 1 * e.re - p 0 * e.im, p 2, ?_⟩
  --> ⊢ p = _root_.pv e (p 0 * e.re + p 1 * e.im) (p 1 * e.re - p 0 * e.im) (p 2)
  unfold Ph at h
  --> h : e.re ^ 2 + e.im ^ 2 = 1
  ext k; /-> k : Fin 3  ⊢ p k = _root_.pv e (p 0 * e.re + p 1 * e.im) (p 1 * e.re - p 0 * e.im) (p 2) k -/ fin_cases k <;> simp [_root_.pv] <;> grind
lemma emb_co (e a b) : emb e a b 0 = a * e.re ∧ emb e a b 1 = a * e.im ∧ emb e a b 2 = b := ⟨rfl, rfl, rfl⟩
lemma pv_co (e a b c) : pv e a b c 0 = a * e.re - b * e.im ∧ pv e a b c 1 = a * e.im + b * e.re ∧ pv e a b c 2 = c := ⟨rfl, rfl, rfl⟩
lemma Ph.cy {e} (h : Ph e) (ρ z) : cy (emb e ρ z) = (ρ * ρ, z) := by
  unfold Ph at h; simp only [_root_.cy, emb_co]; congr 1; /-> h : e.re ^ 2 + e.im ^ 2 = 1  ⊢ (ρ * e.re) ^ 2 + (ρ * e.im) ^ 2 = ρ * ρ -/ grind
lemma Ph.dot {e} (h : Ph e) (ρ z a b c) : emb e ρ z 0 * _root_.pv e a b c 0 + emb e ρ z 1 * _root_.pv e a b c 1 = ρ * a := by
  unfold Ph at h; simp only [emb_co, pv_co]; /-> h : e.re ^ 2 + e.im ^ 2 = 1  ⊢ ρ * e.re * (a * e.re - b * e.im) + ρ * e.im * (a * e.im + b * e.re) = ρ * a -/ grind
lemma Ph.sq {e} (h : Ph e) (a b c) : _root_.pv e a b c 0 ^ 2 + _root_.pv e a b c 1 ^ 2 = a ^ 2 + b ^ 2 := by
  unfold Ph at h; simp only [pv_co]; /-> h : e.re ^ 2 + e.im ^ 2 = 1  ⊢ (a * e.re - b * e.im) ^ 2 + (a * e.im + b * e.re) ^ 2 = a ^ 2 + b ^ 2 -/ grind

section
variable {F : ℕ → ℝ × ℝ → ℝ} (C : ∀ f, ContDiff ℝ 1 (F f)) {e : ℂ}
def xiF (F : ℕ → ℝ × ℝ → ℝ) (y : Space) : Space := !₂[y 0 * jet F (cy y) 1 0, y 1 * jet F (cy y) 1 0, jet F (cy y) 2 0]
def wF (F : ℕ → ℝ × ℝ → ℝ) (y : Space) : ℝ := jet F (cy y) 0 0 + ∑ k, Jc (xiF F) y k k
def QM (ρ : ℝ) (P : ℕ → ℕ → ℝ) (a b c : ℝ) : ℝ := Prr ρ P * a ^ 2 + Pzz ρ P * c ^ 2 - 2 * Prz ρ P * a * c + Ppp ρ P * b ^ 2
def nuc (ρ z w x b : ℝ) : ℝ := w * (hyp ρ z)⁻¹ - (ρ * x + z * b) * (hyp ρ z)⁻¹ ^ 3 - HAR * (hyp ρ z)⁻¹ ^ 2
def NU (ρ z : ℝ) (P : ℕ → ℕ → ℝ) : ℝ := ∑ c, ch c * nuc ρ (z - Rz c) (Pw ρ P) (ρ * P 1 0) (P 2 0)
def OB (Z ρ z : ℝ) (P : ℕ → ℕ → ℝ) (a b c t : ℝ) : ℝ :=
  QM ρ P a b c - 360 * HAR * (a ^ 2 + b ^ 2 + c ^ 2) + 2 * t * (Pvr ρ P * a + Pvz ρ P * c) + t ^ 2 * (PdJ ρ P - Z * NU ρ z P)
lemma Ph.xi (h : Ph e) (F ρ z) : xiF F (emb e ρ z) = emb e (ρ * jet F (ρ * ρ, z) 1 0) (jet F (ρ * ρ, z) 2 0) := by
  simp only [xiF, h.cy, emb_co]; /-> ⊢ !₂[ρ * e.re * jet F (ρ * ρ, z) 1 0, ρ * e.im * jet F (ρ * ρ, z) 1 0, jet F (ρ * ρ, z) 2 0] = … -/ simp only [emb, mul_right_comm]
lemma Ph.nuc (h : Ph e) (ρ z w x b c) : AA w (emb e x b) (emb e ρ z - Rn c) - HAR * ‖emb e ρ z - Rn c‖⁻¹ ^ 2 = nuc ρ (z - Rz c) w x b := by
  rw [show Rn c = emb e 0 (Rz c) by simp [Rn, emb], emb_sub, sub_zero, AA, h.norm, emb_inn, ← pow_two, ← pow_two, h, mul_one]; /-> ⊢ w * (hyp ρ (z - Rz c))⁻¹ - (ρ * x + (z - Rz c) * b) * (hyp ρ (z - Rz c))⁻¹ ^ 3 - HAR * (hyp ρ (z - Rz c))⁻¹ ^ 2 = _root_.nuc ρ (z - Rz c) w x b -/ rfl
include C
lemma vf_all (m : ℕ) : (∀ k, ContDiff ℝ 1 (vf m F k)) ∧ ∀ y p t, flux (vf m F) y p t =
    2 * t * (jet F (cy y) 0 0 * ze y ^ m * (y 0 * p 0 + y 1 * p 1 : ℝ) + jet F (cy y) 2 0 * (m * ze y ^ (m - 1)) * (p 0 + p 1 * Complex.I) + jet F (cy y) 1 0 * ze y ^ m * p 2) +
    t ^ 2 * (ze y ^ m * (2 * jet F (cy y) 0 0 + 2 * (cy y).1 * jet F (cy y) 0 1 + jet F (cy y) 1 2) + (jet F (cy y) 0 0 + 2 * jet F (cy y) 2 1) * (m * ze y ^ (m - 1)) * ze y) := by
  have z : DD ze _ := (DD.co 0).re.add ((DD.co 1).re.mul (DD.const Complex.I))
  --> z : DD ze fun y v => ↑(v.ofLp 0) + (↑(v.ofLp 1) * Complex.I + ↑(y.ofLp 1) * 0)
  have a := (DD.jet C 0).re.mul (z.pow m)
  --> a : DD (fun y => ↑(jet F (cy y) 0 0) * ze y ^ m) fun y v => ↑(2 * (y.ofLp 0 * v.ofLp 0 + y.ofLp 1 * v.ofLp 1) * jet F (cy y) 0 1 + v.ofLp 2 * jet F (cy y) 0 2) * ze y ^ m + ↑(jet F (cy y) 0 0) * (↑m * ze y ^ (m - 1) * (↑(v.ofLp 0) + (↑(v.ofLp 1) * Complex.I + ↑(y.ofLp 1) * 0)))
  have c := (DD.jet C 2).re.mul ((DD.const (m : ℂ)).mul (z.pow (m - 1)))
  --> c : DD (fun y => ↑(jet F (cy y) 2 0) * (↑m * ze y ^ (m - 1))) fun y v => ↑(2 * (y.ofLp 0 * v.ofLp 0 + y.ofLp 1 * v.ofLp 1) * jet F (cy y) 2 1 + v.ofLp 2 * jet F (cy y) 2 2) * (↑m * ze y ^ (m - 1)) + ↑(jet F (cy y) 2 0) * (0 * ze y ^ (m - 1) + ↑m * (↑(m - 1) * ze y ^ (m - 1 - 1) * (↑(v.ofLp 0) + (↑(v.ofLp 1) * Complex.I + ↑(y.ofLp 1) * 0))))
  have h0 : DD (vf m F 0) _ := (a.mul (DD.co 0).re).add c
  have h1 : DD (vf m F 1) _ := (a.mul (DD.co 1).re).add (c.mul (DD.const Complex.I))
  have h2 : DD (vf m F 2) _ := (DD.jet C 1).re.mul (z.pow m)
  --> h2 : DD (vf m F 2) fun y v => ↑(2 * (y.ofLp 0 * v.ofLp 0 + y.ofLp 1 * v.ofLp 1) * jet F (cy y) 1 1 + v.ofLp 2 * jet F (cy y) 1 2) * ze y ^ m + ↑(jet F (cy y) 1 0) * (↑m * ze y ^ (m - 1) * (↑(v.ofLp 0) + (↑(v.ofLp 1) * Complex.I + ↑(y.ofLp 1) * 0)))
  refine ⟨fun k => by fin_cases k; exacts [h0.1, h1.1, h2.1], fun y p t => ?_⟩
  --> y : Space;  p : Fin 3 → ℝ;  t : ℝ
  simp only [flux, Fin.sum_univ_three, h0.fd, h1.fd, h2.fd, show (cy y).1 = y 0 ^ 2 + y 1 ^ 2 from rfl]
  simp [vf, e3]
  generalize ze y ^ m = A; generalize ze y ^ (m - 1) = B; generalize ze y ^ (m - 1 - 1) = D; generalize ((m - 1 : ℕ) : ℂ) = n
  --> A B D n : ℂ  ⊢ (long)
  unfold ze; ring_nf; simp only [Complex.I_sq]; ring

lemma vf_flux (h : Ph e) (m : ℕ) (ρ z a b c t : ℝ) : flux (vf m F) (emb e ρ z) (pv e a b c) t = e ^ m *
    ⟨2 * t * (Pg0 m ρ (jet F (ρ * ρ, z)) * a + Pg1 m ρ (jet F (ρ * ρ, z)) * c) + t ^ 2 * Pg3 m ρ (jet F (ρ * ρ, z)), 2 * t * Pg2 m ρ (jet F (ρ * ρ, z)) * b⟩ := by
  have z1 : ze (emb e ρ z) = ρ * e := by apply Complex.ext <;> simp [ze, emb_co]
  have z2 : pv e a b c 0 + pv e a b c 1 * Complex.I = (a + b * Complex.I) * e := by apply Complex.ext <;> simp [pv_co]
  rw [(vf_all C m).2, h.dot, h.cy, z1, z2, Complex.mk_eq_add_mul_I]
  simp only [Pg0, Pg1, Pg2, Pg3, pv_co]
  cases m <;> (try simp only [Nat.add_sub_cancel]) <;> push_cast <;> ring

lemma xi_cd : ContDiff ℝ 1 (xiF F) := contDiff_euclidean.2 fun k => by
  --> ⊢ ContDiff ℝ 1 fun x => (xiF F x).ofLp k
  fin_cases k; /-> ⊢ ContDiff ℝ 1 fun x => (xiF F x).ofLp ((fun i => i) ⟨0, ⋯⟩) -/ exacts [((DD.co 0).mul (DD.jet C 1)).1, ((DD.co 1).mul (DD.jet C 1)).1, (DD.jet C 2).1]
lemma xi_fd (y v : Space) (l) : fderiv ℝ (xiF F) y v l =
    ![v 0 * jet F (cy y) 1 0 + y 0 * (2 * (y 0 * v 0 + y 1 * v 1) * jet F (cy y) 1 1 + v 2 * jet F (cy y) 1 2),
      v 1 * jet F (cy y) 1 0 + y 1 * (2 * (y 0 * v 0 + y 1 * v 1) * jet F (cy y) 1 1 + v 2 * jet F (cy y) 1 2),
      2 * (y 0 * v 0 + y 1 * v 1) * jet F (cy y) 2 1 + v 2 * jet F (cy y) 2 2] l := by
  have : fderiv ℝ (fun y => xiF F y l) y v = fderiv ℝ (xiF F) y v l :=
    congrArg (· v) ((EuclideanSpace.proj (𝕜 := ℝ) l).hasFDerivAt.comp y ((xi_cd C).differentiable one_ne_zero y).hasFDerivAt).fderiv
  rw [← this]
  --> ⊢ (fderiv ℝ (fun y => (xiF F y).ofLp l) y) v = …
  fin_cases l; /-> this : (fderiv ℝ (fun y => (xiF F y).ofLp ((fun i => i) ⟨0, ⋯⟩)) y) v = ((fderiv ℝ (xiF F) y) v).ofLp ((fun i => i) ⟨0, ⋯⟩)  ⊢ (fderiv ℝ (fun y => (xiF F y).ofLp ((fun i => i) ⟨0, ⋯⟩)) y) v = … ((fun i => i) ⟨0, ⋯⟩) -/ exacts [((DD.co 0).mul (DD.jet C 1)).fd y v, ((DD.co 1).mul (DD.jet C 1)).fd y v, (DD.jet C 2).fd y v]
lemma wF_eq (h : Ph e) (ρ z) : wF F (emb e ρ z) = Pw ρ (jet F (ρ * ρ, z)) := by
  simp [wF, Jc, xi_fd C, Fin.sum_univ_three, e3, h.cy, emb_co, Pw]
  --> ⊢ jet F (ρ * ρ, z) 0 0 + (jet F (ρ * ρ, z) 1 0 + ρ * e.re * (2 * (ρ * e.re) * jet F (ρ * ρ, z) 1 1) + (jet F (ρ * ρ, z) 1 0 + ρ * e.im * (2 * (ρ * e.im) * jet F (ρ * ρ, z) 1 1)) + jet F (ρ * ρ, z) 2 2) = jet F (ρ * ρ, z) 0 0 + jet F (ρ * ρ, z) 2 2 + (jet F (ρ * ρ, z) 1 0 + ρ * ρ * jet F (ρ * ρ, z) 1 1 + (jet F (ρ * ρ, z) 1 0 + ρ * ρ * jet F (ρ * ρ, z) 1 1))
  unfold Ph at h; /-> h : e.re ^ 2 + e.im ^ 2 = 1 -/ grind
lemma xi_inn (y v : Space) : inner ℝ v (fderiv ℝ (xiF F) y v) = ∑ k, v k * ∑ l, Jc (xiF F) y k l * v l := by
  rw [inn3]; simp [Jc, xi_fd C, Fin.sum_univ_three, e3]; ring
lemma xi_quad (h : Ph e) (ρ z a b c) : ∑ k, pv e a b c k * ∑ l, Jc (xiF F) (emb e ρ z) k l * pv e a b c l =
    Pw ρ (jet F (ρ * ρ, z)) / 2 * (a ^ 2 + b ^ 2 + c ^ 2) - QM ρ (jet F (ρ * ρ, z)) a b c := by
  have E (y : Space) (p : Fin 3 → ℝ) : ∑ k, p k * ∑ l, Jc (xiF F) y k l * p l = (p 0 ^ 2 + p 1 ^ 2) * jet F (cy y) 1 0 + 2 * (y 0 * p 0 + y 1 * p 1) ^ 2 * jet F (cy y) 1 1 +
      (y 0 * p 0 + y 1 * p 1) * p 2 * (jet F (cy y) 1 2 + 2 * jet F (cy y) 2 1) + p 2 ^ 2 * jet F (cy y) 2 2 := by
    simp [Jc, xi_fd C, Fin.sum_univ_three, e3]; ring
  rw [E, h.dot, h.sq, h.cy]; simp only [QM, Prr, Pzz, Prz, Ppp, pv_co]; ring
lemma ob_eq (h : Ph e) (Z ρ z a b c t) : ob Z HAR (wF F) (fun y => jet F (cy y) 0 0) (xiF F) (emb e ρ z) (pv e a b c) t +
    (flux (vf 0 fun f => F (3 + f)) (emb e ρ z) (pv e a b c) t).re = OB Z ρ z (jet F (ρ * ρ, z)) a b c t := by
  have E (y : Space) (p : Fin 3 → ℝ) : ∑ k, d3 k (fun y => jet F (cy y) 0 0) y * p k = 2 * (y 0 * p 0 + y 1 * p 1) * jet F (cy y) 0 1 + p 2 * jet F (cy y) 0 2 := by
    simp only [d3, (DD.jet C 0).fd]; simp [Fin.sum_univ_three, e3]; /-> ⊢ 2 * y.ofLp 0 * jet F (cy y) 0 1 * p 0 + 2 * y.ofLp 1 * jet F (cy y) 0 1 * p 1 + jet F (cy y) 0 2 * p 2 = … -/ ring
  have J (x f d) : jet (fun f => F (3 + f)) x f d = jet F x (3 + f) d := rfl
  rw [ob, xi_quad C h, E, h.dot, h.cy, wF_eq C h, h.xi, vf_flux (fun _ => C _) h, Fin.sum_univ_three, h.sq]
  simp only [h.nuc, OB, NU, pow_zero, one_mul, Pg0, Pg1, Pg3, Pvr, Pvz, PdJ, pv_co, J, Nat.reduceAdd, Nat.cast_zero]; ring
end
end

set_option maxHeartbeats 1000000
noncomputable section
open MeasureTheory Finset Filter Topology ComplexConjugate Numerics

lemma Ph.mc {e} (h : Ph e) : e * conj e = 1 := by
  unfold Ph at h; apply Complex.ext <;> simp <;> linarith
lemma cheb_re {z : ℂ} (h : Ph z) : ∀ m, cheb m z.re = (z ^ m).re
  | 0 => by simp [cheb]
  | 1 => by simp [cheb]
  | n + 2 => by
    --> ⊢ cheb (n + 2) z.re = (z ^ (n + 2)).re
    rw [cheb, cheb_re h (n + 1), cheb_re h n]; unfold Ph at h
    --> h : z.re ^ 2 + z.im ^ 2 = 1  ⊢ 2 * z.re * (z ^ (n + 1)).re - (z ^ n).re = (z ^ (n + 2)).re
    simp only [pow_succ z, Complex.mul_re, Complex.mul_im]; /-> ⊢ 2 * z.re * ((z ^ n).re * z.re - (z ^ n).im * z.im) - (z ^ n).re = ((z ^ n).re * z.re - (z ^ n).im * z.im) * z.re - ((z ^ n).re * z.im + (z ^ n).im * z.re) * z.im -/ linear_combination (z ^ n).re * h
lemma ph_ex {c : ℝ} (h : |c| ≤ 1) : Ph ⟨c, √(1 - c ^ 2)⟩ := by
  have := (sq_le_one_iff_abs_le_one c).2 h
  --> this : c ^ 2 ≤ 1
  simp only [Ph]; /-> ⊢ c ^ 2 + √(1 - c ^ 2) ^ 2 = 1 -/ rw [Real.sq_sqrt] <;> linarith
lemma Ph.one {e} (h : Ph e) : ‖e‖ = 1 := by rw [Complex.norm_eq_sqrt_sq_add_sq, h, Real.sqrt_one]
lemma cheb_le {c : ℝ} (h : |c| ≤ 1) (m) : |cheb m c| ≤ 1 := by
  have := cheb_re (ph_ex h) m
  --> this : cheb m { re := c, im := √(1 - c ^ 2) }.re = ({ re := c, im := √(1 - c ^ 2) } ^ m).re
  simp only at this; rw [this]
  --> this : cheb m c = ({ re := c, im := √(1 - c ^ 2) } ^ m).re
  --> ⊢ |({ re := c, im := √(1 - c ^ 2) } ^ m).re| ≤ 1
  exact (Complex.abs_re_le_norm _).trans (by rw [norm_pow, (ph_ex h).one, one_pow])

def uu (n E m i : ℕ) : ℝ := 2 ^ E * rlv (ngu n E m i)
def TT (n E j G m : ℕ) : ℝ := ∑ k ∈ range (jof (m + 1) - jof m), (jas n 0 (jof m + k) * jas j 1 (jof m + k) + jas n 1 (jof m + k) * jas j 0 (jof m + k)) -
  ∑' i, uu n E m i * uu j G m i
def QQ (n E : ℕ) (X : ℕ → ℂ) : ℝ := 4 ^ E * vmn n + ∑ k ∈ range 31, jas n 0 k * (X k).re +
  ∑ k ∈ range 31, (10 * jas n 1 k * ((X k).re + jas n 1 k) - (((X k).re + jas n 1 k) ^ 2 + (X k).im ^ 2)) -
  ∑ a ∈ range 31, ∑ b ∈ range 31, (((X a).re + jas n 1 a) * lam n 0 a b * ((X b).re + jas n 1 b) + (X a).im * lam n 1 a b * (X b).im)
lemma rlv0 : rlv 16777216 = 0 := by simp [rlv]
lemma uu_sum (n E m) (g : ℕ → ℝ) : HasSum (fun i => uu n E m i * g i) (∑ k ∈ range (uln E m), 2 ^ E * rlv (nfu n m k) * g (ulo E m + k)) := by
  have : HasSum (fun i => uu n E m i * g i) _ := hasSum_sum_of_ne_finset_zero (s := Ico (ulo E m) (ulo E m + uln E m)) fun i h => by
    --> i : ℕ;  h : i ∉ Ico (ulo E m) (ulo E m + uln E m)  ⊢ uu n E m i * g i = 0
    rw [mem_Ico] at h; /-> h : ¬(ulo E m ≤ i ∧ i < ulo E m + uln E m) -/ simp only [uu, ngu, if_neg h, rlv0, mul_zero, zero_mul]
  --> this : HasSum (fun i => uu n E m i * g i) (∑ b ∈ Ico (ulo E m) (ulo E m + uln E m), uu n E m b * g b)
  rwa [sum_Ico_eq_sum_range, Nat.add_sub_cancel_left, sum_congr rfl fun k h => ?_] at this
  --> this : HasSum (fun i => uu n E m i * g i) (∑ k ∈ range (uln E m), uu n E m (ulo E m + k) * g (ulo E m + k))
  --> k : ℕ;  h : k ∈ range (uln E m)
  --> ⊢ uu n E m (ulo E m + k) * g (ulo E m + k) = 2 ^ E * rlv (nfu n m k) * g (ulo E m + k)
  simp [uu, ngu, mem_range.1 h]
lemma uln_min (E m) : uln (min E 3) m = uln E m := by
  unfold uln; /-> ⊢ (if min E 3 < 3 then dKK m + dSS m * (min E 3 + 1) else dSS m * 4) = if E < 3 then dKK m + dSS m * (E + 1) else dSS m * 4 -/ split_ifs <;> first | omega | rw [min_eq_left (by omega)]
lemma four (E : ℕ) : (4 : ℝ) ^ E = 2 ^ E * 2 ^ E := by rw [← mul_pow]; norm_num

theorem alg (n E : Fin 10 → ℕ) (e : Fin 10 → ℂ) (hl : ∀ i, lev (n i) = min (E i) 3) (p : ∀ i, Ph (e i)) :
    ∑ i, ∑ j ∈ univ.erase i, (sc (4 ^ E i) (nod (n i)) 13 + sc (4 ^ E j) (nod (n j)) 13 +
      ∑ m ∈ range 6, TT (n i) (E i) (n j) (E j) m * cheb m ((e i).re * (e j).re + (e i).im * (e j).im)) ≤
    2 * ∑ i, QQ (n i) (E i) fun k => (∑ j ∈ univ.erase i, jas (n j) 1 k * e j ^ Numerics.mod k) * conj (e i) ^ Numerics.mod k := by
  have on (i) (m : ℕ) : e i ^ m * conj (e i) ^ m = 1 := by rw [← mul_pow, (p i).mc, one_pow]
  obtain ⟨C, hC⟩ : ∃ C : ℕ → Fin 10 → Fin 10 → ℝ, ∀ m i j, C m i j = (e j ^ m * conj (e i) ^ m).re := ⟨_, fun _ _ _ => rfl⟩
  have C1 (m i j) : cheb m ((e i).re * (e j).re + (e i).im * (e j).im) = C m i j := by
    rw [hC, ← mul_pow, ← cheb_re]
    --> ⊢ cheb m ((e i).re * (e j).re + (e i).im * (e j).im) = cheb m (e j * (starRingEnd ℂ) (e i)).re
    · congr 1; simp; /-> ⊢ (e i).re * (e j).re + (e i).im * (e j).im = (e j).re * (e i).re + (e j).im * (e i).im -/ ring
    --> ⊢ Ph (e j * (starRingEnd ℂ) (e i))
    · have a := p i; have b := p j; simp [Ph] at a b ⊢; /-> a : (e i).re ^ 2 + (e i).im ^ 2 = 1;  b : (e j).re ^ 2 + (e j).im ^ 2 = 1  ⊢ ((e j).re * (e i).re + (e j).im * (e i).im) ^ 2 + (-((e j).re * (e i).im) + (e j).im * (e i).re) ^ 2 = 1 -/ grind
  have C2 (m i j) : C m i j = (e i ^ m).re * (e j ^ m).re + (e i ^ m).im * (e j ^ m).im := by
    rw [hC, ← map_pow, Complex.mul_re, Complex.conj_re, Complex.conj_im]; /-> ⊢ (e j ^ m).re * (e i ^ m).re - (e j ^ m).im * -(e i ^ m).im = … -/ ring
  have C3 (m i) : C m i i = 1 := by rw [hC, on]; /-> ⊢ Complex.re 1 = 1 -/ rfl
  obtain ⟨A, hA⟩ : ∃ A : Fin 10 → Fin 10 → ℝ, ∀ i j, A i j = ∑ k ∈ range 31, jas (n i) 0 k * (jas (n j) 1 k * C (Numerics.mod k) i j) := ⟨_, fun _ _ => rfl⟩
  obtain ⟨U, hU⟩ : ∃ U : Fin 10 → Fin 10 → ℝ, ∀ i j, U i j = ∑ m ∈ range 6, (∑' l, uu (n i) (E i) m l * uu (n j) (E j) m l) * C m i j := ⟨_, fun _ _ => rfl⟩
  have t1 (i j) : ∑ m ∈ range 6, TT (n i) (E i) (n j) (E j) m * C m i j = A i j + A j i - U i j := by
    have S (g : ℕ → ℕ → ℝ) : ∑ k ∈ range 31, g (Numerics.mod k) k = ∑ m ∈ range 6, ∑ k ∈ range (jof (m + 1) - jof m), g m (jof m + k) := by
      simp [sum_range_succ, jof, Numerics.mod]; ring
    rw [hA, hA, hU, S fun m k => jas (n i) 0 k * (jas (n j) 1 k * C m i j), S fun m k => jas (n j) 0 k * (jas (n i) 1 k * C m j i), ← sum_add_distrib, ← sum_sub_distrib]
    --> ⊢ … = ∑ x ∈ range 6, (∑ k ∈ range (jof (x + 1) - jof x), jas (n i) 0 (jof x + k) * (jas (n j) 1 (jof x + k) * C x i j) + ∑ k ∈ range (jof (x + 1) - jof x), jas (n j) 0 (jof x + k) * (jas (n i) 1 (jof x + k) * C x j i) - (∑' (l : ℕ), uu (n i) (E i) x l * uu (n j) (E j) x l) * C x i j)
    refine sum_congr rfl fun m _ => ?_
    --> m : ℕ;  x✝ : m ∈ range 6
    --> ⊢ … = ∑ k ∈ range (jof (m + 1) - jof m), jas (n i) 0 (jof m + k) * (jas (n j) 1 (jof m + k) * C m i j) + ∑ k ∈ range (jof (m + 1) - jof m), jas (n j) 0 (jof m + k) * (jas (n i) 1 (jof m + k) * C m j i) - (∑' (l : ℕ), uu (n i) (E i) m l * uu (n j) (E j) m l) * C m i j
    rw [TT, sub_mul, sum_mul, ← sum_add_distrib]; congr 1
    --> ⊢ ∑ i_1 ∈ range (jof (m + 1) - jof m), (jas (n i) 0 (jof m + i_1) * jas (n j) 1 (jof m + i_1) + jas (n i) 1 (jof m + i_1) * jas (n j) 0 (jof m + i_1)) * C m i j = ∑ x ∈ range (jof (m + 1) - jof m), (jas (n i) 0 (jof m + x) * (jas (n j) 1 (jof m + x) * C m i j) + jas (n j) 0 (jof m + x) * (jas (n i) 1 (jof m + x) * C m j i))
    exact sum_congr rfl fun k _ => by rw [C2, C2]; ring
  have u0 : 0 ≤ ∑ i, ∑ j, U i j := by
    simp only [hU]; rw [sum_comm_cycle]
    --> ⊢ 0 ≤ ∑ z ∈ range 6, ∑ x, ∑ y, (∑' (l : ℕ), uu (n x) (E x) z l * uu (n y) (E y) z l) * C z x y
    refine sum_nonneg fun m _ => HasSum.nonneg (fun l => ?_) (hasSum_sum fun i _ => hasSum_sum fun j _ => (uu_sum (n i) (E i) m (uu (n j) (E j) m)).summable.hasSum.mul_right (C m i j))
    --> m : ℕ;  x✝ : m ∈ range 6;  l : ℕ
    --> ⊢ 0 ≤ ∑ i, ∑ i_1, uu (n i) (E i) m l * uu (n i_1) (E i_1) m l * C m i i_1
    refine (add_nonneg (mul_self_nonneg (∑ i, uu (n i) (E i) m l * (e i ^ m).re)) (mul_self_nonneg (∑ i, uu (n i) (E i) m l * (e i ^ m).im))).trans_eq ?_
    --> ⊢ (∑ i, uu (n i) (E i) m l * (e i ^ m).re) * ∑ i, uu (n i) (E i) m l * (e i ^ m).re + (∑ i, uu (n i) (E i) m l * (e i ^ m).im) * ∑ i, uu (n i) (E i) m l * (e i ^ m).im = …
    simp only [sum_mul_sum, ← sum_add_distrib]
    --> ⊢ ∑ x, ∑ x_1, (uu (n x) (E x) m l * (e x ^ m).re * (uu (n x_1) (E x_1) m l * (e x_1 ^ m).re) + uu (n x) (E x) m l * (e x ^ m).im * (uu (n x_1) (E x_1) m l * (e x_1 ^ m).im)) = …
    exact sum_congr rfl fun i _ => sum_congr rfl fun j _ => by rw [C2]; /-> i : Fin 10;  x✝¹ : i ∈ univ;  j : Fin 10;  x✝ : j ∈ univ  ⊢ uu (n i) (E i) m l * (e i ^ m).re * (uu (n j) (E j) m l * (e j ^ m).re) + uu (n i) (E i) m l * (e i ^ m).im * (uu (n j) (E j) m l * (e j ^ m).im) = uu (n i) (E i) m l * uu (n j) (E j) m l * ((e i ^ m).re * (e j ^ m).re + (e i ^ m).im * (e j ^ m).im) -/ ring
  have v (i) : 4 ^ E i * vmn (n i) = 9 * sc (4 ^ E i) (nod (n i)) 13 + U i i / 2 := by
    have : U i i = 4 ^ E i * ∑ m ∈ range 6, ∑ k ∈ range (uln (lev (n i)) m), rlv (nfu (n i) m k) * rlv (nfu (n i) m k) := by
      simp only [hU, C3, mul_one, (uu_sum _ _ _ _).tsum_eq, hl, uln_min, mul_sum]
      --> ⊢ ∑ x ∈ range 6, ∑ k ∈ range (uln (E i) x), 2 ^ E i * rlv (nfu (n i) x k) * uu (n i) (E i) x (ulo (E i) x + k) = ∑ x ∈ range 6, ∑ i_1 ∈ range (uln (E i) x), 4 ^ E i * (rlv (nfu (n i) x i_1) * rlv (nfu (n i) x i_1))
      refine sum_congr rfl fun m _ => sum_congr rfl fun k h => ?_
      --> m : ℕ;  x✝ : m ∈ range 6;  k : ℕ;  h : k ∈ range (uln (E i) m)
      --> ⊢ 2 ^ E i * rlv (nfu (n i) m k) * uu (n i) (E i) m (ulo (E i) m + k) = 4 ^ E i * (rlv (nfu (n i) m k) * rlv (nfu (n i) m k))
      simp [uu, ngu, mem_range.1 h, four]; /-> ⊢ 2 ^ E i * rlv (nfu (n i) m k) * (2 ^ E i * rlv (nfu (n i) m k)) = 2 ^ E i * 2 ^ E i * … -/ ring
    simp only [this, vmn, sc_all]; /-> ⊢ 4 ^ E i * (9 * nod (n i) 13 + (∑ m ∈ range 6, ∑ j ∈ range (uln (lev (n i)) m), rlv (nfu (n i) m j) * rlv (nfu (n i) m j)) / 2) = 9 * (4 ^ E i * nod (n i) 13) + (4 ^ E i * ∑ m ∈ range 6, ∑ j ∈ range (uln (lev (n i)) m), rlv (nfu (n i) m j) * rlv (nfu (n i) m j)) / 2 -/ ring
  obtain ⟨φ, hφ⟩ : ∃ φ : Fin 10 → ℕ → ℂ, ∀ j k, φ j k = jas (n j) 1 k * e j ^ Numerics.mod k := ⟨_, fun _ _ => rfl⟩
  obtain ⟨Φ, hΦ⟩ : ∃ Φ : ℕ → ℂ, ∀ k, ∑ j, φ j k = Φ k := ⟨_, fun _ => rfl⟩
  have q (i) : (QQ (n i) (E i) fun k => (∑ j ∈ univ.erase i, φ j k) * conj (e i) ^ Numerics.mod k) = 4 ^ E i * vmn (n i) + ∑ j ∈ univ.erase i, A i j +
      ∑ k ∈ range 31, (10 * (Φ k * conj (φ i k)).re - (Φ k * conj (Φ k)).re) -
      ∑ a ∈ range 31, ∑ b ∈ range 31, ∑ c ∈ range 31, (dms a b c * (Φ a * Φ b * conj (φ i c)).re - dms c a b * (φ i c * Φ a * conj (Φ b)).re) := by
    obtain ⟨Y, hY⟩ : ∃ Y : ℕ → ℂ, ∀ k, Φ k = Y k * e i ^ Numerics.mod k := ⟨fun k => Φ k * conj (e i) ^ Numerics.mod k, fun k => by linear_combination -Φ k * on i (Numerics.mod k)⟩
    have X (k) : (∑ j ∈ univ.erase i, φ j k) * conj (e i) ^ Numerics.mod k = Y k - jas (n i) 1 k := by
      rw [sum_erase_eq_sub (mem_univ _), hΦ, hY, hφ, ← sub_mul, mul_assoc, on, mul_one]
    have K (a b : ℂ) (m : ℕ) : a * e i ^ m * conj (b * e i ^ m) = a * conj b := by rw [map_mul, map_pow]; /-> ⊢ a * e i ^ m * ((starRingEnd ℂ) b * (starRingEnd ℂ) (e i) ^ m) = a * (starRingEnd ℂ) b -/ linear_combination a * conj b * on i m
    have K3 (x y z : ℂ) (a b c) : dms a b c * (x * e i ^ Numerics.mod a * (y * e i ^ Numerics.mod b) * conj (z * e i ^ Numerics.mod c)).re = dms a b c * (x * y * conj z).re := by
      unfold dms; split_ifs with h
      --> h : mod a + mod b = mod c  ⊢ dD a b c * … = dD a b c * (x * y * (starRingEnd ℂ) z).re
      · rw [mul_mul_mul_comm, ← pow_add, h, K]
      --> h : ¬mod a + mod b = mod c  ⊢ 0 * … = 0 * (x * y * (starRingEnd ℂ) z).re
      · simp
    have Y0 (k) (h : Numerics.mod k = 0) : (Y k).im = 0 := by simpa [← hΦ, hφ, h] using congrArg Complex.im (hY k).symm
    unfold QQ
    refine congrArg₂ _ (congrArg₂ _ (congrArg _ ?_) (sum_congr rfl fun k _ => ?_)) (sum_congr rfl fun a _ => sum_congr rfl fun b _ => ?_)
    --> ⊢ ∑ k ∈ range 31, jas (n i) 0 k * ((fun k => …) k).re = ∑ j ∈ univ.erase i, A i j
    · simp only [hA, hC, hφ, sum_mul, Complex.re_sum, mul_sum, mul_assoc, Complex.re_ofReal_mul]; /-> ⊢ ∑ x ∈ range 31, ∑ i_1 ∈ univ.erase i, jas (n i) 0 x * (jas (n i_1) 1 x * (e i_1 ^ mod x * (starRingEnd ℂ) (e i) ^ mod x).re) = ∑ x ∈ univ.erase i, ∑ x_1 ∈ range 31, jas (n i) 0 x_1 * (jas (n x) 1 x_1 * (e x ^ mod x_1 * (starRingEnd ℂ) (e i) ^ mod x_1).re) -/ exact sum_comm
    --> k : ℕ;  x✝ : k ∈ range 31
    --> ⊢ 10 * jas (n i) 1 k * (((fun k => …) k).re + jas (n i) 1 k) - ((((fun k => (∑ j ∈ univ.erase i, φ j k) * (starRingEnd ℂ) (e i) ^ mod k) k).re + jas (n i) 1 k) ^ 2 + ((fun k => (∑ j ∈ univ.erase i, φ j k) * (starRingEnd ℂ) (e i) ^ mod k) k).im ^ 2) = … - (Φ k * (starRingEnd ℂ) (Φ k)).re
    · simp only [X]; simp only [hY, hφ, K]; simp; /-> ⊢ 10 * jas (n i) 1 k * (Y k).re - ((Y k).re ^ 2 + (Y k).im ^ 2) = 10 * ((Y k).re * jas (n i) 1 k) - ((Y k).re * (Y k).re + (Y k).im * (Y k).im) -/ ring
    --> a : ℕ;  x✝¹ : a ∈ range 31;  b : ℕ;  x✝ : b ∈ range 31
    --> ⊢ (((fun k => …) a).re + jas (n i) 1 a) * lam (n i) 0 a b * (((fun k => (∑ j ∈ univ.erase i, φ j k) * (starRingEnd ℂ) (e i) ^ mod k) b).re + jas (n i) 1 b) + ((fun k => (∑ j ∈ univ.erase i, φ j k) * (starRingEnd ℂ) (e i) ^ mod k) a).im * lam (n i) 1 a b * ((fun k => (∑ j ∈ univ.erase i, φ j k) * (starRingEnd ℂ) (e i) ^ mod k) b).im = …
    · simp only [X]; simp only [lam, mul_sum, sum_mul, ← sum_add_distrib, hY, hφ, K3]
      --> ⊢ ∑ x ∈ range 31, (((Y a - ↑(jas (n i) 1 a)).re + jas (n i) 1 a) * (cub 0 a b x * jas (n i) 1 x) * ((Y b - ↑(jas (n i) 1 b)).re + jas (n i) 1 b) + (Y a - ↑(jas (n i) 1 a)).im * (cub 1 a b x * jas (n i) 1 x) * (Y b - ↑(jas (n i) 1 b)).im) = ∑ x ∈ range 31, (dms a b x * (Y a * Y b * (starRingEnd ℂ) ↑(jas (n i) 1 x)).re - dms x a b * (↑(jas (n i) 1 x) * Y a * (starRingEnd ℂ) (Y b)).re)
      refine sum_congr rfl fun c _ => ?_
      --> c : ℕ;  x✝ : c ∈ range 31
      --> ⊢ … * (cub 0 a b c * jas (n i) 1 c) * … + (Y a - ↑(jas (n i) 1 a)).im * (cub 1 a b c * jas (n i) 1 c) * (Y b - ↑(jas (n i) 1 b)).im = dms a b c * (Y a * Y b * (starRingEnd ℂ) ↑(jas (n i) 1 c)).re - dms c a b * (↑(jas (n i) 1 c) * Y a * (starRingEnd ℂ) (Y b)).re
      simp only [cub, if_true, one_ne_zero, if_false]; split_ifs with h
      --> h : mod a = 0 ∨ mod b = 0
      --> ⊢ … * ((dms a b c - dms c a b) * jas (n i) 1 c) * … + (Y a - ↑(jas (n i) 1 a)).im * (0 * jas (n i) 1 c) * (Y b - ↑(jas (n i) 1 b)).im = …
      · rcases h with h | h <;> simp [Y0 _ h] <;> ring
      --> h : ¬(mod a = 0 ∨ mod b = 0)
      --> ⊢ … * ((dms a b c - dms c a b) * jas (n i) 1 c) * … + (Y a - ↑(jas (n i) 1 a)).im * ((-dms a b c - dms c a b) * jas (n i) 1 c) * (Y b - ↑(jas (n i) 1 b)).im = …
      · simp; /-> ⊢ (Y a).re * … * (Y b).re + (Y a).im * … * (Y b).im = dms a b c * (((Y a).re * (Y b).re - (Y a).im * (Y b).im) * jas (n i) 1 c) - dms c a b * (jas (n i) 1 c * (Y a).re * (Y b).re + jas (n i) 1 c * (Y a).im * (Y b).im) -/ ring
  have b0 : ∑ i, ∑ k ∈ range 31, (10 * (Φ k * conj (φ i k)).re - (Φ k * conj (Φ k)).re) = 0 := by
    rw [sum_comm]; refine sum_eq_zero fun k _ => ?_
    --> k : ℕ;  x✝ : k ∈ range 31
    --> ⊢ ∑ x, (10 * (Φ k * (starRingEnd ℂ) (φ x k)).re - (Φ k * (starRingEnd ℂ) (Φ k)).re) = 0
    rw [sum_sub_distrib, ← mul_sum, ← Complex.re_sum, ← mul_sum, ← map_sum, hΦ, sum_const]; simp only [card_univ, Fintype.card_fin]; /-> ⊢ 10 * (Φ k * (starRingEnd ℂ) (Φ k)).re - 10 • (Φ k * (starRingEnd ℂ) (Φ k)).re = 0 -/ ring
  have c0 : ∑ i, ∑ a ∈ range 31, ∑ b ∈ range 31, ∑ c ∈ range 31, (dms a b c * (Φ a * Φ b * conj (φ i c)).re - dms c a b * (φ i c * Φ a * conj (Φ b)).re) = 0 := by
    simp only [sum_comm (s := (univ : Finset (Fin 10))) (t := range 31)]
    --> ⊢ ∑ x ∈ range 31, ∑ x_1 ∈ range 31, ∑ y ∈ range 31, ∑ x_2, (dms x x_1 y * (Φ x * Φ x_1 * (starRingEnd ℂ) (φ x_2 y)).re - dms y x x_1 * (φ x_2 y * Φ x * (starRingEnd ℂ) (Φ x_1)).re) = 0
    simp only [sum_sub_distrib, ← mul_sum, ← Complex.re_sum, ← sum_mul, ← map_sum, hΦ]
    --> ⊢ ∑ x ∈ range 31, ∑ x_1 ∈ range 31, ∑ x_2 ∈ range 31, dms x x_1 x_2 * (Φ x * Φ x_1 * (starRingEnd ℂ) (Φ x_2)).re - ∑ x ∈ range 31, ∑ x_1 ∈ range 31, ∑ x_2 ∈ range 31, dms x_2 x x_1 * (Φ x_2 * Φ x * (starRingEnd ℂ) (Φ x_1)).re = 0
    exact sub_eq_zero.2 sum_comm_cycle.symm
  simp only [C1, t1, ← hφ, q]
  conv_rhs => rw [sum_sub_distrib, c0, sum_add_distrib, b0]
  --> ⊢ ∑ x, ∑ x_1 ∈ univ.erase x, (sc (4 ^ E x) (nod (n x)) 13 + sc (4 ^ E x_1) (nod (n x_1)) 13 + (A x x_1 + A x_1 x - U x x_1)) ≤ 2 * (∑ x, (4 ^ E x * vmn (n x) + ∑ j ∈ univ.erase x, A x j) + 0 - 0)
  simp only [v, sum_erase_eq_sub (mem_univ _), sum_add_distrib, sum_sub_distrib, sum_const, card_univ, Fintype.card_fin, nsmul_eq_mul, ← mul_sum, ← sum_div, Nat.cast_ofNat]
  --> ⊢ 10 * ∑ x, sc (4 ^ E x) (nod (n x)) 13 + 10 * ∑ x, sc (4 ^ E x) (nod (n x)) 13 + (∑ x, ∑ x_1, A x x_1 + ∑ x, ∑ x_1, A x_1 x - ∑ x, ∑ x_1, U x x_1) - (∑ x, sc (4 ^ E x) (nod (n x)) 13 + ∑ x, sc (4 ^ E x) (nod (n x)) 13 + (∑ x, A x x + ∑ x, A x x - ∑ x, U x x)) ≤ 2 * (9 * ∑ x, sc (4 ^ E x) (nod (n x)) 13 + (∑ x, U x x) / 2 + (∑ x, ∑ j, A x j - ∑ x, A x x) + 0 - 0)
  linarith [show ∑ i, ∑ j, A i j = ∑ i, ∑ j, A j i from sum_comm]
end

set_option maxHeartbeats 1000000
noncomputable section
open MeasureTheory Finset Filter Topology ComplexConjugate Numerics

lemma it1 {P : Prop} [Decidable P] : (if P then 1 else 0 : ℕ) = 1 ↔ P := by simp
lemma le_upd (a b : ℕ) : (a : ℝ) / b ≤ upd a b := by
  have := (Nat.lt_floor_add_one ((a : ℝ) / b)).le
  rwa [Nat.floor_div_eq_div, ← Nat.cast_add_one] at this
lemma upd_le {x : ℝ} {a : ℕ} (b : ℕ) (h : x ≤ a) : x / b ≤ upd a b := le_trans (by gcongr) (le_upd a b)
lemma upd_mul {x y : ℝ} {a c : ℕ} (b : ℕ) (y0 : 0 ≤ y) (g : y ≤ c) (h : x ≤ a) : x * y / b ≤ upd (a * c) b :=
  upd_le b (by push_cast; /-> ⊢ x * y ≤ ↑a * ↑c -/ exact mul_le_mul h g y0 a.cast_nonneg)
lemma dn_mul {x : ℝ} {a : ℕ} (c b : ℕ) (h : a ≤ x) : (a * c / b : ℕ) ≤ x * c / b := Nat.cast_div_le.trans (by push_cast; /-> ⊢ ↑a * ↑c / ↑b ≤ x * ↑c / ↑b -/ gcongr)
lemma dv_bd (a b : ℕ) : (a / b : ℕ) ≤ (a : ℝ) / b ∧ (a : ℝ) / b ≤ (a / b : ℕ) + 1 := ⟨Nat.cast_div_le, by simpa [upd] using le_upd a b⟩
lemma sub_two (a b : ℕ) : ((a - b : ℕ) : ℝ) - (b - a : ℕ) = a - b := by rcases le_total a b with h | h <;> simp [h]
lemma sub_ge (a b : ℕ) : (a : ℝ) - b ≤ (a - b : ℕ) := by linarith [sub_two a b, (b - a).cast_nonneg (α := ℝ)]
lemma dst_eq (a b : ℕ) : (dst a b : ℝ) = |(a : ℝ) - b| := by
  rcases le_total a b with h | h
  · rw [abs_of_nonpos (by simpa)]; simp [dst, h]
  · rw [abs_of_nonneg (by simpa)]; simp [dst, h]
lemma pm_le {x y k : ℝ} {a b : ℕ} (c d : ℕ) (h : |x + k - a| ≤ 1 / 2) (g : |y + k - b| ≤ 1 / 2) :
    (x - y) * (c - d) ≤ pmul a b c d + dst c d - pmul a b d c := by
  have e : (pmul a b c d : ℝ) - pmul a b d c = (a - b) * (c - d) := by rw [← sub_two a, ← sub_two c]; simp only [pmul]; push_cast; /-> ⊢ ↑(a - b) * ↑(c - d) + ↑(b - a) * ↑(d - c) - (↑(a - b) * ↑(d - c) + ↑(b - a) * ↑(c - d)) = (↑(a - b) - ↑(b - a)) * (↑(c - d) - ↑(d - c)) -/ ring
  rw [abs_le] at h g
  --> h : -(1 / 2) ≤ x + k - ↑a ∧ x + k - ↑a ≤ 1 / 2;  g : -(1 / 2) ≤ y + k - ↑b ∧ y + k - ↑b ≤ 1 / 2
  have := (le_abs_self _).trans ((abs_mul (x - y - (a - b)) (c - d)).trans_le (mul_le_of_le_one_left (abs_nonneg _) (abs_le.2 ⟨by linarith, by linarith⟩)))
  --> this : (x - y - (↑a - ↑b)) * (↑c - ↑d) ≤ |↑c - ↑d|
  rw [dst_eq]; /-> ⊢ (x - y) * (↑c - ↑d) ≤ ↑(pmul a b c d) + |↑c - ↑d| - ↑(pmul a b d c) -/ linarith

def Bern (t a b c d e f : ℝ) : ℝ := (1 - t) ^ 5 * a + 5 * t * (1 - t) ^ 4 * b + 10 * t ^ 2 * (1 - t) ^ 3 * c + 10 * t ^ 3 * (1 - t) ^ 2 * d + 5 * t ^ 4 * (1 - t) * e + t ^ 5 * f
lemma Bern_le {t a b c d e f A B C D E F : ℝ} (t0 : 0 ≤ t) (t1 : 0 ≤ 1 - t) (_ : a ≤ A) (_ : b ≤ B) (_ : c ≤ C) (_ : d ≤ D) (_ : e ≤ E) (_ : f ≤ F) :
    Bern t a b c d e f ≤ Bern t A B C D E F := by unfold Bern; /-> ⊢ (1 - t) ^ 5 * a + 5 * t * (1 - t) ^ 4 * b + 10 * t ^ 2 * (1 - t) ^ 3 * c + 10 * t ^ 3 * (1 - t) ^ 2 * d + 5 * t ^ 4 * (1 - t) * e + t ^ 5 * f ≤ (1 - t) ^ 5 * A + 5 * t * (1 - t) ^ 4 * B + 10 * t ^ 2 * (1 - t) ^ 3 * C + 10 * t ^ 3 * (1 - t) ^ 2 * D + 5 * t ^ 4 * (1 - t) * E + t ^ 5 * F -/ gcongr
lemma btest_ok {c0 c1 x y b0 b1 b2 b3 b4 b5} {t : ℝ} (t0 : 0 ≤ t) (t1 : 0 ≤ 1 - t) (h : btest c0 c1 x y b0 b1 b2 b3 b4 b5 = 1) :
    Bern t b0 b1 b2 b3 b4 b5 + ((1 - t) * c0 + t * c1) + x ≤ y := by
  simp only [btest, it1, ← max_add_add_right, max_le_iff] at h
  --> h : ((5 * b0 + 5 * c0 + 5 * x ≤ 5 * y ∧ 5 * b1 + 4 * c0 + c1 + 5 * x ≤ 5 * y) ∧ 5 * b2 + 3 * c0 + 2 * c1 + 5 * x ≤ 5 * y ∧ 5 * b3 + 2 * c0 + 3 * c1 + 5 * x ≤ 5 * y) ∧ 5 * b4 + c0 + 4 * c1 + 5 * x ≤ 5 * y ∧ 5 * b5 + 5 * c1 + 5 * x ≤ 5 * y
  simp only [← Nat.cast_le (α := ℝ)] at h
  --> h : ((↑(5 * b0 + 5 * c0 + 5 * x) ≤ ↑(5 * y) ∧ ↑(5 * b1 + 4 * c0 + c1 + 5 * x) ≤ ↑(5 * y)) ∧ ↑(5 * b2 + 3 * c0 + 2 * c1 + 5 * x) ≤ ↑(5 * y) ∧ ↑(5 * b3 + 2 * c0 + 3 * c1 + 5 * x) ≤ ↑(5 * y)) ∧ ↑(5 * b4 + c0 + 4 * c1 + 5 * x) ≤ ↑(5 * y) ∧ ↑(5 * b5 + 5 * c1 + 5 * x) ≤ ↑(5 * y)
  obtain ⟨⟨⟨a, b⟩, c, d⟩, e, f⟩ := h
  --> a : ↑(5 * b0 + 5 * c0 + 5 * x) ≤ ↑(5 * y);  b : ↑(5 * b1 + 4 * c0 + c1 + 5 * x) ≤ ↑(5 * y)
  --> c : ↑(5 * b2 + 3 * c0 + 2 * c1 + 5 * x) ≤ ↑(5 * y)
  --> d : ↑(5 * b3 + 2 * c0 + 3 * c1 + 5 * x) ≤ ↑(5 * y);  e : ↑(5 * b4 + c0 + 4 * c1 + 5 * x) ≤ ↑(5 * y)
  --> f : ↑(5 * b5 + 5 * c1 + 5 * x) ≤ ↑(5 * y)
  have := Bern_le t0 t1 a b c d e f
  --> this : Bern t ↑(5 * b0 + 5 * c0 + 5 * x) ↑(5 * b1 + 4 * c0 + c1 + 5 * x) ↑(5 * b2 + 3 * c0 + 2 * c1 + 5 * x) ↑(5 * b3 + 2 * c0 + 3 * c1 + 5 * x) ↑(5 * b4 + c0 + 4 * c1 + 5 * x) ↑(5 * b5 + 5 * c1 + 5 * x) ≤ Bern t ↑(5 * y) ↑(5 * y) ↑(5 * y) ↑(5 * y) ↑(5 * y) ↑(5 * y)
  unfold Bern at *; push_cast at this; /-> ⊢ (1 - t) ^ 5 * ↑b0 + 5 * t * (1 - t) ^ 4 * ↑b1 + 10 * t ^ 2 * (1 - t) ^ 3 * ↑b2 + 10 * t ^ 3 * (1 - t) ^ 2 * ↑b3 + 5 * t ^ 4 * (1 - t) * ↑b4 + t ^ 5 * ↑b5 + ((1 - t) * ↑c0 + t * ↑c1) + ↑x ≤ ↑y -/ linarith only [this]
def LS (Y2 Y3 Y4 v : ℝ) : ℝ := ((Y4 * v / 16384 + Y3) * v / 16384 + Y2) * v / 16384 * v / 262144
lemma lss_ok (Y2 Y3 Y4 : ℕ) {v : ℕ} {x : ℝ} (p : 0 ≤ x) (h : x ≤ v) : LS Y2 Y3 Y4 x ≤ lss Y2 Y3 Y4 v := by
  have A {x : ℝ} {a : ℕ} (b : ℕ) (h : x ≤ a) : x + b ≤ (a + b : ℕ) := by simpa
  exact upd_mul 262144 p h (upd_mul 16384 p h (A Y2 (upd_mul 16384 p h (A Y3 (upd_mul 16384 p h le_rfl)))))
lemma tan_bd {s : ℝ} (p : 0 < s) (h : 1 / 2 ≤ s ^ 2) : (3 - s ^ 2) / 2 ≤ s⁻¹ ∧ (5 - 3 * s ^ 2) / 2 ≤ s⁻¹ ^ 3 ∧ s⁻¹ ^ 3 ≤ (5 - 3 * s ^ 2) / 2 + 5 * (s ^ 2 - 1) ^ 2 := by
  have : 0 ≤ 10 * s ^ 3 * (s + 1) ^ 2 - (3 * s ^ 3 + 6 * s ^ 2 + 4 * s + 2) := by
    obtain ⟨e, e0, rfl⟩ := exists_nonneg_add_of_le (show 7 / 10 ≤ s by nlinarith)
    --> e : ℝ;  e0 : 0 ≤ e;  p : 0 < 7 / 10 + e;  h : 1 / 2 ≤ (7 / 10 + e) ^ 2
    --> ⊢ 0 ≤ 10 * (7 / 10 + e) ^ 3 * (7 / 10 + e + 1) ^ 2 - (3 * (7 / 10 + e) ^ 3 + 6 * (7 / 10 + e) ^ 2 + 4 * (7 / 10 + e) + 2)
    ring_nf; /-> ⊢ 0 ≤ 11437 / 10000 + e * (7467 / 200) + e ^ 2 * (509 / 5) + e ^ 3 * 112 + e ^ 4 * 55 + e ^ 5 * 10 -/ positivity
  refine ⟨?_, ?_, ?_⟩ <;> field_simp
  --> ⊢ s * (3 - s ^ 2) ≤ 2
  · linarith [show 0 ≤ (s - 1) ^ 2 * (s + 2) by positivity]
  --> ⊢ s ^ 3 * (5 - 3 * s ^ 2) ≤ 2
  · linarith [show 0 ≤ (s - 1) ^ 2 * (3 * s ^ 3 + 6 * s ^ 2 + 4 * s + 2) by positivity]
  --> ⊢ 2 ≤ s ^ 3 * (5 - s ^ 2 * 3 + 5 * 2 * (s ^ 2 - 1) ^ 2)
  · linarith [mul_nonneg (sq_nonneg (s - 1)) this]
lemma edg_ok {X u t d : ℕ} (e : t = X * u * u / 1099511627776) (h : dst 1048576 t + 1 ≤ d) (A Bn Bp : ℕ) :
    let τ : ℝ := X * u ^ 2 / 2 ^ 60
    τ - 1 ≤ d / 2 ^ 20 ∧ 1 - τ ≤ d / 2 ^ 20 ∧ τ * (A + 3 * Bn) / 2 + 3 * Bp * (2 - τ) / 2 ≤ edg t A Bn Bp := by
  obtain ⟨a, b⟩ := dv_bd (X * u * u) 1099511627776
  --> a : ↑(X * u * u / 1099511627776) ≤ ↑(X * u * u) / ↑1099511627776
  --> b : ↑(X * u * u) / ↑1099511627776 ≤ ↑(X * u * u / 1099511627776) + 1
  rw [← e] at a b; rw [← Nat.cast_le (α := ℝ)] at h
  --> h : ↑(dst 1048576 t + 1) ≤ ↑d;  a : ↑t ≤ ↑(X * u * u) / ↑1099511627776
  --> b : ↑(X * u * u) / ↑1099511627776 ≤ ↑t + 1
  have c : _ ≤ (edg t A Bn Bp : ℝ) := le_upd _ _
  --> c : ↑((t + 1) * (A + 3 * Bn) + 3 * Bp * (2097152 - t)) / ↑2097152 ≤ ↑(edg t A Bn Bp)
  have s := sub_ge 2097152 t
  --> s : ↑2097152 - ↑t ≤ ↑(2097152 - t)
  push_cast [dst_eq] at a b h c s
  --> s : 2097152 - ↑t ≤ ↑(2097152 - t);  a : ↑t ≤ ↑X * ↑u * ↑u / 1099511627776
  --> b : ↑X * ↑u * ↑u / 1099511627776 ≤ ↑t + 1;  h : |1048576 - ↑t| + 1 ≤ ↑d
  --> c : ((↑t + 1) * (↑A + 3 * ↑Bn) + 3 * ↑Bp * ↑(2097152 - t)) / 2097152 ≤ ↑(edg t A Bn Bp)
  obtain ⟨_, _⟩ := abs_le.1 (le_sub_iff_add_le.2 h)
  --> left✝ : -(↑d - 1) ≤ 1048576 - ↑t;  right✝ : 1048576 - ↑t ≤ ↑d - 1
  refine ⟨by linarith, by linarith, ?_⟩
  --> ⊢ ↑X * ↑u ^ 2 / 2 ^ 60 * (↑A + 3 * ↑Bn) / 2 + 3 * ↑Bp * (2 - ↑X * ↑u ^ 2 / 2 ^ 60) / 2 ≤ ↑(edg t A Bn Bp)
  linear_combination c + (A + 3 * Bn : ℝ) / 2097152 * b + (3 * Bp : ℝ) / 2097152 * (a + s)

def Good (A Ep En Y2 Y3 Y4 r1 H : ℕ) (X b : ℝ) : Prop := ∀ r m : ℝ, r ^ 2 = X → r1 ≤ m → r - H ≤ m → m ≤ r →
  LS Y2 Y3 Y4 (2 ^ 30 / m) + b ≤ 2 ^ 34 + (A * (2 ^ 30 / r) / 512 + (En - Ep) * (2 ^ 30 / r) ^ 3 / 2 ^ 57)
lemma ltest_ok {A Ep En Y2 Y3 Y4 r1 H X0 X1 b0 b1 b2 b3 b4 b5} {t : ℝ} (p0 : 0 ≤ t) (p1 : 0 ≤ 1 - t) (l : X0 ≤ X1)
    (h : ltest A Ep En Y2 Y3 Y4 r1 H X0 X1 b0 b1 b2 b3 b4 b5 = 1) : Good A Ep En Y2 Y3 Y4 r1 H ((1 - t) * X0 + t * X1) (Bern t b0 b1 b2 b3 b4 b5) := by
  intro r m e m1 m2 m3
  --> r m : ℝ;  e : r ^ 2 = (1 - t) * ↑X0 + t * ↑X1;  m1 : ↑r1 ≤ m;  m2 : r - ↑H ≤ m;  m3 : m ≤ r
  --> ⊢ LS (↑Y2) (↑Y3) (↑Y4) (2 ^ 30 / m) + Bern t ↑b0 ↑b1 ↑b2 ↑b3 ↑b4 ↑b5 ≤ 2 ^ 34 + (↑A * (2 ^ 30 / r) / 512 + (↑En - ↑Ep) * (2 ^ 30 / r) ^ 3 / 2 ^ 57)
  unfold ltest at h; extract_lets u t0 t1 d r0 Au Bn Bp at h
  --> u t0 t1 d r0 Au Bn Bp : ℕ
  --> h : (if d ≤ 524288 ∧ r0 * r0 ≤ X0 ∧ 0 < r1 ∧ 0 < u ∧ btest (edg t0 Au Bn Bp) (edg t1 Au Bn Bp) (lss Y2 Y3 Y4 (upd 1073741824 (max r1 (r0 - H))) + upd (upd (5 * Bp * d) 1048576 * d) 1048576) (17179869184 + (3 * Au + 5 * Bn + Bp) / 2) b0 b1 b2 b3 b4 b5 = 1 then 1 else 0) = 1
  obtain ⟨hd, hr, r1p, u0, B⟩ := it1.1 h
  --> hd : d ≤ 524288;  hr : r0 * r0 ≤ X0;  r1p : 0 < r1;  u0 : 0 < u
  --> B : btest (edg t0 Au Bn Bp) (edg t1 Au Bn Bp) (lss Y2 Y3 Y4 (upd 1073741824 (max r1 (r0 - H))) + upd (upd (5 * Bp * d) 1048576 * d) 1048576) (17179869184 + (3 * Au + 5 * Bn + Bp) / 2) b0 b1 b2 b3 b4 b5 = 1
  replace B := btest_ok p0 p1 B
  --> B : Bern t ↑b0 ↑b1 ↑b2 ↑b3 ↑b4 ↑b5 + ((1 - t) * ↑(edg t0 Au Bn Bp) + t * ↑(edg t1 Au Bn Bp)) + ↑… ≤ ↑…
  obtain ⟨a1, a2, a3⟩ := edg_ok (X := X0) (u := u) (t := t0) (d := d) rfl (by omega) Au Bn Bp
  --> a1 : ↑X0 * ↑u ^ 2 / 2 ^ 60 - 1 ≤ ↑d / 2 ^ 20;  a2 : 1 - ↑X0 * ↑u ^ 2 / 2 ^ 60 ≤ ↑d / 2 ^ 20
  --> a3 : ↑X0 * ↑u ^ 2 / 2 ^ 60 * (↑Au + 3 * ↑Bn) / 2 + 3 * ↑Bp * (2 - ↑X0 * ↑u ^ 2 / 2 ^ 60) / 2 ≤ ↑(edg t0 Au Bn Bp)
  obtain ⟨c1, c2, c3⟩ := edg_ok (X := X1) (u := u) (t := t1) (d := d) rfl (by omega) Au Bn Bp
  --> c1 : ↑X1 * ↑u ^ 2 / 2 ^ 60 - 1 ≤ ↑d / 2 ^ 20;  c2 : 1 - ↑X1 * ↑u ^ 2 / 2 ^ 60 ≤ ↑d / 2 ^ 20
  --> c3 : ↑X1 * ↑u ^ 2 / 2 ^ 60 * (↑Au + 3 * ↑Bn) / 2 + 3 * ↑Bp * (2 - ↑X1 * ↑u ^ 2 / 2 ^ 60) / 2 ≤ ↑(edg t1 Au Bn Bp)
  have U {x : ℝ} {a : ℕ} (u b : ℕ) (h : x ≤ a) := upd_mul b u.cast_nonneg le_rfl h
  --> U : ∀ {x : ℝ} {a : ℕ} (u b : ℕ), x ≤ ↑a → x * ↑u / ↑b ≤ ↑(upd (a * u) b)
  have k1 : (Au : ℝ) ≤ _ := dn_mul u 512 le_rfl
  --> k1 : ↑Au ≤ ↑A * ↑u / ↑512
  have k2 : (Bn : ℝ) ≤ _ := dn_mul u 131072 (dn_mul u 1048576 (dn_mul u 1048576 le_rfl))
  --> k2 : ↑Bn ≤ ↑En * ↑u / ↑1048576 * ↑u / ↑1048576 * ↑u / ↑131072
  have k3 : _ ≤ (Bp : ℝ) := U u 131072 (U u 1048576 (U u 1048576 le_rfl))
  --> k3 : ↑Ep * ↑u / ↑1048576 * ↑u / ↑1048576 * ↑u / ↑131072 ≤ ↑Bp
  have k4 := U d 1048576 (U d 1048576 (le_refl ((5 * Bp : ℕ) : ℝ)))
  --> k4 : ↑(5 * Bp) * ↑d / ↑1048576 * ↑d / ↑1048576 ≤ ↑(upd (upd (5 * Bp * d) 1048576 * d) 1048576)
  have k5 := (dv_bd (3 * Au + 5 * Bn + Bp) 2).1
  --> k5 : ↑((3 * Au + 5 * Bn + Bp) / 2) ≤ ↑(3 * Au + 5 * Bn + Bp) / ↑2
  clear h; clear_value Bp Bn Au r0 d t1 t0 u
  rify at hd hr r1p u0 l
  --> hd : ↑d ≤ 524288;  hr : ↑r0 * ↑r0 ≤ ↑X0;  r1p : 0 < ↑r1;  u0 : 0 < ↑u;  l : ↑X0 ≤ ↑X1
  have m0 := r1p.trans_le m1
  --> m0 : 0 < m
  have rp := m0.trans_le m3
  --> rp : 0 < r
  have r0r : (r0 : ℝ) ≤ r := le_of_sq_le_sq (by linarith only [e, hr, mul_le_mul_of_nonneg_left l p0]) rp.le
  have L := lss_ok Y2 Y3 Y4 (x := 2 ^ 30 / m) (by positivity) (le_trans (div_le_div₀ (by positivity) (by norm_num) (by push_cast; positivity) (by
    --> ⊢ ↑(max r1 (r0 - H)) ≤ m
    push_cast; refine max_le m1 ?_
    --> ⊢ ↑(r0 - H) ≤ m
    rcases le_total r0 H with h | h
    --> h : r0 ≤ H
    · simpa [h] using m0.le
    --> h : H ≤ r0
    · rw [Nat.cast_sub h]; linarith only [m2, r0r])) (le_upd 1073741824 (max r1 (r0 - H))))
  --> L : LS (↑Y2) (↑Y3) (↑Y4) (2 ^ 30 / m) ≤ ↑(lss Y2 Y3 Y4 (upd 1073741824 (max r1 (r0 - H))))
  obtain ⟨s, hs⟩ : ∃ s, s = r * u / 2 ^ 30 := ⟨_, rfl⟩
  have s0 : 0 < s := by rw [hs]; /-> ⊢ 0 < r * ↑u / 2 ^ 30 -/ positivity
  have s2 : s ^ 2 = ((1 - t) * X0 + t * X1) * u ^ 2 / 2 ^ 60 := by rw [← e, hs]; /-> ⊢ (r * ↑u / 2 ^ 30) ^ 2 = r ^ 2 * ↑u ^ 2 / 2 ^ 60 -/ ring
  have d1 : s ^ 2 - 1 ≤ d / 2 ^ 20 := by linear_combination s2 + (1 - t) * a1 + t * c1
  have d2 : -(d / 2 ^ 20) ≤ s ^ 2 - 1 := by linear_combination -s2 + (1 - t) * a2 + t * c2
  have d3 := sq_le_sq' d2 d1
  --> d3 : (s ^ 2 - 1) ^ 2 ≤ (↑d / 2 ^ 20) ^ 2
  obtain ⟨y1, y2, y3⟩ := tan_bd s0 (by linarith only [d2, hd])
  --> y1 : (3 - s ^ 2) / 2 ≤ s⁻¹;  y2 : (5 - 3 * s ^ 2) / 2 ≤ s⁻¹ ^ 3
  --> y3 : s⁻¹ ^ 3 ≤ (5 - 3 * s ^ 2) / 2 + 5 * (s ^ 2 - 1) ^ 2
  rw [show 2 ^ 30 / r = u * s⁻¹ by rw [hs]; /-> ⊢ 2 ^ 30 / r = ↑u * (r * ↑u / 2 ^ 30)⁻¹ -/ field_simp]
  --> ⊢ … ≤ 2 ^ 34 + (↑A * (↑u * s⁻¹) / 512 + (↑En - ↑Ep) * (↑u * s⁻¹) ^ 3 / 2 ^ 57)
  push_cast at k1 k2 k3 k4 k5 B
  --> k1 : ↑Au ≤ ↑A * ↑u / 512;  k2 : ↑Bn ≤ ↑En * ↑u / 1048576 * ↑u / 1048576 * ↑u / 131072
  --> k3 : ↑Ep * ↑u / 1048576 * ↑u / 1048576 * ↑u / 131072 ≤ ↑Bp
  --> k4 : 5 * ↑Bp * ↑d / 1048576 * ↑d / 1048576 ≤ ↑(upd (upd (5 * Bp * d) 1048576 * d) 1048576)
  --> k5 : ↑((3 * Au + 5 * Bn + Bp) / 2) ≤ (3 * ↑Au + 5 * ↑Bn + ↑Bp) / 2
  --> B : … + (↑(lss Y2 Y3 Y4 (upd 1073741824 (max r1 (r0 - H)))) + ↑(upd (upd (5 * Bp * d) 1048576 * d) 1048576)) ≤ 17179869184 + ↑((3 * Au + 5 * Bn + Bp) / 2)
  linear_combination L + B + k4 + k5 + s⁻¹ * k1 + s⁻¹ ^ 3 * (k2 + k3) + (Au : ℝ) * y1 + (Bn : ℝ) * y2 + (Bp : ℝ) * (y3 + 5 * d3) + (1 - t) * a3 + t * c3 + (Au + 3 * Bn - 3 * Bp : ℝ) / 2 * s2

lemma chk_ok {d A Ep En Y2 Y3 Y4 r1 H X0 X1 b0 b1 b2 b3 b4 b5} (h : chk d A Ep En Y2 Y3 Y4 r1 H X0 X1 b0 b1 b2 b3 b4 b5 = 1) (l : X0 ≤ X1)
    {t X b : ℝ} (p0 : 0 ≤ t) (p1 : 0 ≤ 1 - t) (e : X = (1 - t) * X0 + t * X1) (hb : b ≤ Bern t b0 b1 b2 b3 b4 b5) : Good A Ep En Y2 Y3 Y4 r1 H X b := by
  induction d generalizing X0 X1 b0 b1 b2 b3 b4 b5 t with
  --> h : chk 0 A Ep En Y2 Y3 Y4 r1 H X0 X1 b0 b1 b2 b3 b4 b5 = 1
  | zero => rw [chk] at h; simp at h
  | succ d ih =>
    --> ih : ∀ {X0 X1 b0 b1 b2 b3 b4 b5 : ℕ}, chk d A Ep En Y2 Y3 Y4 r1 H X0 X1 b0 b1 b2 b3 b4 b5 = 1 → X0 ≤ X1 → ∀ {t : ℝ}, 0 ≤ t → 0 ≤ 1 - t → X = (1 - t) * ↑X0 + t * ↑X1 → b ≤ Bern t ↑b0 ↑b1 ↑b2 ↑b3 ↑b4 ↑b5 → Good A Ep En Y2 Y3 Y4 r1 H X b
    --> h : chk (d + 1) A Ep En Y2 Y3 Y4 r1 H X0 X1 b0 b1 b2 b3 b4 b5 = 1
    rw [chk, if_neg d.succ_ne_zero, it1, Nat.add_sub_cancel] at h
    rcases h with h | h | ⟨ev, u, v⟩
    --> h : X1 < r1 * r1
    · intro r m a b _ c; rify at h l
      --> ih : ∀ {X0 X1 b0 b1 b2 b3 b4 b5 : ℕ}, … → X0 ≤ X1 → ∀ {t : ℝ}, 0 ≤ t → 0 ≤ 1 - t → X = (1 - t) * ↑X0 + t * ↑X1 → b✝ ≤ Bern t ↑b0 ↑b1 ↑b2 ↑b3 ↑b4 ↑b5 → Good A Ep En Y2 Y3 Y4 r1 H X b✝
      --> hb : b✝ ≤ Bern t ↑b0 ↑b1 ↑b2 ↑b3 ↑b4 ↑b5;  r m : ℝ;  a : r ^ 2 = X;  b : ↑r1 ≤ m;  a✝ : r - ↑H ≤ m
      --> c : m ≤ r;  h : ↑X1 < ↑r1 * ↑r1;  l : ↑X0 ≤ ↑X1
      --> ⊢ LS (↑Y2) (↑Y3) (↑Y4) (2 ^ 30 / m) + b✝ ≤ 2 ^ 34 + (↑A * (2 ^ 30 / r) / 512 + (↑En - ↑Ep) * (2 ^ 30 / r) ^ 3 / 2 ^ 57)
      linarith [mul_le_mul_of_nonneg_left l p1, pow_le_pow_left₀ r1.cast_nonneg (b.trans c) 2]
    --> h : ltest A Ep En Y2 Y3 Y4 r1 H X0 X1 b0 b1 b2 b3 b4 b5 = 1
    · intro r m a b c d; linarith [ltest_ok p0 p1 l h r m (a.trans e) b c d]
    --> ev : (X0 + X1) % 2 = 0
    --> u : chk d A Ep En Y2 Y3 Y4 r1 H X0 ((X0 + X1) / 2) b0 (upd (b0 + b1) 2) (upd (b0 + 2 * b1 + b2) 4) (upd (b0 + 3 * b1 + 3 * b2 + b3) 8) (upd (b0 + 4 * b1 + 6 * b2 + 4 * b3 + b4) 16) (upd (b0 + 5 * b1 + 10 * b2 + 10 * b3 + 5 * b4 + b5) 32) = 1
    --> v : chk d A Ep En Y2 Y3 Y4 r1 H ((X0 + X1) / 2) X1 (upd (b0 + 5 * b1 + 10 * b2 + 10 * b3 + 5 * b4 + b5) 32) (upd (b1 + 4 * b2 + 6 * b3 + 4 * b4 + b5) 16) (upd (b2 + 3 * b3 + 3 * b4 + b5) 8) (upd (b3 + 2 * b4 + b5) 4) (upd (b4 + b5) 2) b5 = 1
    have M := Nat.cast_div_charZero (K := ℝ) (Nat.dvd_of_mod_eq_zero ev)
    --> M : ↑((X0 + X1) / 2) = ↑(X0 + X1) / ↑2
    rcases le_total 0 (1 - 2 * t) with q | q
    --> q : 0 ≤ 1 - 2 * t
    · have q0 : 0 ≤ 2 * t := by linarith
      exact ih u (by omega) q0 q (by rw [e, M]; push_cast; ring) (hb.trans (le_of_eq_of_le (by unfold Bern; push_cast; ring)
        (Bern_le q0 q le_rfl (le_upd _ _) (le_upd _ _) (le_upd _ _) (le_upd _ _) (le_upd _ _))))
    --> q : 1 - 2 * t ≤ 0
    · have q0 : 0 ≤ 2 * t - 1 := by linarith
      have q : 0 ≤ 1 - (2 * t - 1) := by linarith
      exact ih v (by omega) q0 q (by rw [e, M]; push_cast; ring) (hb.trans (le_of_eq_of_le (by unfold Bern; push_cast; ring)
        (Bern_le q0 q (le_upd _ _) (le_upd _ _) (le_upd _ _) (le_upd _ _) (le_upd _ _) le_rfl)))

def Rp (x : ℕ → ℝ) (X : ℕ → ℕ) : Prop := (x 0 * 65536 = X 0 ∧ x 1 * 65536 + 524288 = X 1 ∧ X 2 ≤ x 2 * 65536 ∧ |x 3 * 65536 + 8388608 - X 3| ≤ 1 / 2 ∧
  |x 4 * 4294967296 + 4398046511104 - X 4| ≤ 1 / 2 ∧ x 5 * 65536 ≤ X 5 ∧ x 6 * 65536 ≤ X 6 ∧ x 7 * 65536 ≤ X 7 ∧ x 8 * 67108864 ≤ X 8 ∧ x 9 * 67108864 ≤ X 9 ∧
  X 10 ≤ x 10 * 65536 ∧ x 11 * 65536 ≤ X 11 ∧ X 12 ≤ x 12 * 65536 ∧ 8589934592 - x 13 * 4194304 ≤ X 13) ∧ 0 ≤ x 5 ∧ 0 < x 10 ∧ 0 < x 11

lemma loss_ok {x y X Y} (h : Rp x X) (g : Rp y Y) {m : ℝ} (m0 : 0 < m) : 2 ^ 22 * Loss x y m ≤
    LS (X 8 + Y 8 : ℕ) (X 9 + Y 9 + upd ((X 5 * X 5 + Y 5 * Y 5) * (X 6 + Y 6)) 16777216 : ℕ) (upd (3 * (X 5 * X 5 + Y 5 * Y 5) * (X 7 + Y 7)) 16777216) (2 ^ 30 / (m * 65536)) := by
  obtain ⟨⟨-, -, -, -, -, x5, x6, x7, x8, x9, -⟩, px, -⟩ := h
  --> x5 : x 5 * 65536 ≤ ↑(X 5);  x6 : x 6 * 65536 ≤ ↑(X 6);  x7 : x 7 * 65536 ≤ ↑(X 7)
  --> x8 : x 8 * 67108864 ≤ ↑(X 8);  x9 : x 9 * 67108864 ≤ ↑(X 9);  px : 0 ≤ x 5
  obtain ⟨⟨-, -, -, -, -, y5, y6, y7, y8, y9, -⟩, py, -⟩ := g
  --> y5 : y 5 * 65536 ≤ ↑(Y 5);  y6 : y 6 * 65536 ≤ ↑(Y 6);  y7 : y 7 * 65536 ≤ ↑(Y 7)
  --> y8 : y 8 * 67108864 ≤ ↑(Y 8);  y9 : y 9 * 67108864 ≤ ↑(Y 9);  py : 0 ≤ y 5
  have H := add_le_add (mul_self_le_mul_self (by positivity) x5) (mul_self_le_mul_self (by positivity) y5)
  --> H : x 5 * 65536 * (x 5 * 65536) + y 5 * 65536 * (y 5 * 65536) ≤ ↑(X 5) * ↑(X 5) + ↑(Y 5) * ↑(Y 5)
  have a := mul_le_mul_of_nonneg H (add_le_add x6 y6) (by positivity) (by positivity)
  --> a : (x 5 * 65536 * (x 5 * 65536) + y 5 * 65536 * (y 5 * 65536)) * (x 6 * 65536 + y 6 * 65536) ≤ (↑(X 5) * ↑(X 5) + ↑(Y 5) * ↑(Y 5)) * (↑(X 6) + ↑(Y 6))
  have b := mul_le_mul_of_nonneg H (add_le_add x7 y7) (by positivity) (by positivity)
  --> b : (x 5 * 65536 * (x 5 * 65536) + y 5 * 65536 * (y 5 * 65536)) * (x 7 * 65536 + y 7 * 65536) ≤ (↑(X 5) * ↑(X 5) + ↑(Y 5) * ↑(Y 5)) * (↑(X 7) + ↑(Y 7))
  have c := le_upd ((X 5 * X 5 + Y 5 * Y 5) * (X 6 + Y 6)) 16777216
  --> c : ↑((X 5 * X 5 + Y 5 * Y 5) * (X 6 + Y 6)) / ↑16777216 ≤ ↑(upd ((X 5 * X 5 + Y 5 * Y 5) * (X 6 + Y 6)) 16777216)
  have d := le_upd (3 * (X 5 * X 5 + Y 5 * Y 5) * (X 7 + Y 7)) 16777216
  --> d : ↑(3 * (X 5 * X 5 + Y 5 * Y 5) * (X 7 + Y 7)) / ↑16777216 ≤ ↑(upd (3 * (X 5 * X 5 + Y 5 * Y 5) * (X 7 + Y 7)) 16777216)
  unfold Loss LS; push_cast at c d ⊢
  --> c : (↑(X 5) * ↑(X 5) + ↑(Y 5) * ↑(Y 5)) * (↑(X 6) + ↑(Y 6)) / 16777216 ≤ …
  --> d : 3 * (↑(X 5) * ↑(X 5) + ↑(Y 5) * ↑(Y 5)) * (↑(X 7) + ↑(Y 7)) / 16777216 ≤ …
  --> ⊢ 2 ^ 22 * ((x 8 + y 8) * m⁻¹ ^ 2 + (x 9 + y 9 + (x 5 ^ 2 + y 5 ^ 2) * (x 6 + y 6) / 4) * m⁻¹ ^ 3 + 3 * (x 5 ^ 2 + y 5 ^ 2) * (x 7 + y 7) / 4 * m⁻¹ ^ 4) ≤ ((↑… * (2 ^ 30 / (m * 65536)) / 16384 + (↑(X 9) + ↑(Y 9) + ↑(upd ((X 5 * X 5 + Y 5 * Y 5) * (X 6 + Y 6)) 16777216))) * (2 ^ 30 / (m * 65536)) / 16384 + (↑(X 8) + ↑(Y 8))) * (2 ^ 30 / (m * 65536)) / 16384 * (2 ^ 30 / (m * 65536)) / 262144
  linear_combination m⁻¹ ^ 2 / 16 * (x8 + y8) + m⁻¹ ^ 3 / 16 * (x9 + y9 + c + a / 16777216) + m⁻¹ ^ 4 / 16 * (d + 3 * b / 16777216)

lemma ker_ok {x y X Y} (h : Rp x X) (g : Rp y Y) {r : ℝ} (r0 : 0 < r) (l : X 3 + Y 3 + 1 ≤ 2 * (X 2 + Y 2) + 16777216) {Rx Ry ep en : ℕ}
    (ex : Rx = X 0 * X 0 + dst (X 1) 524288 * dst (X 1) 524288) (ey : Ry = Y 0 * Y 0 + dst (Y 1) 524288 * dst (Y 1) 524288)
    (hp : ep = pmul (X 3) (Y 3) Rx Ry + dst Rx Ry + 2 * (pmul (X 4) (Y 4) (X 1) (Y 1) + dst (X 1) (Y 1))) (hn : en = pmul (X 3) (Y 3) Ry Rx + 2 * pmul (X 4) (Y 4) (Y 1) (X 1)) :
    (2 * (X 2 + Y 2) + 16777216 - (X 3 + Y 3 + 1) : ℕ) * (2 ^ 30 / (r * 65536)) / 512 + (((en - ep) / 4096 : ℕ) - upd (ep - en) 4096) * (2 ^ 30 / (r * 65536)) ^ 3 / 2 ^ 57 ≤ 2 ^ 22 * Ker x y r := by
  obtain ⟨⟨x0, x1, x2, x3, x4, -⟩, -⟩ := h
  --> x0 : x 0 * 65536 = ↑(X 0);  x1 : x 1 * 65536 + 524288 = ↑(X 1);  x2 : ↑(X 2) ≤ x 2 * 65536
  --> x3 : |x 3 * 65536 + 8388608 - ↑(X 3)| ≤ 1 / 2
  --> x4 : |x 4 * 4294967296 + 4398046511104 - ↑(X 4)| ≤ 1 / 2
  obtain ⟨⟨y0, y1, y2, y3, y4, -⟩, -⟩ := g
  --> y0 : y 0 * 65536 = ↑(Y 0);  y1 : y 1 * 65536 + 524288 = ↑(Y 1);  y2 : ↑(Y 2) ≤ y 2 * 65536
  --> y3 : |y 3 * 65536 + 8388608 - ↑(Y 3)| ≤ 1 / 2
  --> y4 : |y 4 * 4294967296 + 4398046511104 - ↑(Y 4)| ≤ 1 / 2
  have a := pm_le Rx Ry x3 y3
  --> a : (x 3 * 65536 - y 3 * 65536) * (↑Rx - ↑Ry) ≤ ↑(pmul (X 3) (Y 3) Rx Ry) + ↑(dst Rx Ry) - ↑(pmul (X 3) (Y 3) Ry Rx)
  have b := pm_le (X 1) (Y 1) x4 y4
  --> b : (x 4 * 4294967296 - y 4 * 4294967296) * (↑(X 1) - ↑(Y 1)) ≤ ↑(pmul (X 4) (Y 4) (X 1) (Y 1)) + ↑(dst (X 1) (Y 1)) - ↑(pmul (X 4) (Y 4) (Y 1) (X 1))
  have c := le_upd (ep - en) 4096
  --> c : ↑(ep - en) / ↑4096 ≤ ↑(upd (ep - en) 4096)
  have d := (dv_bd (en - ep) 4096).1
  --> d : ↑((en - ep) / 4096) ≤ ↑(en - ep) / ↑4096
  rify [dst_eq, abs_mul_abs_self] at ex ey; rify at hp hn
  --> ex : ↑Rx = ↑(X 0) * ↑(X 0) + (↑(X 1) - 524288) * (↑(X 1) - 524288)
  --> ey : ↑Ry = ↑(Y 0) * ↑(Y 0) + (↑(Y 1) - 524288) * (↑(Y 1) - 524288)
  --> hp : ↑ep = ↑(pmul (X 3) (Y 3) Rx Ry) + ↑(dst Rx Ry) + 2 * (↑(pmul (X 4) (Y 4) (X 1) (Y 1)) + ↑(dst (X 1) (Y 1)))
  --> hn : ↑en = ↑(pmul (X 3) (Y 3) Ry Rx) + 2 * ↑(pmul (X 4) (Y 4) (Y 1) (X 1))
  rw [ex, ey, ← x0, ← y0] at a; rw [← x1, ← y1] at a b
  --> a : (x 3 * 65536 - y 3 * 65536) * (x 0 * 65536 * (x 0 * 65536) + (x 1 * 65536 + 524288 - 524288) * (x 1 * 65536 + 524288 - 524288) - (y 0 * 65536 * (y 0 * 65536) + (y 1 * 65536 + 524288 - 524288) * (y 1 * 65536 + 524288 - 524288))) ≤ …
  --> b : … * (x 1 * 65536 + 524288 - (y 1 * 65536 + 524288)) ≤ …
  rw [Nat.cast_sub l, Ker]; push_cast at c d ⊢
  --> c : ↑(ep - en) / 4096 ≤ ↑(upd (ep - en) 4096);  d : ↑((en - ep) / 4096) ≤ ↑(en - ep) / 4096
  --> ⊢ (2 * (↑(X 2) + ↑(Y 2)) + 16777216 - (↑(X 3) + ↑(Y 3) + 1)) * (2 ^ 30 / (r * 65536)) / 512 + … ≤ 2 ^ 22 * ((x 2 + y 2 - (x 3 + y 3) / 2) * r⁻¹ - ((x 3 - y 3) * (x 0 ^ 2 + x 1 ^ 2 - (y 0 ^ 2 + y 1 ^ 2)) + 2 * ((x 4 - y 4) * (x 1 - y 1))) / 2 * r⁻¹ ^ 3)
  linear_combination r⁻¹ * (64 * (x2 + y2) + 32 * ((abs_le.1 x3).2 + (abs_le.1 y3).2)) + r⁻¹ ^ 3 / 2 ^ 15 * (c + d + (a + 2 * b - hp + hn - sub_two ep en) / 4096)

lemma ptest_ok {x y X Y} (hx : Rp x X) (hy : Rp y Y) {T : ℕ → ℝ} {p q : ℕ → ℕ} (hT : ∀ m, |T m * 2 ^ 22 - 5 * (p m - q m)| ≤ 5)
    (h : ptest (X 0) (X 1) (X 2) (X 3) (X 4) (X 5) (X 6) (X 7) (X 8) (X 9) (X 10) (X 11) (X 12) (X 13) (Y 0) (Y 1) (Y 2) (Y 3) (Y 4) (Y 5) (Y 6) (Y 7) (Y 8) (Y 9) (Y 10) (Y 11) (Y 12) (Y 13)
      (p 0) (p 1) (p 2) (p 3) (p 4) (p 5) (q 0) (q 1) (q 2) (q 3) (q 4) (q 5) = 1) : PairOK x y T := by
  intro c r hc r0 e
  --> c r : ℝ;  hc : |c| ≤ 1;  r0 : 0 ≤ r
  --> e : r ^ 2 = x 0 ^ 2 + y 0 ^ 2 - 2 * x 0 * y 0 * c + (x 1 - y 1) ^ 2
  --> ⊢ PairAt x y r (Ker x y r) (x 13 + y 13 + ∑ m ∈ range 6, T m * cheb m c)
  unfold ptest at h; extract_lets X0 Rx Ry ep en H2 U at h
  --> X0 Rx Ry ep en H2 U : ℕ
  obtain ⟨l, cap, ck⟩ := it1.1 h; clear h
  --> l : X 3 + Y 3 + 1 ≤ 2 * (X 2 + Y 2) + 16777216
  --> cap : (X 11 + Y 11 + X 5 + Y 5) * (X 11 + Y 11 + X 5 + Y 5) < X0 ∨ U + 5 * (q 0 + dst (p 1) (q 1) + dst (p 2) (q 2) + dst (p 3) (q 3) + dst (p 4) (q 4) + dst (p 5) (q 5)) ≤ 17179869184 + 5 * p 0 + (X 12 + Y 12) * 4194304 / (X 11 + Y 11)
  obtain ⟨⟨x0, x1, -, -, -, x5, -, -, -, -, x10, x11, x12, x13⟩, -, px, qx⟩ := id hx
  --> x0 : x 0 * 65536 = ↑(X 0);  x1 : x 1 * 65536 + 524288 = ↑(X 1);  x5 : x 5 * 65536 ≤ ↑(X 5)
  --> x10 : ↑(X 10) ≤ x 10 * 65536;  x11 : x 11 * 65536 ≤ ↑(X 11);  x12 : ↑(X 12) ≤ x 12 * 65536
  --> x13 : 8589934592 - x 13 * 4194304 ≤ ↑(X 13);  px : 0 < x 10;  qx : 0 < x 11
  obtain ⟨⟨y0, y1, -, -, -, y5, -, -, -, -, y10, y11, y12, y13⟩, -, py, qy⟩ := id hy
  --> y0 : y 0 * 65536 = ↑(Y 0);  y1 : y 1 * 65536 + 524288 = ↑(Y 1);  y5 : y 5 * 65536 ≤ ↑(Y 5)
  --> y10 : ↑(Y 10) ≤ y 10 * 65536;  y11 : y 11 * 65536 ≤ ↑(Y 11);  y12 : ↑(Y 12) ≤ y 12 * 65536
  --> y13 : 8589934592 - y 13 * 4194304 ≤ ↑(Y 13);  py : 0 < y 10;  qy : 0 < y 11
  have t0 : 0 ≤ (1 - c) / 2 := by linarith only [(abs_le.1 hc).2]
  have t1 : 0 ≤ 1 - (1 - c) / 2 := by linarith only [(abs_le.1 hc).1]
  have eX : (r * 65536) ^ 2 = X0 + (1 - c) / 2 * (4 * X 0 * Y 0) := by
    simp only [X0]; push_cast [dst_eq, abs_mul_abs_self]; rw [mul_pow, e, ← x0, ← x1, ← y0, ← y1]; /-> ⊢ (x 0 ^ 2 + y 0 ^ 2 - 2 * x 0 * y 0 * c + (x 1 - y 1) ^ 2) * 65536 ^ 2 = (x 0 * 65536 - y 0 * 65536) * (x 0 * 65536 - y 0 * 65536) + (x 1 * 65536 + 524288 - (y 1 * 65536 + 524288)) * (x 1 * 65536 + 524288 - (y 1 * 65536 + 524288)) + (1 - c) / 2 * (4 * (x 0 * 65536) * (y 0 * 65536)) -/ ring
  have C (a : ℝ) (m) : -|a| ≤ a * cheb m c := (abs_le.1 ((abs_mul _ _).trans_le (mul_le_of_le_one_right (abs_nonneg _) (cheb_le hc m)))).1
  have hb : 2 ^ 34 - 2 ^ 22 * (x 13 + y 13 + ∑ m ∈ range 6, T m * cheb m c) ≤ U - 5 * ∑ m ∈ range 6, (p m - q m) * cheb m c := by
    have k (m) := (neg_le_neg (hT m)).trans (C _ m)
    --> k : ∀ (m : ℕ), -5 ≤ (T m * 2 ^ 22 - 5 * (↑(p m) - ↑(q m))) * cheb m c
    simp only [sum_range_succ, sum_range_zero, U]; push_cast; /-> ⊢ 2 ^ 34 - 2 ^ 22 * (x 13 + y 13 + (0 + T 0 * cheb 0 c + T 1 * cheb 1 c + T 2 * cheb 2 c + T 3 * cheb 3 c + T 4 * cheb 4 c + T 5 * cheb 5 c)) ≤ ↑(X 13) + ↑(Y 13) + 30 - 5 * (0 + (↑(p 0) - ↑(q 0)) * cheb 0 c + (↑(p 1) - ↑(q 1)) * cheb 1 c + (↑(p 2) - ↑(q 2)) * cheb 2 c + (↑(p 3) - ↑(q 3)) * cheb 3 c + (↑(p 4) - ↑(q 4)) * cheb 4 c + (↑(p 5) - ↑(q 5)) * cheb 5 c) -/ linarith only [k 0, k 1, k 2, k 3, k 4, k 5, x13, y13]
  refine ⟨fun m m1 m2 m3 => ?_, fun a => ?_⟩
  --> m : ℝ;  m1 : x 10 + y 10 ≤ m;  m2 : r - (x 5 + y 5) ≤ m;  m3 : m ≤ r
  --> ⊢ Loss x y m ≤ Ker x y r + (x 13 + y 13 + ∑ m ∈ range 6, T m * cheb m c)
  · have m0 := (add_pos px py).trans_le m1
    --> m0 : 0 < m
    have G := chk_ok ck (Nat.le_add_right _ _) t0 t1 rfl (hb.trans (le_of_eq_of_le (by
      simp only [Bern, sum_range_succ, sum_range_zero, cheb]; push_cast; ring) (Bern_le t0 t1 (sub_ge _ _) (sub_ge _ _) (sub_ge _ _) (sub_ge _ _) (sub_ge _ _) (sub_ge _ _))))
      (r * 65536) (m * 65536) (by rw [eX]; push_cast; ring) (by push_cast; linarith only [x10, y10, m1]) (by push_cast; linarith only [x5, y5, m2]) (by linarith only [m3])
    --> G : LS (↑(X 8 + Y 8)) (↑(X 9 + Y 9 + upd (H2 * (X 6 + Y 6)) 16777216)) (↑(upd (3 * H2 * (X 7 + Y 7)) 16777216)) (2 ^ 30 / (m * 65536)) + (2 ^ 34 - 2 ^ 22 * (x 13 + y 13 + ∑ m ∈ range 6, T m * cheb m c)) ≤ 2 ^ 34 + (↑(2 * (X 2 + Y 2) + 16777216 - (X 3 + Y 3 + 1)) * (2 ^ 30 / (r * 65536)) / 512 + (↑((en - ep) / 4096) - ↑(upd (ep - en) 4096)) * (2 ^ 30 / (r * 65536)) ^ 3 / 2 ^ 57)
    linarith only [(add_le_add (loss_ok hx hy m0) le_rfl).trans (G.trans (add_le_add le_rfl (ker_ok hx hy (m0.trans_le m3) l rfl rfl rfl rfl)))]
  --> a : r ≤ x 11 + y 11 + (x 5 + y 5)
  --> ⊢ 0 ≤ (x 12 + y 12) / (x 11 + y 11) + (x 13 + y 13 + ∑ m ∈ range 6, T m * cheb m c)
  · rcases cap with k | k <;> clear ck
    --> k : (X 11 + Y 11 + X 5 + Y 5) * (X 11 + Y 11 + X 5 + Y 5) < X0
    · rify at k
      --> k : (↑(X 11) + ↑(Y 11) + ↑(X 5) + ↑(Y 5)) * (↑(X 11) + ↑(Y 11) + ↑(X 5) + ↑(Y 5)) < ↑X0
      have := pow_le_pow_left₀ (by positivity) (show r * 65536 ≤ X 11 + Y 11 + X 5 + Y 5 by linarith only [a, x5, y5, x11, y11]) 2
      --> this : (r * 65536) ^ 2 ≤ (↑(X 11) + ↑(Y 11) + ↑(X 5) + ↑(Y 5)) ^ 2
      linarith only [k, this, eX, mul_nonneg t0 (show (0 : ℝ) ≤ 4 * X 0 * Y 0 by positivity)]
    --> k : U + 5 * (q 0 + dst (p 1) (q 1) + dst (p 2) (q 2) + dst (p 3) (q 3) + dst (p 4) (q 4) + dst (p 5) (q 5)) ≤ 17179869184 + 5 * p 0 + (X 12 + Y 12) * 4194304 / (X 11 + Y 11)
    · have d := (dv_bd ((X 12 + Y 12) * 4194304) (X 11 + Y 11)).1
      --> d : ↑((X 12 + Y 12) * 4194304 / (X 11 + Y 11)) ≤ ↑((X 12 + Y 12) * 4194304) / ↑(X 11 + Y 11)
      rw [← Nat.cast_le (α := ℝ)] at k; push_cast [dst_eq] at k d
      --> k : ↑U + 5 * (↑(q 0) + |↑(p 1) - ↑(q 1)| + |↑(p 2) - ↑(q 2)| + |↑(p 3) - ↑(q 3)| + |↑(p 4) - ↑(q 4)| + |↑(p 5) - ↑(q 5)|) ≤ 17179869184 + 5 * ↑(p 0) + ↑((X 12 + Y 12) * 4194304 / (X 11 + Y 11))
      --> d : ↑((X 12 + Y 12) * 4194304 / (X 11 + Y 11)) ≤ (↑(X 12) + ↑(Y 12)) * 4194304 / (↑(X 11) + ↑(Y 11))
      have f := div_le_div₀ (le_trans (by positivity) (add_le_add x12 y12)) (add_le_add x12 y12) (by positivity) (add_le_add x11 y11)
      --> f : (↑(X 12) + ↑(Y 12)) / (↑(X 11) + ↑(Y 11)) ≤ (x 12 * 65536 + y 12 * 65536) / (x 11 * 65536 + y 11 * 65536)
      rw [← add_mul, ← add_mul, mul_div_mul_right _ _ (by norm_num)] at f; rw [mul_div_right_comm] at d
      --> d : ↑((X 12 + Y 12) * 4194304 / (X 11 + Y 11)) ≤ (↑(X 12) + ↑(Y 12)) / (↑(X 11) + ↑(Y 11)) * 4194304
      --> f : (↑(X 12) + ↑(Y 12)) / (↑(X 11) + ↑(Y 11)) ≤ (x 12 + y 12) / (x 11 + y 11)
      have D (m) := C (p m - q m) m
      --> D : ∀ (m : ℕ), -|↑(p m) - ↑(q m)| ≤ (↑(p m) - ↑(q m)) * cheb m c
      simp only [sum_range_succ, sum_range_zero] at hb ⊢; rw [show cheb 0 c = 1 from rfl] at *
      --> hb : 2 ^ 34 - 2 ^ 22 * (x 13 + y 13 + (0 + T 0 * 1 + T 1 * cheb 1 c + T 2 * cheb 2 c + T 3 * cheb 3 c + T 4 * cheb 4 c + T 5 * cheb 5 c)) ≤ ↑U - 5 * (0 + (↑(p 0) - ↑(q 0)) * 1 + (↑(p 1) - ↑(q 1)) * cheb 1 c + (↑(p 2) - ↑(q 2)) * cheb 2 c + (↑(p 3) - ↑(q 3)) * cheb 3 c + (↑(p 4) - ↑(q 4)) * cheb 4 c + (↑(p 5) - ↑(q 5)) * cheb 5 c)
      --> ⊢ 0 ≤ (x 12 + y 12) / (x 11 + y 11) + (x 13 + y 13 + (0 + T 0 * 1 + T 1 * cheb 1 c + T 2 * cheb 2 c + T 3 * cheb 3 c + T 4 * cheb 4 c + T 5 * cheb 5 c))
      linarith only [k, d, f, hb, D 1, D 2, D 3, D 4, D 5]

def tt (n d j m : ℕ) : ℝ := ∑ k ∈ range (jln (lev n) m), (rlv (nja n 0 (jof m + k)) * rlv (nja j 1 (jof m + k)) + rlv (nja n 1 (jof m + k)) * rlv (nja j 0 (jof m + k))) -
  ∑ k ∈ range (uln (lev n) m), rlv (ngu n (lev n) m (ulo (lev n) m + k)) * rlv (ngu j (lev j) m (ulo (lev j + d) m + k))
lemma tt_ok {n d j} (hd : d < 4) (e : lev n = min (lev j + d) 3) (m) : |tt n d j m / 2 ^ d * 2 ^ 22 - 5 * (tpos n d j m - tneg n d j m)| ≤ 5 := by
  have K (t : ℝ) (a b : ℕ) (h : t * (2 ^ 40 / 2 ^ d) = a - b) : |t / 2 ^ d * 2 ^ 22 - 5 * ((a / 1310720 : ℕ) - (b / 1310720 : ℕ))| ≤ 5 := by
    have u := dv_bd a 1310720; have v := dv_bd b 1310720
    --> u : ↑(a / 1310720) ≤ ↑a / ↑1310720 ∧ ↑a / ↑1310720 ≤ ↑(a / 1310720) + 1
    --> v : ↑(b / 1310720) ≤ ↑b / ↑1310720 ∧ ↑b / ↑1310720 ≤ ↑(b / 1310720) + 1
    rw [← mul_div_assoc, mul_div_right_comm] at h; push_cast at u v; rw [abs_le]; /-> h : t / 2 ^ d * 2 ^ 40 = ↑a - ↑b;  u : ↑(a / 1310720) ≤ ↑a / 1310720 ∧ ↑a / 1310720 ≤ ↑(a / 1310720) + 1;  v : ↑(b / 1310720) ≤ ↑b / 1310720 ∧ ↑b / 1310720 ≤ ↑(b / 1310720) + 1  ⊢ -5 ≤ … ∧ t / 2 ^ d * 2 ^ 22 - 5 * (↑(a / 1310720) - ↑(b / 1310720)) ≤ 5 -/ constructor <;> linarith
  apply K
  --> ⊢ tt n d j m * (2 ^ 40 / 2 ^ d) = ↑(∑ k ∈ range (jln (lev n) m), (FJ 0 n m 0 k * FJ d j m 1 k + FJ 0 n m 1 k * FJ d j m 0 k) + jln (lev n) m * 36028797018963968 + 134217728 * (RU 0 n m + RU d j m)) - ↑(∑ k ∈ range (uln (lev n) m), FU 0 n m k * FU d j m k + uln (lev n) m * 18014398509481984 + 134217728 * (RJ 0 n m + RJ d j m))
  have S {d} (h : d < 4) (x) : (shf d x : ℝ) = rlv x * (2 ^ 20 / 2 ^ d) + 134217728 := by interval_cases d <;> simp [shf, rlv] <;> ring
  have j1 : jln (lev j + d) m = jln (lev n) m := by simp [jln, e]
  have j2 : uln (lev j + d) m = uln (lev n) m := by rw [e, uln_min]
  have c (n a : ℕ) : n * a = ∑ _ ∈ range n, a := by simp
  --> c : ∀ (n a : ℕ), n * a = ∑ x ∈ range n, a
  simp only [tt, RJ, RU, add_zero, j1, j2]
  rw [c (jln _ _), c (uln _ _)]; push_cast
  rw [show ∀ a b c d e f : ℝ, a + b + c - (d + e + f) = (a + b - f) - (d + e - c) by intros; ring, sub_mul]
  congr 1 <;> simp only [← sum_add_distrib, mul_sum, sum_mul, ← sum_sub_distrib] <;> refine sum_congr rfl fun k _ => ?_ <;>
    simp only [FJ, FU, S hd, S (show 0 < 4 by decide), add_zero] <;> ring

lemma TT_eq {n j G d} (a : lev n = min (G + d) 3) (b : lev j = min G 3) (m) : TT n (G + d) j G m = 4 ^ (G + d) * (tt n d j m / 2 ^ d) := by
  rw [show 4 ^ (G + d) * (tt n d j m / 2 ^ d) = 2 ^ (G + d) * 2 ^ G * tt n d j m by rw [four, pow_add]; field_simp, TT, tt, mul_sub, mul_sum, mul_sum]
  congr 1
  --> ⊢ ∑ k ∈ range (jof (m + 1) - jof m), (jas n 0 (jof m + k) * jas j 1 (jof m + k) + jas n 1 (jof m + k) * jas j 0 (jof m + k)) = ∑ i ∈ range (jln (lev n) m), 2 ^ (G + d) * 2 ^ G * (rlv (nja n 0 (jof m + i)) * rlv (nja j 1 (jof m + i)) + rlv (nja n 1 (jof m + i)) * rlv (nja j 0 (jof m + i)))
  · by_cases h : G + d < 3
    --> h : G + d < 3
    · rw [min_eq_left (by omega)] at a b
      --> a : lev n = G + d;  b : lev j = G
      rw [jln, a, if_pos h]; /-> ⊢ … = ∑ i ∈ range (jof (m + 1) - jof m), … -/ exact sum_congr rfl fun k _ => by simp only [jas, a, b]; /-> k : ℕ;  x✝ : k ∈ range (jof (m + 1) - jof m)  ⊢ 2 ^ (G + d) * rlv (nja n 0 (jof m + k)) * (2 ^ G * rlv (nja j 1 (jof m + k))) + 2 ^ (G + d) * rlv (nja n 1 (jof m + k)) * (2 ^ G * rlv (nja j 0 (jof m + k))) = 2 ^ (G + d) * 2 ^ G * (rlv (nja n 0 (jof m + k)) * rlv (nja j 1 (jof m + k)) + rlv (nja n 1 (jof m + k)) * rlv (nja j 0 (jof m + k))) -/ ring
    --> h : ¬G + d < 3
    · simp [jas, jln, nja, a, h, rlv0]
  --> ⊢ ∑' (i : ℕ), uu n (G + d) m i * uu j G m i = ∑ i ∈ range (uln (lev n) m), 2 ^ (G + d) * 2 ^ G * (rlv (ngu n (lev n) m (ulo (lev n) m + i)) * rlv (ngu j (lev j) m (ulo (lev j + d) m + i)))
  · rw [(uu_sum _ _ _ _).tsum_eq, ← uln_min, ← a]; refine sum_congr rfl fun k h => ?_
    --> k : ℕ;  h : k ∈ range (uln (lev n) m)
    --> ⊢ 2 ^ (G + d) * rlv (nfu n m k) * uu j G m (ulo (G + d) m + k) = 2 ^ (G + d) * 2 ^ G * (rlv (ngu n (lev n) m (ulo (lev n) m + k)) * rlv (ngu j (lev j) m (ulo (lev j + d) m + k)))
    have u : ngu n (lev n) m (ulo (lev n) m + k) = nfu n m k := by simp [ngu, mem_range.1 h]
    have v : ngu j (lev j) m (ulo (lev j + d) m + k) = ngu j G m (ulo (G + d) m + k) := by
      rcases le_total G 3 with l | l
      --> l : G ≤ 3
      · rw [b, min_eq_left l]
      --> l : 3 ≤ G
      have (G) (h : 3 ≤ G) : ngu j G m (ulo (G + d) m + k) = if dSS m * d + k < dSS m * 4 then nfu j m (dSS m * d + k) else 16777216 := by
        obtain ⟨g, rfl⟩ := Nat.exists_eq_add_of_le h
        --> a : lev n = min (G + d) 3;  b : lev j = min G 3;  l : 3 ≤ G;  g : ℕ;  h : 3 ≤ 3 + g
        --> ⊢ ngu j (3 + g) m (ulo (3 + g + d) m + k) = …
        rw [show ulo (3 + g + d) m = ulo (3 + g) m + dSS m * d by simp [ulo, add_assoc, mul_add]]; /-> ⊢ ngu j (3 + g) m (ulo (3 + g) m + dSS m * d + k) = … -/ simp [ngu, add_assoc, uln]
      rw [this _ l, this _ (by omega)]
    rw [u, v, uu]; /-> ⊢ 2 ^ (G + d) * rlv (nfu n m k) * (2 ^ G * rlv (ngu j G m (ulo (G + d) m + k))) = 2 ^ (G + d) * 2 ^ G * (rlv (nfu n m k) * rlv (ngu j G m (ulo (G + d) m + k))) -/ ring
lemma tt_far {n j d} (a : lev n = 3) (b : lev j ≤ 3) (h : 4 ≤ d) (m) : tt n d j m = 0 := by
  have (k : ℕ) : ngu j (lev j) m (ulo (lev j + d) m + k) = 16777216 := by
    refine if_neg fun ⟨_, c⟩ => ?_
    --> x✝ : ulo (lev j) m ≤ ulo (lev j + d) m + k ∧ ulo (lev j + d) m + k < ulo (lev j) m + uln (lev j) m
    --> left✝ : ulo (lev j) m ≤ ulo (lev j + d) m + k
    --> c : ulo (lev j + d) m + k < ulo (lev j) m + uln (lev j) m  ⊢ False
    have l := Nat.mul_le_mul_left (dSS m) (show lev j + 1 ≤ lev j + d - 3 by omega)
    --> l : dSS m * (lev j + 1) ≤ dSS m * (lev j + d - 3)
    unfold ulo uln at c; generalize lev j = e at *
    --> e : ℕ;  b : e ≤ 3;  x✝ : ulo e m ≤ ulo (e + d) m + k ∧ ulo (e + d) m + k < ulo e m + uln e m
    --> left✝ : ulo e m ≤ ulo (e + d) m + k
    --> c : (if e + d < 3 then 0 else dKK m + dSS m * (e + d - 3)) + k < (if e < 3 then 0 else dKK m + dSS m * (e - 3)) + if e < 3 then dKK m + dSS m * (e + 1) else dSS m * 4
    --> l : dSS m * (e + 1) ≤ dSS m * (e + d - 3)
    split_ifs at c <;> try omega
    --> h✝¹ : ¬e + d < 3;  h✝ : ¬e < 3
    --> c : dKK m + dSS m * (e + d - 3) + k < dKK m + dSS m * (e - 3) + dSS m * 4
    obtain rfl : e = 3 := by omega
    omega
  simp [tt, jln, a, this, rlv0]

structure NodeF (n : ℕ) : Prop where
  l3 : lev n ≤ 3
  w : 0.001 ≤ nod n 2
  r1 : 0 < nod n 10
  rs : 0 < nod n 11
  cp : 0 ≤ nod n 12
  bd : nod n 0 ^ 2 + nod n 1 ^ 2 ≤ 144
  u : 0 ≤ nod n 13 + 35
  sm : ∀ i < 7, 0 ≤ nod n (i + 5) ∧ (1 / 256) ^ dgr (i + 5) * nod n (i + 5) ≤ 0.01
  rg : lev n < 3 ∨ ringok n (hyp (nod n 0) (nod n 1)) = 1
  xi : hyp (vR (nod n)) (vZ (nod n)) ≤ nod n 7
lemma Facts.node (F : Facts) {n} (h : n < NN) : NodeF n := by
  obtain ⟨a, x, -⟩ := F.2.2.2.2.2.1 n h
  --> a : nodeok n = 1;  x : (nod n 3 * nod n 0) ^ 2 + (nod n 3 * nod n 1 + nod n 4) ^ 2 ≤ nod n 7 ^ 2
  obtain ⟨a, b, c, d, e, f, g, h, i⟩ := it1.1 a
  --> a : lev n ≤ 3;  b : 1e-3 ≤ nod n 2;  c : 0 < nod n 10;  d : 0 < nod n 11;  e : 0 ≤ nod n 12
  --> f : nod n 0 ^ 2 + nod n 1 ^ 2 ≤ 144;  g : 0 ≤ nod n 13 + 35
  --> h : ∀ i < 7, 0 ≤ nod n (i + 5) ∧ (1 / 256) ^ dgr (i + 5) * nod n (i + 5) ≤ 1e-2
  --> i : lev n < 3 ∨ ringok n √(nod n 0 ^ 2 + nod n 1 ^ 2) = 1
  exact ⟨a, b, c, d, e, f, g, h, i, hyp_le (h 2 (by decide)).1 x⟩

lemma crude {n j} (x : NodeF n) (y : NodeF j) (a : lev n = 3) {k : ℝ} (k0 : 0 < k) (k1 : k ≤ 1 / 256) : PairOK (nod n) (sc k (nod j)) fun _ => 0 := by
  intro c r hc r0 e
  --> c r : ℝ;  hc : |c| ≤ 1;  r0 : 0 ≤ r
  --> e : r ^ 2 = nod n 0 ^ 2 + sc k (nod j) 0 ^ 2 - 2 * nod n 0 * sc k (nod j) 0 * c + (nod n 1 - sc k (nod j) 1) ^ 2
  --> ⊢ PairAt (nod n) (sc k (nod j)) r (Ker (nod n) (sc k (nod j)) r) (nod n 13 + sc k (nod j) 13 + ∑ m ∈ range 6, (fun x => 0) m * cheb m c)
  obtain ⟨g1, g2, -⟩ := it1.1 (x.rg.resolve_left (by omega))
  --> g1 : nod n 11 + 1e-2 < hyp (nod n 0) (nod n 1) - 6e-2 - nod n 5
  --> g2 : (nod n 8 + 1e-2) / (hyp (nod n 0) (nod n 1) - 6e-2 - nod n 5) ^ 2 + (nod n 9 + 1e-2 + (nod n 5 ^ 2 + 1e-2 ^ 2) * (nod n 6 + 1e-2) / 4) / (hyp (nod n 0) (nod n 1) - 6e-2 - nod n 5) ^ 3 + 3 * (nod n 5 ^ 2 + 1e-2 ^ 2) * (nod n 7 + 1e-2) / 4 / (hyp (nod n 0) (nod n 1) - 6e-2 - nod n 5) ^ 4 ≤ nod n 2 / (hyp (nod n 0) (nod n 1) + 5e-2) - (nod n 7 + 1e-2) / (hyp (nod n 0) (nod n 1) - 5e-2) ^ 2 + nod n 13 - 0.14
  have p1 : Ph 1 := by simp [Ph]
  have p2 := ph_ex hc
  --> p2 : Ph { re := c, im := √(1 - c ^ 2) }
  have er := nD_sq p1 p2 (nod n) (sc k (nod j))
  --> er : ‖nD 1 { re := c, im := √(1 - c ^ 2) } (nod n) (sc k (nod j))‖ ^ 2 = nod n 0 ^ 2 + sc k (nod j) 0 ^ 2 - 2 * nod n 0 * sc k (nod j) 0 * (Complex.re 1 * { re := c, im := √(1 - c ^ 2) }.re + Complex.im 1 * { re := c, im := √(1 - c ^ 2) }.im) + (nod n 1 - sc k (nod j) 1) ^ 2
  simp only [Complex.one_re, Complex.one_im, one_mul, zero_mul, add_zero, ← e, sq_eq_sq₀ (norm_nonneg _) r0] at er
  --> er : ‖nD 1 { re := c, im := √(1 - c ^ 2) } (nod n) (sc k (nod j))‖ = r
  have K := nA_eq p1 p2 (nod n) (sc k (nod j))
  --> K : nA 1 { re := c, im := √(1 - c ^ 2) } (nod n) (sc k (nod j)) = Ker (nod n) (sc k (nod j)) ‖nD 1 { re := c, im := √(1 - c ^ 2) } (nod n) (sc k (nod j))‖
  generalize (⟨c, _⟩ : ℂ) = f at p2 er K
  --> f : ℂ;  p2 : Ph f;  er : ‖nD 1 f (nod n) (sc k (nod j))‖ = r
  --> K : nA 1 f (nod n) (sc k (nod j)) = Ker (nod n) (sc k (nod j)) ‖nD 1 f (nod n) (sc k (nod j))‖
  have Y (i) (h : i < 7 := by decide) : 0 ≤ nod n (i + 5) ∧ 0 ≤ sc k (nod j) (i + 5) ∧ sc k (nod j) (i + 5) ≤ 0.01 := by
    obtain ⟨u, v⟩ := y.sm i h; unfold sc; /-> u : 0 ≤ nod j (i + 5);  v : (1 / 256) ^ dgr (i + 5) * nod j (i + 5) ≤ 1e-2  ⊢ 0 ≤ nod n (i + 5) ∧ 0 ≤ k ^ dgr (i + 5) * nod j (i + 5) ∧ k ^ dgr (i + 5) * nod j (i + 5) ≤ 1e-2 -/ exact ⟨(x.sm i h).1, by positivity, le_trans (by gcongr) v⟩
  have y0 : hyp (sc k (nod j) 0) (sc k (nod j) 1) ≤ 0.05 := by
    simp only [sc_all, hyp_mul k0.le]; /-> ⊢ k * hyp (nod j 0) (nod j 1) ≤ 5e-2 -/ linarith [mul_le_mul k1 (hyp_le (c := 12) (by norm_num) (y.bd.trans (by norm_num))) (hyp_nn _ _) (by norm_num)]
  have y2 : 0 ≤ sc k (nod j) 2 := mul_nonneg (by positivity) (by linarith [y.w])
  have y13 : -0.14 ≤ sc k (nod j) 13 := by simp only [sc_all]; /-> ⊢ -0.14 ≤ k * nod j 13 -/ linarith [mul_nonneg k0.le y.u]
  have yx : hyp (vR (sc k (nod j))) (vZ (sc k (nod j))) ≤ sc k (nod j) 7 := by
    simp only [sc_all, sc_vR, sc_vZ, hyp_mul (pow_pos k0 3).le]; /-> ⊢ k ^ 3 * hyp (vR (nod j)) (vZ (nod j)) ≤ k ^ 3 * nod j 7 -/ exact mul_le_mul_of_nonneg_left y.xi (by positivity)
  generalize sc k (nod j) = v at *
  --> v : ℕ → ℝ;  e : r ^ 2 = nod n 0 ^ 2 + v 0 ^ 2 - 2 * nod n 0 * v 0 * c + (nod n 1 - v 1) ^ 2
  --> er : ‖nD 1 f (nod n) v‖ = r;  K : nA 1 f (nod n) v = Ker (nod n) v ‖nD 1 f (nod n) v‖
  --> Y : ∀ (i : ℕ), autoParam (i < 7) crude._auto_1_3 → 0 ≤ nod n (i + 5) ∧ 0 ≤ v (i + 5) ∧ v (i + 5) ≤ 1e-2
  --> y0 : hyp (v 0) (v 1) ≤ 5e-2;  y2 : 0 ≤ v 2;  y13 : -0.14 ≤ v 13;  yx : hyp (vR v) (vZ v) ≤ v 7
  --> ⊢ PairAt (nod n) v r (Ker (nod n) v r) (nod n 13 + v 13 + ∑ m ∈ range 6, (fun x => 0) m * cheb m c)
  obtain ⟨_, _, _⟩ := Y 0; obtain ⟨_, _, _⟩ := Y 1; obtain ⟨_, _, y7⟩ := Y 2; obtain ⟨_, _, _⟩ := Y 3; obtain ⟨_, _, _⟩ := Y 4; obtain ⟨_, _, _⟩ := Y 6
  --> left✝¹¹ : 0 ≤ nod n (0 + 5);  left✝¹⁰ : 0 ≤ v (0 + 5);  right✝⁴ : v (0 + 5) ≤ 1e-2
  --> left✝⁹ : 0 ≤ nod n (1 + 5);  left✝⁸ : 0 ≤ v (1 + 5);  right✝³ : v (1 + 5) ≤ 1e-2
  --> left✝⁷ : 0 ≤ nod n (2 + 5);  left✝⁶ : 0 ≤ v (2 + 5);  y7 : v (2 + 5) ≤ 1e-2
  --> left✝⁵ : 0 ≤ nod n (3 + 5);  left✝⁴ : 0 ≤ v (3 + 5);  right✝² : v (3 + 5) ≤ 1e-2
  --> left✝³ : 0 ≤ nod n (4 + 5);  left✝² : 0 ≤ v (4 + 5);  right✝¹ : v (4 + 5) ≤ 1e-2
  --> left✝¹ : 0 ≤ nod n (6 + 5);  left✝ : 0 ≤ v (6 + 5);  right✝ : v (6 + 5) ≤ 1e-2
  simp only [Nat.reduceAdd, zero_mul, sum_const_zero, add_zero] at *
  --> left✝¹¹ : 0 ≤ nod n 5;  left✝¹⁰ : 0 ≤ v 5;  right✝⁴ : v 5 ≤ 1e-2;  left✝⁹ : 0 ≤ nod n 6
  --> left✝⁸ : 0 ≤ v 6;  right✝³ : v 6 ≤ 1e-2;  left✝⁷ : 0 ≤ nod n 7;  left✝⁶ : 0 ≤ v 7;  y7 : v 7 ≤ 1e-2
  --> left✝⁵ : 0 ≤ nod n 8;  left✝⁴ : 0 ≤ v 8;  right✝² : v 8 ≤ 1e-2;  left✝³ : 0 ≤ nod n 9
  --> left✝² : 0 ≤ v 9;  right✝¹ : v 9 ≤ 1e-2;  left✝¹ : 0 ≤ nod n 11;  left✝ : 0 ≤ v 11
  --> right✝ : v 11 ≤ 1e-2  ⊢ PairAt (nod n) v r (Ker (nod n) v r) (nod n 13 + v 13)
  have T := abs_norm_sub_norm_le (nD 1 f (nod n) v) (emb 1 (nod n 0) (nod n 1))
  --> T : |‖nD 1 f (nod n) v‖ - ‖emb 1 (nod n 0) (nod n 1)‖| ≤ ‖nD 1 f (nod n) v - emb 1 (nod n 0) (nod n 1)‖
  rw [er, nD, sub_sub_cancel_left, norm_neg, p1.norm, p2.norm] at T
  --> T : |r - hyp (nod n 0) (nod n 1)| ≤ hyp (v 0) (v 1)
  obtain ⟨T1, T2⟩ := abs_le.1 (T.trans y0)
  --> T1 : -5e-2 ≤ r - hyp (nod n 0) (nod n 1);  T2 : r - hyp (nod n 0) (nod n 1) ≤ 5e-2
  generalize hyp (nod n 0) (nod n 1) = R at *
  --> R : ℝ;  g1 : nod n 11 + 1e-2 < R - 6e-2 - nod n 5
  --> g2 : (nod n 8 + 1e-2) / (R - 6e-2 - nod n 5) ^ 2 + … / (R - 6e-2 - nod n 5) ^ 3 + … / (R - 6e-2 - nod n 5) ^ 4 ≤ nod n 2 / (R + 5e-2) - (nod n 7 + 1e-2) / (R - 5e-2) ^ 2 + nod n 13 - 0.14
  --> T : |r - R| ≤ hyp (v 0) (v 1);  T1 : -5e-2 ≤ r - R;  T2 : r - R ≤ 5e-2
  refine ⟨fun m _ m1 _ => ?_, fun _ => by linarith⟩
  --> m : ℝ;  x✝¹ : nod n 10 + v 10 ≤ m;  m1 : r - (nod n 5 + v 5) ≤ m;  x✝ : m ≤ r
  --> ⊢ Loss (nod n) v m ≤ Ker (nod n) v r + (nod n 13 + v 13)
  have q0 : 0 < R - 0.06 - nod n 5 := by linarith
  have qm : R - 0.06 - nod n 5 ≤ m := by linarith
  have R0 : 0 < R - 0.05 := by linarith
  have R1 : R - 0.05 ≤ r := by linarith
  have := R0.trans_le R1; have := q0.trans_le qm
  --> this✝ : 0 < r;  this : 0 < m
  have w : 0 ≤ nod n 2 := by linarith [x.w]
  have I := (real_inner_le_norm _ _).trans (mul_le_mul er.le (norm_sub_le_of_le ((p1.norm _ _).trans_le x.xi) ((p2.norm _ _).trans_le (yx.trans y7))) (norm_nonneg _) r0)
  --> I : inner ℝ (nD 1 f (nod n) v) (emb 1 (vR (nod n)) (vZ (nod n)) - emb f (vR v) (vZ v)) ≤ r * (nod n 7 + 1e-2)
  have A : nod n 2 / (R + 0.05) - (nod n 7 + 0.01) / (R - 0.05) ^ 2 ≤ Ker (nod n) v r := by
    calc _ ≤ (nod n 2 + v 2) / r - (nod n 7 + 0.01) / r ^ 2 := by gcongr <;> linarith
      _ = (nod n 2 + v 2) / r - r * (nod n 7 + 0.01) / r ^ 3 := by field_simp
      _ ≤ _ := by rw [nA, AA, er] at K; /-> K : (nod n 2 + v 2) * r⁻¹ - inner ℝ (nD 1 f (nod n) v) (emb 1 (vR (nod n)) (vZ (nod n)) - emb f (vR v) (vZ v)) * r⁻¹ ^ 3 = Ker (nod n) v r -/ linear_combination K + r⁻¹ ^ 3 * I
  refine le_trans ?_ (g2.trans (by linarith only [A, y13]))
  --> ⊢ Loss (nod n) v m ≤ (nod n 8 + 1e-2) / (R - 6e-2 - nod n 5) ^ 2 + (nod n 9 + 1e-2 + (nod n 5 ^ 2 + 1e-2 ^ 2) * (nod n 6 + 1e-2) / 4) / (R - 6e-2 - nod n 5) ^ 3 + 3 * (nod n 5 ^ 2 + 1e-2 ^ 2) * (nod n 7 + 1e-2) / 4 / (R - 6e-2 - nod n 5) ^ 4
  generalize R - 0.06 - nod n 5 = q at q0 qm
  --> q : ℝ;  q0 : 0 < q;  qm : q ≤ m
  --> ⊢ Loss (nod n) v m ≤ (nod n 8 + 1e-2) / q ^ 2 + … / q ^ 3 + … / q ^ 4
  simp only [Loss, inv_pow, ← div_eq_mul_inv]; /-> ⊢ (nod n 8 + v 8) / m ^ 2 + (nod n 9 + v 9 + (nod n 5 ^ 2 + v 5 ^ 2) * (nod n 6 + v 6) / 4) / m ^ 3 + 3 * (nod n 5 ^ 2 + v 5 ^ 2) * (nod n 7 + v 7) / 4 / m ^ 4 ≤ … -/ gcongr

section
open Finset Numerics
noncomputable def pkPos (X Y : ℕ → ℕ) (m : ℕ) : ℕ := pfin (∑ k ∈ range (jof (m + 1) - jof m), (X (26 + jof m + k) % 4294967296 * (Y (26 + jof m + k) / 4294967296) + X (26 + jof m + k) / 4294967296 * (Y (26 + jof m + k) % 4294967296))) (X (20 + m)) (Y (20 + m))
noncomputable def pkNeg (X Y : ℕ → ℕ) (m : ℕ) : ℕ := pfin (∑ k ∈ range (puo (m + 1) - puo m), (X (puo m + k) % 4294967296 * (Y (puo m + k) % 4294967296) + X (puo m + k) / 4294967296 * (Y (puo m + k) / 4294967296))) (X (14 + m)) (Y (14 + m))
noncomputable def pkE (X Y : ℕ → ℕ) : ℕ := ptest (X 0) (X 1) (X 2) (X 3) (X 4) (X 5) (X 6) (X 7) (X 8) (X 9) (X 10) (X 11) (X 12) (X 13) (Y 0) (Y 1) (Y 2) (Y 3) (Y 4) (Y 5) (Y 6) (Y 7) (Y 8) (Y 9) (Y 10) (Y 11) (Y 12) (Y 13) (pfin (pdj0 (X 26) (Y 26) (X 27) (Y 27) (X 28) (Y 28) (X 29) (Y 29) (X 30) (Y 30) (X 31) (Y 31) (X 32) (Y 32) (X 33) (Y 33) (X 34) (Y 34) (X 35) (Y 35) (X 36) (Y 36) (X 37) (Y 37) (X 38) (Y 38) (X 39) (Y 39)) (X 20) (Y 20)) (pfin (pdj1 (X 40) (Y 40) (X 41) (Y 41) (X 42) (Y 42) (X 43) (Y 43) (X 44) (Y 44) (X 45) (Y 45) (X 46) (Y 46) (X 47) (Y 47) (X 48) (Y 48) (X 49) (Y 49)) (X 21) (Y 21)) (pfin (pdj2 (X 50) (Y 50) (X 51) (Y 51) (X 52) (Y 52) (X 53) (Y 53) (X 54) (Y 54)) (X 22) (Y 22)) (pfin (pdj3 (X 55) (Y 55) (X 56) (Y 56)) (X 23) (Y 23)) (pfin (0) (X 24) (Y 24)) (pfin (0) (X 25) (Y 25)) (pfin (pdu0 (X 57) (Y 57) (X 58) (Y 58) (X 59) (Y 59) (X 60) (Y 60) (X 61) (Y 61) (X 62) (Y 62) (X 63) (Y 63) (X 64) (Y 64) (X 65) (Y 65) (X 66) (Y 66) (X 67) (Y 67) (X 68) (Y 68) (X 69) (Y 69) (X 70) (Y 70) (X 71) (Y 71) (X 72) (Y 72) (X 73) (Y 73) (X 74) (Y 74) (X 75) (Y 75) (X 76) (Y 76)) (X 14) (Y 14)) (pfin (pdu1 (X 77) (Y 77) (X 78) (Y 78) (X 79) (Y 79) (X 80) (Y 80) (X 81) (Y 81) (X 82) (Y 82) (X 83) (Y 83) (X 84) (Y 84) (X 85) (Y 85) (X 86) (Y 86) (X 87) (Y 87) (X 88) (Y 88) (X 89) (Y 89) (X 90) (Y 90) (X 91) (Y 91) (X 92) (Y 92) (X 93) (Y 93) (X 94) (Y 94) (X 95) (Y 95)) (X 15) (Y 15)) (pfin (pdu2 (X 96) (Y 96) (X 97) (Y 97) (X 98) (Y 98) (X 99) (Y 99) (X 100) (Y 100) (X 101) (Y 101) (X 102) (Y 102) (X 103) (Y 103) (X 104) (Y 104) (X 105) (Y 105) (X 106) (Y 106) (X 107) (Y 107) (X 108) (Y 108)) (X 16) (Y 16)) (pfin (pdu3 (X 109) (Y 109) (X 110) (Y 110) (X 111) (Y 111) (X 112) (Y 112) (X 113) (Y 113) (X 114) (Y 114) (X 115) (Y 115) (X 116) (Y 116)) (X 17) (Y 17)) (pfin (pdu4 (X 117) (Y 117) (X 118) (Y 118) (X 119) (Y 119) (X 120) (Y 120)) (X 18) (Y 18)) (pfin (pdu5 (X 121) (Y 121) (X 122) (Y 122)) (X 19) (Y 19))
lemma pkP0 (X Y : ℕ → ℕ) : pfin (pdj0 (X 26) (Y 26) (X 27) (Y 27) (X 28) (Y 28) (X 29) (Y 29) (X 30) (Y 30) (X 31) (Y 31) (X 32) (Y 32) (X 33) (Y 33) (X 34) (Y 34) (X 35) (Y 35) (X 36) (Y 36) (X 37) (Y 37) (X 38) (Y 38) (X 39) (Y 39)) (X 20) (Y 20) = pkPos X Y 0 := by
  have a : jof 0 = 0 := by simp [jof]
  have b : jof (0 + 1) = 14 := by simp [jof]
  rw [pkPos, a, b]; /-> ⊢ … = pfin (∑ k ∈ range (14 - 0), (X (26 + 0 + k) % 4294967296 * (Y (26 + 0 + k) / 4294967296) + X (26 + 0 + k) / 4294967296 * (Y (26 + 0 + k) % 4294967296))) (X (20 + 0)) (Y (20 + 0)) -/ simp only [pdj0, Nat.reduceSub, sum_range_succ, sum_range_zero, Nat.reduceAdd]
lemma pkQ0 (X Y : ℕ → ℕ) : pfin (pdu0 (X 57) (Y 57) (X 58) (Y 58) (X 59) (Y 59) (X 60) (Y 60) (X 61) (Y 61) (X 62) (Y 62) (X 63) (Y 63) (X 64) (Y 64) (X 65) (Y 65) (X 66) (Y 66) (X 67) (Y 67) (X 68) (Y 68) (X 69) (Y 69) (X 70) (Y 70) (X 71) (Y 71) (X 72) (Y 72) (X 73) (Y 73) (X 74) (Y 74) (X 75) (Y 75) (X 76) (Y 76)) (X 14) (Y 14) = pkNeg X Y 0 := by
  have a : puo 0 = 57 := by simp [puo]
  have b : puo (0 + 1) = 77 := by simp [puo]
  rw [pkNeg, a, b]; /-> ⊢ … = pfin (∑ k ∈ range (77 - 57), (X (57 + k) % 4294967296 * (Y (57 + k) % 4294967296) + X (57 + k) / 4294967296 * (Y (57 + k) / 4294967296))) (X (14 + 0)) (Y (14 + 0)) -/ simp only [pdu0, Nat.reduceSub, sum_range_succ, sum_range_zero, Nat.reduceAdd]

-- Left out here: 6 repetitive declarations (pkP1, pkQ1, pkP2, …, pkQ3).
lemma pkP4 (X Y : ℕ → ℕ) : pfin (0) (X 24) (Y 24) = pkPos X Y 4 := by
  have a : jof 4 = 31 := by simp [jof]
  have b : jof (4 + 1) = 31 := by simp [jof]
  rw [pkPos, a, b]; /-> ⊢ pfin 0 (X 24) (Y 24) = pfin (∑ k ∈ range (31 - 31), (X (26 + 31 + k) % 4294967296 * (Y (26 + 31 + k) / 4294967296) + X (26 + 31 + k) / 4294967296 * (Y (26 + 31 + k) % 4294967296))) (X (20 + 4)) (Y (20 + 4)) -/ simp only [Nat.reduceSub, sum_range_succ, sum_range_zero, Nat.reduceAdd]
lemma pkQ4 (X Y : ℕ → ℕ) : pfin (pdu4 (X 117) (Y 117) (X 118) (Y 118) (X 119) (Y 119) (X 120) (Y 120)) (X 18) (Y 18) = pkNeg X Y 4 := …  -- left out, as it's much like another proof
lemma pkP5 (X Y : ℕ → ℕ) : pfin (0) (X 25) (Y 25) = pkPos X Y 5 := …  -- left out, as it's much like another proof
lemma pkQ5 (X Y : ℕ → ℕ) : pfin (pdu5 (X 121) (Y 121) (X 122) (Y 122)) (X 19) (Y 19) = pkNeg X Y 5 := …  -- left out, as it's much like another proof
lemma pkE_eq (X Y : ℕ → ℕ) : pkE X Y = ptest (X 0) (X 1) (X 2) (X 3) (X 4) (X 5) (X 6) (X 7) (X 8) (X 9) (X 10) (X 11) (X 12) (X 13) (Y 0) (Y 1) (Y 2) (Y 3) (Y 4) (Y 5) (Y 6) (Y 7) (Y 8) (Y 9) (Y 10) (Y 11) (Y 12) (Y 13) (pkPos X Y 0) (pkPos X Y 1) (pkPos X Y 2) (pkPos X Y 3) (pkPos X Y 4) (pkPos X Y 5) (pkNeg X Y 0) (pkNeg X Y 1) (pkNeg X Y 2) (pkNeg X Y 3) (pkNeg X Y 4) (pkNeg X Y 5) := by
  rw [pkE, pkP0, pkP1, pkP2, pkP3, pkP4, pkP5, pkQ0, pkQ1, pkQ2, pkQ3, pkQ4, pkQ5]
def PkOK (d n : ℕ) (X : ℕ → ℕ) : Prop := (∀ i < 14, X i = view d n i) ∧ ∀ m < 6, X (14 + m) = pcj d n m ∧ X (20 + m) = pcu d n m ∧ jln (lev n + d) m ≤ jof (m + 1) - jof m ∧ uln (lev n + d) m ≤ 2 * (puo (m + 1) - puo m) ∧
  (∀ k < jof (m + 1) - jof m, X (26 + jof m + k) % 4294967296 = pwj d n m 0 k ∧ X (26 + jof m + k) / 4294967296 = pwj d n m 1 k) ∧
  ∀ k < puo (m + 1) - puo m, X (puo m + k) % 4294967296 = pwu d n m (2 * k) ∧ X (puo m + k) / 4294967296 = pwu d n m (2 * k + 1)
lemma pk_ok {d n a : ℕ} (h : pkok d n a = 1) : PkOK d n fun i => tPK (a + i) := by
  unfold pkok at h; unfold PkOK; exact it1.1 h
lemma pk_cut {a b : ℕ} (h : a ≤ b) (f g : ℕ → ℕ) (e : ∀ k < b, f k = if k < a then g k else 0) : ∑ k ∈ range b, f k = ∑ k ∈ range a, g k := by
  rw [sum_congr rfl fun k hk => e k (mem_range.1 hk), ← sum_filter]
  --> ⊢ ∑ a ∈ range b with a < a, g a = ∑ k ∈ range a, g k
  congr 1; ext k; simp only [mem_filter, mem_range]; /-> k : ℕ  ⊢ k < b ∧ k < a ↔ k < a -/ omega
lemma pk_two (f : ℕ → ℕ) (b : ℕ) : ∑ k ∈ range b, (f (2 * k) + f (2 * k + 1)) = ∑ k ∈ range (2 * b), f k := by
  induction b with
  --> ⊢ ∑ k ∈ range 0, (f (2 * k) + f (2 * k + 1)) = ∑ k ∈ range (2 * 0), f k
  | zero => simp
  --> ih : ∑ k ∈ range b, (f (2 * k) + f (2 * k + 1)) = ∑ k ∈ range (2 * b), f k
  --> ⊢ ∑ k ∈ range (b + 1), (f (2 * k) + f (2 * k + 1)) = ∑ k ∈ range (2 * (b + 1)), f k
  | succ b ih => rw [sum_range_succ, ih, show 2 * (b + 1) = 2 * b + 1 + 1 by ring, sum_range_succ, sum_range_succ, add_assoc]
lemma pk_pair {n d j : ℕ} {X Y : ℕ → ℕ} (x : PkOK 0 n X) (y : PkOK d j Y) (l : lev n = min (lev j + d) 3) : pkE X Y = Numerics.pair n d j := by
  have J (m) : jln (lev j + d) m = jln (lev n) m := by unfold jln; /-> ⊢ (if lev j + d < 3 then jof (m + 1) - jof m else 0) = if lev n < 3 then jof (m + 1) - jof m else 0 -/ split_ifs <;> first | rfl | omega
  have U (m) : uln (lev j + d) m = uln (lev n) m := by
    unfold uln; /-> ⊢ (if lev j + d < 3 then dKK m + dSS m * (lev j + d + 1) else dSS m * 4) = if lev n < 3 then dKK m + dSS m * (lev n + 1) else dSS m * 4 -/ split_ifs <;> first | rfl | omega | rw [show lev j + d = lev n by omega]
  have P (m) (h : m < 6) : pkPos X Y m = tpos n d j m := by
    obtain ⟨-, x2, x3, -, x5, -⟩ := x.2 m h
    --> x2 : X (20 + m) = pcu 0 n m;  x3 : jln (lev n + 0) m ≤ jof (m + 1) - jof m
    --> x5 : ∀ k < jof (m + 1) - jof m, X (26 + jof m + k) % 4294967296 = pwj 0 n m 0 k ∧ X (26 + jof m + k) / 4294967296 = pwj 0 n m 1 k
    obtain ⟨-, y2, -, -, y5, -⟩ := y.2 m h
    --> y2 : Y (20 + m) = pcu d j m
    --> y5 : ∀ k < jof (m + 1) - jof m, Y (26 + jof m + k) % 4294967296 = pwj d j m 0 k ∧ Y (26 + jof m + k) / 4294967296 = pwj d j m 1 k
    rw [add_zero] at x3
    --> x3 : jln (lev n) m ≤ jof (m + 1) - jof m
    rw [pkPos, x2, y2, pfin, tpos, pcu, pcu, J, add_zero, pk_cut x3 _ (fun k => FJ 0 n m 0 k * FJ d j m 1 k + FJ 0 n m 1 k * FJ d j m 0 k)]
    --> ⊢ (∑ k ∈ range (jln (lev n) m), (FJ 0 n m 0 k * FJ d j m 1 k + FJ 0 n m 1 k * FJ d j m 0 k) + (jln (lev n) m * 18014398509481984 + 134217728 * RU 0 n m) + (jln (lev n) m * 18014398509481984 + 134217728 * RU d j m)) / 1310720 = (∑ k ∈ range (jln (lev n) m), (FJ 0 n m 0 k * FJ d j m 1 k + FJ 0 n m 1 k * FJ d j m 0 k) + jln (lev n) m * 36028797018963968 + 134217728 * (RU 0 n m + RU d j m)) / 1310720
    · refine congrArg (· / 1310720) ?_; /-> ⊢ … + … = … + 134217728 * (RU 0 n m + RU d j m) -/ ring
    --> ⊢ ∀ k < jof (m + 1) - jof m, X (26 + jof m + k) % 4294967296 * (Y (26 + jof m + k) / 4294967296) + X (26 + jof m + k) / 4294967296 * (Y (26 + jof m + k) % 4294967296) = if k < jln (lev n) m then FJ 0 n m 0 k * FJ d j m 1 k + FJ 0 n m 1 k * FJ d j m 0 k else 0
    · intro k hk
      --> k : ℕ;  hk : k < jof (m + 1) - jof m
      rw [(x5 k hk).1, (x5 k hk).2, (y5 k hk).1, (y5 k hk).2]; simp only [pwj, J, add_zero]
      --> ⊢ (((if k < jln (lev n) m then FJ 0 n m 0 k else 0) * if k < jln (lev n) m then FJ d j m 1 k else 0) + (if k < jln (lev n) m then FJ 0 n m 1 k else 0) * if k < jln (lev n) m then FJ d j m 0 k else 0) = …
      split_ifs <;> simp
  have Q (m) (h : m < 6) : pkNeg X Y m = tneg n d j m := by
    obtain ⟨x2, -, -, x3, -, x5⟩ := x.2 m h
    --> x2 : X (14 + m) = pcj 0 n m;  x3 : uln (lev n + 0) m ≤ 2 * (puo (m + 1) - puo m)
    --> x5 : ∀ k < puo (m + 1) - puo m, X (puo m + k) % 4294967296 = pwu 0 n m (2 * k) ∧ X (puo m + k) / 4294967296 = pwu 0 n m (2 * k + 1)
    obtain ⟨y2, -, -, -, -, y5⟩ := y.2 m h
    --> y2 : Y (14 + m) = pcj d j m
    --> y5 : ∀ k < puo (m + 1) - puo m, Y (puo m + k) % 4294967296 = pwu d j m (2 * k) ∧ Y (puo m + k) / 4294967296 = pwu d j m (2 * k + 1)
    rw [add_zero] at x3
    --> x3 : uln (lev n) m ≤ 2 * (puo (m + 1) - puo m)
    have e := pk_cut x3 (fun k => pwu 0 n m k * pwu d j m k) (fun k => FU 0 n m k * FU d j m k) fun k _ => by
      --> k : ℕ;  x✝ : k < 2 * (puo (m + 1) - puo m)
      --> ⊢ pwu 0 n m k * pwu d j m k = if k < uln (lev n) m then FU 0 n m k * FU d j m k else 0
      simp only [pwu, U, add_zero]; /-> ⊢ ((if k < uln (lev n) m then FU 0 n m k else 0) * if k < uln (lev n) m then FU d j m k else 0) = … -/ split_ifs <;> simp
    --> e : ∑ k ∈ range (2 * (puo (m + 1) - puo m)), pwu 0 n m k * pwu d j m k = ∑ k ∈ range (uln (lev n) m), FU 0 n m k * FU d j m k
    rw [← pk_two] at e
    --> e : ∑ k ∈ range (puo (m + 1) - puo m), (pwu 0 n m (2 * k) * pwu d j m (2 * k) + pwu 0 n m (2 * k + 1) * pwu d j m (2 * k + 1)) = …
    rw [pkNeg, x2, y2, pfin, tneg, pcj, pcj, U, add_zero, ← e, sum_congr rfl (g := fun k => pwu 0 n m (2 * k) * pwu d j m (2 * k) + pwu 0 n m (2 * k + 1) * pwu d j m (2 * k + 1))]
    · refine congrArg (· / 1310720) ?_; ring
    --> ⊢ ∀ x ∈ range (puo (m + 1) - puo m), X (puo m + x) % 4294967296 * (Y (puo m + x) % 4294967296) + X (puo m + x) / 4294967296 * (Y (puo m + x) / 4294967296) = pwu 0 n m (2 * x) * pwu d j m (2 * x) + pwu 0 n m (2 * x + 1) * pwu d j m (2 * x + 1)
    · intro k hk; rw [mem_range] at hk
      --> k : ℕ;  hk : k < puo (m + 1) - puo m
      --> ⊢ X (puo m + k) % 4294967296 * (Y (puo m + k) % 4294967296) + X (puo m + k) / 4294967296 * (Y (puo m + k) / 4294967296) = pwu 0 n m (2 * k) * pwu d j m (2 * k) + pwu 0 n m (2 * k + 1) * pwu d j m (2 * k + 1)
      rw [(x5 k hk).1, (x5 k hk).2, (y5 k hk).1, (y5 k hk).2]
  rw [pkE_eq, Numerics.pair, x.1 0 (by decide), x.1 1 (by decide), x.1 2 (by decide), x.1 3 (by decide), x.1 4 (by decide), x.1 5 (by decide), x.1 6 (by decide), x.1 7 (by decide), x.1 8 (by decide), x.1 9 (by decide), x.1 10 (by decide), x.1 11 (by decide), x.1 12 (by decide), x.1 13 (by decide), y.1 0 (by decide), y.1 1 (by decide), y.1 2 (by decide), y.1 3 (by decide), y.1 4 (by decide), y.1 5 (by decide), y.1 6 (by decide), y.1 7 (by decide), y.1 8 (by decide), y.1 9 (by decide), y.1 10 (by decide), y.1 11 (by decide), y.1 12 (by decide), y.1 13 (by decide), P 0 (by decide), P 1 (by decide), P 2 (by decide), P 3 (by decide), P 4 (by decide), P 5 (by decide), Q 0 (by decide), Q 1 (by decide), Q 2 (by decide), Q 3 (by decide), Q 4 (by decide), Q 5 (by decide)]
lemma pk_blk {n d : ℕ} {a e : ℕ → ℕ} (h : pblk n d (a 0) (e 0) (a 1) (e 1) (a 2) (e 2) (a 3) (e 3) = 1) {j c : ℕ} (hj : j < NN) (hc : c < 4)
    (l : e c = min (lev j + d) 3) (o : ¬(d = 0 ∧ n + c < j)) : pkE (fun i => tPK (a c + i)) (fun i => tPK (pad d j + i)) = 1 := by
  delta pblk at h
  dsimp only at h
  have h := it1.1 (it1.1 h j hj)
  have h := it1.1 ((h.resolve_left (by clear * - l hc; interval_cases c <;> omega)).resolve_left (by clear * - o hc; /-> ⊢ ¬(d = 0 ∧ n + 3 < j) -/ omega))
  delta pkE
  obtain rfl | rfl | rfl | rfl : c = 0 ∨ c = 1 ∨ c = 2 ∨ c = 3 := by clear * - hc; omega
  · exact (h.1.resolve_left (not_not.2 l)).resolve_left o
  · exact (h.2.1.resolve_left (not_not.2 l)).resolve_left o
  · exact (h.2.2.1.resolve_left (not_not.2 l)).resolve_left o
  · exact (h.2.2.2.resolve_left (not_not.2 l)).resolve_left o
theorem Facts.pk (F : Facts) {n d j : ℕ} (hn : n < NN) (hd : d < 4) (hj : j < NN) (l : lev n = min (lev j + d) 3) (o : ¬(d = 0 ∧ n < j)) : Numerics.pair n d j = 1 := by
  obtain ⟨K, B⟩ := F.2.2.2.2.2.2.2.2.2.2.2.1
  --> K : ∀ n < NN, ∀ d < 4, pkok d n (pad d n) = 1
  --> B : ∀ b < 2 * NB, ∀ d < 4, pblk (4 * b) d (pad 0 (4 * b + 0)) (lev (4 * b + 0)) (pad 0 (4 * b + 1)) (lev (4 * b + 1)) (pad 0 (4 * b + 2)) (lev (4 * b + 2)) (pad 0 (4 * b + 3)) (lev (4 * b + 3)) = 1
  have e := Nat.div_add_mod n 4
  --> e : 4 * (n / 4) + n % 4 = n
  have h := pk_blk (a := fun c => pad 0 (4 * (n / 4) + c)) (e := fun c => lev (4 * (n / 4) + c)) (B (n / 4) (by unfold NN at hn; omega) d hd) hj (c := n % 4) (by omega) (by rw [e]; exact l) (by rw [e]; /-> ⊢ ¬(d = 0 ∧ n < j) -/ exact o)
  --> h : (pkE (fun i => tPK (pad 0 (4 * (n / 4) + n % 4) + i)) fun i => tPK (pad d j + i)) = 1
  rw [e] at h
  --> h : (pkE (fun i => tPK (pad 0 n + i)) fun i => tPK (pad d j + i)) = 1
  exact (pk_pair (pk_ok (K n hn 0 (by decide))) (pk_ok (K j hj d hd)) l).symm.trans h
end
theorem Facts.pairs (F : Facts) {n E j G} (hn : n < NN) (hj : j < NN) (a : lev n = min E 3) (b : lev j = min G 3) :
    PairOK (sc (4 ^ E) (nod n)) (sc (4 ^ G) (nod j)) (TT n E j G) := by
  wlog w : G ≤ E ∧ (G = E → j ≤ n) generalizing n E j G
  --> this : ∀ {n E j G : ℕ}, n < NN → j < NN → lev n = min E 3 → lev j = min G 3 → G ≤ E ∧ (G = E → j ≤ n) → PairOK (sc (4 ^ E) (nod n)) (sc (4 ^ G) (nod j)) (TT n E j G)
  --> w : ¬(G ≤ E ∧ (G = E → j ≤ n))
  · convert (this hj hn b a (by omega)).symm using 1
    --> ⊢ TT n E j G = TT j G n E
    ext m; unfold TT; /-> m : ℕ  ⊢ ∑ k ∈ range (jof (m + 1) - jof m), (jas n 0 (jof m + k) * jas j 1 (jof m + k) + jas n 1 (jof m + k) * jas j 0 (jof m + k)) - ∑' (i : ℕ), uu n E m i * uu j G m i = ∑ k ∈ range (jof (m + 1) - jof m), (jas j 0 (jof m + k) * jas n 1 (jof m + k) + jas j 1 (jof m + k) * jas n 0 (jof m + k)) - ∑' (i : ℕ), uu j G m i * uu n E m i -/ exact congrArg₂ _ (sum_congr rfl fun _ _ => by ring) (tsum_congr fun _ => mul_comm _ _)
  --> w : G ≤ E ∧ (G = E → j ≤ n)
  obtain ⟨d, rfl⟩ := Nat.exists_eq_add_of_le w.1
  --> d : ℕ;  a : lev n = min (G + d) 3;  w : G ≤ G + d ∧ (G = G + d → j ≤ n)
  --> ⊢ PairOK (sc (4 ^ (G + d)) (nod n)) (sc (4 ^ G) (nod j)) (TT n (G + d) j G)
  suffices h : PairOK (nod n) (sc (1 / 4 ^ d) (nod j)) fun m => tt n d j m / 2 ^ d by
    --> h : PairOK (nod n) (sc (1 / 4 ^ d) (nod j)) fun m => tt n d j m / 2 ^ d
    have := h.scale (k := 4 ^ (G + d)) (by positivity)
    --> this : PairOK (sc (4 ^ (G + d)) (nod n)) (sc (4 ^ (G + d)) (sc (1 / 4 ^ d) (nod j))) fun x => 4 ^ (G + d) * (tt n d j x / 2 ^ d)
    rwa [sc_sc, show (4 : ℝ) ^ (G + d) * (1 / 4 ^ d) = 4 ^ G by rw [pow_add]; field_simp, ← funext (TT_eq a b)] at this
  rcases lt_or_ge d 4 with h | h
  --> h : d < 4
  · have R {n d} (hn : n < NN) (h : d < 4) : Rp (sc (1 / 4 ^ d) (nod n)) (view d n) :=
      ⟨it1.1 ((F.2.2.2.2.2.1 n hn).2.2 d h), mul_nonneg (by positivity) ((F.node hn).sm 0 (by decide)).1, mul_pos (by positivity) (F.node hn).r1, mul_pos (by positivity) (F.node hn).rs⟩
    have R0 := R hn (show 0 < 4 by decide)
    --> R0 : Rp (sc (1 / 4 ^ 0) (nod n)) (view 0 n)
    rw [pow_zero, div_one, sc_one] at R0
    --> R0 : Rp (nod n) (view 0 n)
    exact ptest_ok R0 (R hj h) (tt_ok h (by omega)) (F.pk hn h hj (by omega) (by omega))
  --> h : 4 ≤ d
  · simp only [tt_far (n := n) (j := j) (by omega) (by omega) h, zero_div]
    --> ⊢ PairOK (nod n) (sc (1 / 4 ^ d) (nod j)) fun m => 0
    exact crude (F.node hn) (F.node hj) (by omega) (by positivity) (one_div_le_one_div_of_le (by norm_num) (le_trans (by norm_num) (pow_le_pow_right₀ (by norm_num) h)))
end

set_option maxHeartbeats 1000000
noncomputable section
open MeasureTheory Finset Filter Topology ComplexConjugate Numerics

lemma ite1 {P : Prop} {_ : Decidable P} (h : (if P then 1 else 0 : ℕ) = 1) : P := by simpa using h
def En (x y f c g h e : ℝ) : Prop := |f - (c + g * x + h * y)| ≤ e
lemma am {a b A B : ℝ} (p : |a| ≤ A) (q : |b| ≤ B) : |a * b| ≤ A * B := (abs_mul _ _).trans_le (mul_le_mul p q (abs_nonneg _) ((abs_nonneg _).trans p))
lemma aa {a b A B : ℝ} (p : |a| ≤ A) (q : |b| ≤ B) : |a + b| ≤ A + B := (abs_add_le _ _).trans (add_le_add p q)
lemma ar (a : ℝ) : |a| ≤ |a| := le_rfl
lemma ac {a b A B : ℝ} (p : |a| ≤ A) (e : a = b) (f : A = B) : |b| ≤ B := e ▸ f ▸ p
lemma ap {a A : ℝ} (p : |a| ≤ A) (n : ℕ) : |a ^ n| ≤ A ^ n := by rw [abs_pow]; gcongr
lemma asq {a A : ℝ} (p : |a| ≤ A) : a ^ 2 ≤ A ^ 2 := le_of_abs_le (ap p 2)
section
variable {x y f c g h e f' c' g' h' e' : ℝ}
lemma En.add (p : En x y f c g h e) (q : En x y f' c' g' h' e') : En x y (f + f') (c + c') (g + g') (h + h') (e + e') := ac (aa p q) (by ring) rfl
lemma En.sub (p : En x y f c g h e) (q : En x y f' c' g' h' e') : En x y (f - f') (c - c') (g - g') (h - h') (e + e') := ac (aa p ((abs_neg _).trans_le q)) (by ring) rfl
lemma En.smul (k : ℝ) (p : En x y f c g h e) : En x y (k * f) (k * c) (k * g) (k * h) (|k| * e) := ac (am (ar k) p) (by ring) rfl
lemma En.var1 (p : f = c + g * x) : En x y f c g 0 0 := by simp [En, p]
lemma En.var2 (p : f = c + h * y) (k : ℝ) : En x y (f - k) (c - k) 0 h 0 := ac abs_zero.le (by rw [p]; ring) rfl
variable (T : |x| ≤ 1 ∧ |y| ≤ 1)
include T
lemma En.dev (p : En x y f c g h e) : |f - c| ≤ |g| + |h| + e := ac (aa (aa (am (ar g) T.1) (am (ar h) T.2)) p) (by ring) (by ring)
lemma En.lo (p : En x y f c g h e) : tlo c g h e ≤ f := by unfold tlo; /-> ⊢ c - (|g| + |h| + e) ≤ f -/ linarith [(abs_le.1 (p.dev T)).1]
lemma En.ab (p : En x y f c g h e) : |f| ≤ tab c g h e := ac (aa (ar c) (p.dev T)) (by ring) rfl
lemma En.mul (p : En x y f c g h e) (q : En x y f' c' g' h' e') : En x y (f * f') (c * c') (c * g' + g * c') (c * h' + h * c') (tme c g h e c' g' h' e') :=
  ac (aa (aa (am (p.dev T) (q.dev T)) (am (ar c) q)) (am (ar c') p)) (by ring) rfl
lemma En.itp {s1 s2 t1 t2 g1 g2 : ℝ} (e1 : s1 = t1 + g1 * x) (e2 : s2 = t2 + g2 * y) (F : ℕ → ℝ) : En x y (bil s1 s2 F) (ler t2 (ler t1 (F 0) (F 1)) (ler t1 (F 2) (F 3)))
    (g1 * ler t2 (F 1 - F 0) (F 3 - F 2)) (g2 * ler t1 (F 2 - F 0) (F 3 - F 1)) (|g1 * g2 * (F 0 - F 1 - F 2 + F 3)|) :=
  ac (am (ar (g1 * g2 * (F 0 - F 1 - F 2 + F 3))) (am T.1 T.2)) (by simp only [bil, ler, e1, e2]; ring) (by rw [mul_one, mul_one])
lemma En.rsq (p : En x y f c g h e) : En x y (if 2.01 * (|g| + |h| + e) < c then (√f)⁻¹ else 0) (if 2.01 * (|g| + |h| + e) < c then 1 / √c else 0)
    (-(if 2.01 * (|g| + |h| + e) < c then 1 / √c else 0) * g / (2 * c)) (-(if 2.01 * (|g| + |h| + e) < c then 1 / √c else 0) * h / (2 * c))
    ((if 2.01 * (|g| + |h| + e) < c then 1 / √c else 0) * (e / (2 * c) + 0.7 * ((|g| + |h| + e) / c) ^ 2)) := by
  have d := p.dev T
  --> d : |f - c| ≤ |g| + |h| + e
  generalize |g| + |h| + e = D at *
  --> D : ℝ;  d : |f - c| ≤ D
  --> ⊢ En x y (if 2.01 * D < c then (√f)⁻¹ else 0) (if 2.01 * D < c then 1 / √c else 0) ((-if 2.01 * D < c then 1 / √c else 0) * g / (2 * c)) ((-if 2.01 * D < c then 1 / √c else 0) * h / (2 * c)) ((if 2.01 * D < c then 1 / √c else 0) * (e / (2 * c) + 0.7 * (D / c) ^ 2))
  split_ifs with k; swap; /-> k : ¬2.01 * D < c  ⊢ En x y 0 0 (-0 * g / (2 * c)) (-0 * h / (2 * c)) (0 * (e / (2 * c) + 0.7 * (D / c) ^ 2)) -/ simp [En]
  --> k : 2.01 * D < c
  --> ⊢ En x y (√f)⁻¹ (1 / √c) (-(1 / √c) * g / (2 * c)) (-(1 / √c) * h / (2 * c)) (1 / √c * (e / (2 * c) + 0.7 * (D / c) ^ 2))
  obtain ⟨d1, d2⟩ := abs_le.1 d
  --> d1 : -D ≤ f - c;  d2 : f - c ≤ D
  have c0 : 0 < c := by linarith
  have f0 : 0 < f := by linarith
  obtain ⟨s, s0, rfl⟩ : ∃ s, 0 < s ∧ f = c * s ^ 2 := ⟨√(f / c), by positivity, by rw [Real.sq_sqrt (by positivity)]; /-> ⊢ f = c * (f / c) -/ field_simp⟩
  --> ⊢ En x y (√(c * s ^ 2))⁻¹ (1 / √c) (-(1 / √c) * g / (2 * c)) (-(1 / √c) * h / (2 * c)) …
  have s2 : 1 / 2 ≤ s ^ 2 := le_of_mul_le_mul_left (by linarith) c0
  have b : |(s + 2) / (2 * s * (s + 1) ^ 2)| ≤ 0.7 := by
    rw [abs_of_pos (by positivity), div_le_iff₀ (by positivity), ← sub_nonneg]
    --> ⊢ 0 ≤ 0.7 * (2 * s * (s + 1) ^ 2) - (s + 2)
    obtain ⟨e, e0, rfl⟩ := exists_nonneg_add_of_le (show 7 / 10 ≤ s from le_of_sq_le_sq (by linarith) s0.le)
    --> e0 : 0 ≤ e;  s0 : 0 < 7 / 10 + e;  p : En x y (c * (7 / 10 + e) ^ 2) c g h e✝
    --> d : |c * (7 / 10 + e) ^ 2 - c| ≤ D;  d1 : -D ≤ c * (7 / 10 + e) ^ 2 - c
    --> d2 : c * (7 / 10 + e) ^ 2 - c ≤ D;  f0 : 0 < c * (7 / 10 + e) ^ 2;  s2 : 1 / 2 ≤ (7 / 10 + e) ^ 2
    --> ⊢ 0 ≤ 0.7 * (2 * (7 / 10 + e) * (7 / 10 + e + 1) ^ 2) - (7 / 10 + e + 2)
    ring_nf; /-> ⊢ 0 ≤ 661 / 5000 + e * (3189 / 500) + e ^ 2 * (287 / 50) + e ^ 3 * (7 / 5) -/ positivity
  rw [Real.sqrt_mul c0.le, Real.sqrt_sq s0.le]
  --> ⊢ En x y (√c * s)⁻¹ (1 / √c) (-(1 / √c) * g / (2 * c)) (-(1 / √c) * h / (2 * c)) …
  exact ac (am (abs_of_pos (by positivity : 0 < 1 / √c)).le (aa (am (abs_of_pos (by positivity : 0 < 1 / (2 * c))).le ((abs_neg _).trans_le p))
    (am b (ap (am d (abs_of_pos (inv_pos.2 c0)).le) 2)))) (by field_simp; ring) (by ring)
lemma En.pow (p : f = c + g * x) (m : ℕ) : En x y (f ^ m) (c ^ m) (m * c ^ (m - 1) * g) 0 ((|c| + |g|) ^ m - |c| ^ m - m * |c| ^ (m - 1) * |g|) := by
  subst p
  --> ⊢ En x y ((c + g * x) ^ m) (c ^ m) (↑m * c ^ (m - 1) * g) 0 …
  induction m with
  --> ⊢ En x y ((c + g * x) ^ 0) (c ^ 0) (↑0 * c ^ (0 - 1) * g) 0 ((|c| + |g|) ^ 0 - |c| ^ 0 - ↑0 * |c| ^ (0 - 1) * |g|)
  | zero => simp [En]
  | succ m ih =>
    --> ih : En x y ((c + g * x) ^ m) (c ^ m) (↑m * c ^ (m - 1) * g) 0 ((|c| + |g|) ^ m - |c| ^ m - ↑m * |c| ^ (m - 1) * |g|)
    --> ⊢ En x y ((c + g * x) ^ (m + 1)) (c ^ (m + 1)) (↑(m + 1) * c ^ (m + 1 - 1) * g) 0 ((|c| + |g|) ^ (m + 1) - |c| ^ (m + 1) - ↑(m + 1) * |c| ^ (m + 1 - 1) * |g|)
    have d := am (ar g) T.1
    --> d : |g * x| ≤ |g| * 1
    refine ac (aa (am (aa (ar c) d) ih) (am (am (Nat.abs_cast m).le (ap (ar c) (m - 1))) (am d d))) ?_ ?_ <;>
      cases m <;> (try simp only [Nat.add_sub_cancel]) <;> push_cast <;> ring
end

def NF (n : ℕ) (a b c t : ℝ) : ℝ := nva n 0 * a ^ 2 + nva n 1 * c ^ 2 - 2 * nva n 2 * a * c + nva n 3 * b ^ 2 + 2 * t * (nva n 4 * a + nva n 5 * c) + t ^ 2 * nva n 6
def OneB (l : ℕ) (s1 s2 ρ z : ℝ) (P : ℕ → ℕ → ℝ) : Prop := 0 ≤ HAR → ∀ Z, 0 ≤ Z → Z ≤ ZZ → ∀ a b c t,
  bil s1 s2 (fun k => NF (dln k l) a b c t) + (500 * tau 0 l * (a ^ 2 + b ^ 2 + c ^ 2) + 125 * tau 1 l * t ^ 2) ≤ OB Z ρ z P a b c t
def Geo (l : ℕ) (s1 s2 ρ : ℝ) (P : ℕ → ℕ → ℝ) : Prop := bil s1 s2 (lph l · 2) ≤ Pw ρ P ∧ (ρ * P 1 0 - bil s1 s2 (lxr l ·)) ^ 2 + (P 2 0 - bil s1 s2 (lxz l ·)) ^ 2 ≤ lex l ^ 2 ∧
  Pw ρ P ≤ P 5 0 ∧ 4 * (ρ * P 5 1) ^ 2 + P 5 2 ^ 2 ≤ 4 * LIP ^ 2 * P 5 0 ∧ ∀ c < 4, 0 ≤ LIP * lph l c 11 → lph l c 12 + (√(P 5 0) + LIP * lph l c 11) ^ 2 / 4 ≤ Pw ρ P
def GErr (l k m : ℕ) (s1 s2 ρ : ℝ) (P : ℕ → ℕ → ℝ) : ℝ := ((Pg0 m ρ P - bil s1 s2 fun c => nga (dln c l) k 0) ^ 2 + (Pg1 m ρ P - bil s1 s2 fun c => nga (dln c l) k 1) ^ 2 +
  (Pg2 m ρ P - bil s1 s2 fun c => nga (dln c l) k 2) ^ 2) / tau 0 l + (Pg3 m ρ P - bil s1 s2 fun c => nga (dln c l) k 3) ^ 2 / tau 1 l

lemma nuc_le {ρ z w x b W X A B u v : ℝ} (h1 : |w| ≤ W) (h2 : |ρ * ρ + z * z| ≤ X) (h3 : |x| ≤ A) (h4 : |b| ≤ B) (n : u < v ∨ W * √X + A + B ≤ HAR) (H : 0 ≤ HAR) :
    nuc ρ z w x b ≤ (w - (x * ρ + b * z) * ((if u < v then (√(ρ * ρ + z * z))⁻¹ else 0) * (if u < v then (√(ρ * ρ + z * z))⁻¹ else 0))) * (if u < v then (√(ρ * ρ + z * z))⁻¹ else 0) := by
  have r1 : |ρ| ≤ hyp ρ z := Real.abs_le_sqrt (by linarith [sq_nonneg z])
  have r2 : |z| ≤ hyp ρ z := Real.abs_le_sqrt (by linarith [sq_nonneg ρ])
  have r0 := hyp_nn ρ z
  --> r0 : 0 ≤ hyp ρ z
  have r3 : |hyp ρ z| ≤ √X := (abs_of_nonneg r0).trans_le (Real.sqrt_le_sqrt (by linarith [le_of_abs_le h2]))
  rw [nuc, show √(ρ * ρ + z * z) = hyp ρ z by simp [hyp, sq]]; generalize hyp ρ z = r at *
  --> r : ℝ;  r1 : |ρ| ≤ r;  r2 : |z| ≤ r;  r0 : 0 ≤ r;  r3 : |r| ≤ √X
  --> ⊢ w * r⁻¹ - (ρ * x + z * b) * r⁻¹ ^ 3 - HAR * r⁻¹ ^ 2 ≤ (w - (x * ρ + b * z) * ((if u < v then r⁻¹ else 0) * if u < v then r⁻¹ else 0)) * if u < v then r⁻¹ else 0
  split_ifs with k
  --> k : u < v
  --> ⊢ w * r⁻¹ - (ρ * x + z * b) * r⁻¹ ^ 3 - HAR * r⁻¹ ^ 2 ≤ (w - (x * ρ + b * z) * (r⁻¹ * r⁻¹)) * r⁻¹
  · linarith [show 0 ≤ HAR * r⁻¹ ^ 2 by positivity]
  --> k : ¬u < v
  --> ⊢ w * r⁻¹ - (ρ * x + z * b) * r⁻¹ ^ 3 - HAR * r⁻¹ ^ 2 ≤ (w - (x * ρ + b * z) * (0 * 0)) * 0
  rcases r0.eq_or_lt with rfl | p; /-> r1 : |ρ| ≤ 0;  r2 : |z| ≤ 0;  r0 : 0 ≤ 0;  r3 : |0| ≤ √X  ⊢ w * 0⁻¹ - (ρ * x + z * b) * 0⁻¹ ^ 3 - HAR * 0⁻¹ ^ 2 ≤ (w - (x * ρ + b * z) * (0 * 0)) * 0 -/ simp
  --> p : 0 < r
  rw [mul_zero (_ - _)]; field_simp
  --> ⊢ w * r ^ 2 - (ρ * x + z * b) - r * HAR ≤ r ^ 3 * 0
  linarith [le_of_abs_le (am (am h1 r3) (abs_of_pos p).le), (abs_le.1 (aa (am r1 h3) (am r2 h4))).1, mul_le_mul_of_nonneg_left (n.resolve_left k) r0]

lemma gam_fin {s t a b c d A B C D : ℝ} (p0 : 0 < s) (p1 : 0 < t) (h1 : |a| ≤ A) (h2 : |b| ≤ B) (h3 : |c| ≤ C) (h4 : |d| ≤ D) :
    (a ^ 2 + b ^ 2 + c ^ 2) / s + d ^ 2 / t ≤ (A ^ 2 + B ^ 2 + C ^ 2) / s + D ^ 2 / t := by
  linear_combination s⁻¹ * (asq h1 + asq h2 + asq h3) + t⁻¹ * asq h4

section
variable {l : ℕ} {x y ρ z s1 s2 rm hr zm hz t1 g1 t2 g2 : ℝ} {P : ℕ → ℕ → ℝ} {C : ℕ → ℕ → ℕ → ℝ}
lemma geo_fin {a1 a2 a3 a4 a5 a6 a7 a8 a9 : ℝ} (h1 : a1 ≤ Pw ρ P - bil s1 s2 (lph l · 2)) (h2 : |ρ * P 1 0 - bil s1 s2 (lxr l ·)| ≤ a2) (h3 : |P 2 0 - bil s1 s2 (lxz l ·)| ≤ a3)
    (h4 : a4 ≤ P 5 0 - Pw ρ P) (h5 : |ρ * P 5 1| ≤ a5) (h6 : |P 5 2| ≤ a6) (h7 : a7 ≤ P 5 0) (h8 : |P 5 0| ≤ a8) (h9 : a9 ≤ Pw ρ P)
    (k1 : 0.00000000000000000123 ≤ a1) (k2 : a2 ^ 2 + a3 ^ 2 ≤ lex l ^ 2) (k3 : 0 ≤ a4) (k4 : 4 * a5 ^ 2 + a6 ^ 2 ≤ 4 * LIP ^ 2 * a7)
    (k5 : lph l 0 12 + (√a8 + LIP * lph l 0 11) ^ 2 / 4 ≤ a9 ∧ lph l 1 12 + (√a8 + LIP * lph l 1 11) ^ 2 / 4 ≤ a9 ∧ lph l 2 12 + (√a8 + LIP * lph l 2 11) ^ 2 / 4 ≤ a9 ∧
      lph l 3 12 + (√a8 + LIP * lph l 3 11) ^ 2 / 4 ≤ a9) : Geo l s1 s2 ρ P := by
  refine ⟨by linarith only [h1, k1], (add_le_add (asq h2) (asq h3)).trans k2, by linarith only [h4, k3], by linear_combination 4 * asq h5 + asq h6 + k4 + 4 * LIP ^ 2 * h7, fun c h p => ?_⟩
  --> c : ℕ;  h : c < 4;  p : 0 ≤ LIP * lph l c 11
  --> ⊢ lph l c 12 + (√(P 5 0) + LIP * lph l c 11) ^ 2 / 4 ≤ Pw ρ P
  have := le_of_abs_le h8
  --> this : P 5 0 ≤ a8
  calc _ ≤ lph l c 12 + (√a8 + LIP * lph l c 11) ^ 2 / 4 := by gcongr
    _ ≤ a9 := by interval_cases c; /-> h : 0 < 4;  p : 0 ≤ LIP * lph l 0 11  ⊢ lph l 0 12 + (√a8 + LIP * lph l 0 11) ^ 2 / 4 ≤ a9 -/ exacts [k5.1, k5.2.1, k5.2.2.1, k5.2.2.2]
    _ ≤ _ := h9

lemma one_fin {N0 N1 N2 N3 a0 a1 a2 a3 a4 a5 a6 a7 : ℝ} (n0 : 0 ≤ HAR → nuc ρ (z - 2.266) (Pw ρ P) (ρ * P 1 0) (P 2 0) ≤ N0) (n1 : 0 ≤ HAR → nuc ρ (z - -2.683) (Pw ρ P) (ρ * P 1 0) (P 2 0) ≤ N1)
    (n2 : 0 ≤ HAR → nuc ρ (z - -5.932) (Pw ρ P) (ρ * P 1 0) (P 2 0) ≤ N2) (n3 : 0 ≤ HAR → nuc ρ (z - 4.916) (Pw ρ P) (ρ * P 1 0) (P 2 0) ≤ N3)
    (h0 : a0 ≤ Prr ρ P - bil s1 s2 fun c => nva (dln c l) 0) (h1 : a1 ≤ Pzz ρ P - bil s1 s2 fun c => nva (dln c l) 1) (h2 : |Prz ρ P - bil s1 s2 fun c => nva (dln c l) 2| ≤ a2)
    (h3 : a3 ≤ Ppp ρ P - bil s1 s2 fun c => nva (dln c l) 3) (h4 : |Pvr ρ P - bil s1 s2 fun c => nva (dln c l) 4| ≤ a4) (h5 : |Pvz ρ P - bil s1 s2 fun c => nva (dln c l) 5| ≤ a5)
    (h6 : a6 ≤ PdJ ρ P - bil s1 s2 fun c => nva (dln c l) 6)
    (h7 : a7 ≤ (PdJ ρ P - bil s1 s2 fun c => nva (dln c l) 6) - ZZ * (4 / 9) * N0 - ZZ * (3 / 9) * N1 - ZZ * (1 / 9) * N2 - ZZ * (1 / 9) * N3)
    (k1 : 0 < min (min a0 a1 - a2) a3 - 360 * HAR - 500 * tau 0 l)
    (k2 : a4 ^ 2 + a5 ^ 2 ≤ (min (min a0 a1 - a2) a3 - 360 * HAR - 500 * tau 0 l) * (min a6 a7 - 125 * tau 1 l)) : OneB l s1 s2 ρ z P := by
  intro H Z Z0 Z1 a b c t
  --> H : 0 ≤ HAR;  Z : ℝ;  Z0 : 0 ≤ Z;  Z1 : Z ≤ ZZ;  a b c t : ℝ
  --> ⊢ (bil s1 s2 fun k => NF (dln k l) a b c t) + (500 * tau 0 l * (a ^ 2 + b ^ 2 + c ^ 2) + 125 * tau 1 l * t ^ 2) ≤ OB Z ρ z P a b c t
  have N : NU ρ z P ≤ (4 * N0 + 3 * N1 + N2 + N3) / 9 := by
    simp only [NU, Fin.sum_univ_four, ch, Rz, Matrix.cons_val]; /-> ⊢ 4 / 9 * nuc ρ (z - 2.266) (Pw ρ P) (ρ * P 1 0) (P 2 0) + 3 / 9 * nuc ρ (z - -2.683) (Pw ρ P) (ρ * P 1 0) (P 2 0) + 1 / 9 * nuc ρ (z - -5.932) (Pw ρ P) (ρ * P 1 0) (P 2 0) + 1 / 9 * nuc ρ (z - 4.916) (Pw ρ P) (ρ * P 1 0) (P 2 0) ≤ (4 * N0 + 3 * N1 + N2 + N3) / 9 -/ linarith only [n0 H, n1 H, n2 H, n3 H]
  have S : min a6 a7 ≤ (PdJ ρ P - bil s1 s2 fun c => nva (dln c l) 6) - Z * NU ρ z P := by
    have := Z0.trans Z1
    --> this : 0 ≤ ZZ
    rcases le_total 0 (NU ρ z P) with p | p
    --> p : 0 ≤ NU ρ z P
    · exact min_le_of_right_le (by linear_combination h7 + ZZ * N + NU ρ z P * Z1)
    --> p : NU ρ z P ≤ 0
    · exact min_le_of_left_le (by linear_combination h6 + Z * p)
  have Q {m S u v : ℝ} (p : 0 < m) (h : u ^ 2 + v ^ 2 ≤ m * S) : 0 ≤ m * (a ^ 2 + b ^ 2 + c ^ 2) + 2 * t * (u * a + v * c) + t ^ 2 * S :=
    nonneg_of_mul_nonneg_right (by linear_combination t ^ 2 * h + sq_nonneg (m * a + t * u) + sq_nonneg (m * c + t * v) + sq_nonneg (m * b)) p
  obtain ⟨u, v⟩ := abs_le.1 h2
  --> u : -a2 ≤ Prz ρ P - bil s1 s2 fun c => nva (dln c l) 2
  --> v : (Prz ρ P - bil s1 s2 fun c => nva (dln c l) 2) ≤ a2
  linear_combination (norm := (apply le_of_eq; simp only [bil, NF, OB, QM]; ring)) Q k1 ((add_le_add (asq h4) (asq h5)).trans k2) + t ^ 2 * S +
    a ^ 2 * (h0 + min_le_left a0 a1) + c ^ 2 * (h1 + min_le_right a0 a1) + (a ^ 2 + c ^ 2) * min_le_left (min a0 a1 - a2) a3 + b ^ 2 * (h3 + min_le_right (min a0 a1 - a2) a3) +
    (a - c) ^ 2 / 2 * u + (a + c) ^ 2 / 2 * v

lemma mainT_ok (T : |x| ≤ 1 ∧ |y| ≤ 1) (eρ : ρ = rm + hr * x) (ez : z = zm + hz * y) (e1 : s1 = t1 + g1 * x) (e2 : s2 = t2 + g2 * y)
    (hP : ∀ f < 6, ∀ d < 3, En x y (P f d) (C f d 0) (C f d 1) (C f d 2) (C f d 3)) (h : mainT l rm hr zm hz t1 g1 t2 g2 (C 0 0 0) (C 0 0 1) (C 0 0 2) (C 0 0 3) (C 0 1 0) (C 0 1 1) (C 0 1 2) (C 0 1 3) (C 0 2 0) (C 0 2 1) (C 0 2 2) (C 0 2 3) (C 1 0 0) (C 1 0 1) (C 1 0 2) (C 1 0 3) (C 1 1 0) (C 1 1 1) (C 1 1 2) (C 1 1 3) (C 1 2 0) (C 1 2 1) (C 1 2 2) (C 1 2 3) (C 2 0 0) (C 2 0 1) (C 2 0 2) (C 2 0 3) (C 2 1 0) (C 2 1 1) (C 2 1 2) (C 2 1 3) (C 2 2 0) (C 2 2 1) (C 2 2 2) (C 2 2 3) (C 3 0 0) (C 3 0 1) (C 3 0 2) (C 3 0 3) (C 3 1 0) (C 3 1 1) (C 3 1 2) (C 3 1 3) (C 4 0 0) (C 4 0 1) (C 4 0 2) (C 4 0 3) (C 4 2 0) (C 4 2 1) (C 4 2 2) (C 4 2 3) (C 5 0 0) (C 5 0 1) (C 5 0 2) (C 5 0 3) (C 5 1 0) (C 5 1 1) (C 5 1 2) (C 5 1 3) (C 5 2 0) (C 5 2 1) (C 5 2 2) (C 5 2 3) = 1) :
    Geo l s1 s2 ρ P ∧ (lrg l = 1 ∨ OneB l s1 s2 ρ z P) := by
  unfold mainT at h
  extract_lets -merge v0 v1 v2 v3 v4 v5 v6 v7 v8 v9 v10 v11 v12 v13 v14 v15 v16 v17 v18 v19 v20 v21 v22 v23 v24 v25 v26 v27 v28 v29 v30 v31 v32 v33 v34 v35 v36 v37 v38 v39 v40 v41 v42 v43 v44 v45 v46 v47 v48 v49 v50 v51 v52 v53 v54 v55 v56 v57 v58 v59 v60 v61 v62 v63 v64 v65 v66 v67 v68 v69 v70 v71 v72 v73 v74 v75 v76 v77 v78 v79 v80 v81 v82 v83 v84 v85 v86 v87 v88 v89 v90 v91 v92 v93 v94 v95 v96 v97 v98 v99 v100 v101 v102 v103 v104 v105 v106 v107 v108 v109 v110 v111 v112 v113 v114 v115 v116 v117 v118 v119 v120 v121 v122 v123 v124 v125 v126 v127 v128 v129 v130 v131 v132 v133 v134 v135 v136 v137 v138 v139 v140 v141 v142 v143 v144 v145 v146 v147 v148 v149 v150 v151 v152 v153 v154 v155 v156 v157 v158 v159 v160 v161 v162 v163 v164 v165 v166 v167 v168 v169 v170 v171 v172 v173 v174 v175 v176 v177 v178 v179 v180 v181 v182 v183 v184 v185 v186 v187 v188 v189 v190 v191 v192 v193 v194 v195 v196 v197 v198 v199 v200 v201 v202 v203 v204 v205 v206 v207 v208 v209 v210 v211 v212 v213 v214 v215 v216 v217 v218 v219 v220 v221 v222 v223 v224 v225 v226 v227 v228 v229 v230 v231 v232 v233 v234 v235 v236 v237 v238 v239 v240 v241 v242 v243 v244 v245 v246 v247 v248 v249 v250 v251 v252 v253 v254 v255 v256 v257 v258 v259 v260 v261 v262 v263 v264 v265 v266 v267 v268 v269 v270 v271 v272 v273 v274 v275 v276 v277 v278 v279 v280 v281 v282 v283 v284 v285 v286 v287 v288 v289 v290 v291 v292 v293 v294 v295 v296 v297 v298 v299 v300 v301 v302 v303 v304 v305 v306 v307 v308 v309 v310 v311 v312 v313 v314 v315 v316 v317 v318 v319 v320 v321 v322 v323 v324 v325 v326 v327 v328 v329 v330 v331 v332 v333 v334 v335 v336 v337 v338 v339 v340 v341 v342 v343 v344 v345 v346 v347 v348 v349 v350 v351 v352 v353 v354 v355 v356 v357 v358 v359 v360 v361 v362 v363 v364 v365 v366 v367 v368 v369 v370 v371 v372 v373 v374 v375 v376 v377 v378 v379 v380 v381 v382 v383 v384 v385 v386 v387 v388 v389 v390 v391 v392 v393 v394 v395 v396 v397 v398 v399 v400 v401 v402 v403 v404 v405 v406 v407 v408 v409 v410 v411 v412 v413 v414 v415 v416 v417 v418 v419 v420 v421 v422 v423 v424 v425 v426 v427 v428 at h
  --> v0 v1 v2 v3 v4 v5 v6 v7 v8 v9 v10 v11 v12 v13 v14 v15 v16 v17 v18 v19 v20 v21 v22 v23 v24 v25 v26 v27 v28 v29 v30 v31 v32 v33 v34 v35 v36 v37 v38 v39 v40 v41 v42 v43 v44 v45 v46 v47 v48 v49 v50 v51 v52 v53 v54 v55 v56 v57 v58 v59 v60 v61 v62 v63 v64 v65 v66 v67 v68 v69 v70 v71 v72 v73 v74 v75 v76 v77 v78 v79 v80 v81 v82 v83 v84 v85 v86 v87 v88 v89 v90 v91 v92 v93 v94 v95 v96 v97 v98 v99 v100 v101 v102 v103 v104 v105 v106 v107 v108 v109 v110 v111 v112 v113 v114 v115 v116 v117 v118 v119 v120 v121 v122 v123 v124 v125 v126 v127 v128 v129 v130 v131 v132 v133 v134 v135 v136 v137 v138 v139 v140 v141 v142 v143 v144 v145 v146 v147 v148 v149 v150 v151 v152 v153 v154 v155 v156 v157 v158 v159 v160 v161 v162 v163 v164 v165 v166 v167 v168 v169 v170 v171 v172 v173 v174 v175 v176 v177 v178 v179 v180 v181 v182 v183 v184 v185 v186 v187 v188 v189 v190 v191 v192 v193 v194 v195 v196 v197 v198 v199 v200 v201 v202 v203 v204 v205 v206 v207 v208 v209 v210 v211 v212 v213 v214 v215 v216 v217 v218 v219 v220 v221 v222 v223 v224 v225 v226 v227 v228 v229 v230 v231 v232 v233 v234 v235 v236 v237 v238 v239 v240 v241 v242 v243 v244 v245 v246 v247 v248 v249 v250 v251 v252 v253 v254 v255 v256 v257 v258 v259 v260 v261 v262 v263 v264 v265 v266 v267 v268 v269 v270 v271 v272 v273 v274 v275 v276 v277 v278 v279 v280 v281 v282 v283 v284 v285 v286 v287 v288 v289 v290 v291 v292 v293 v294 v295 v296 v297 v298 v299 v300 v301 v302 v303 v304 v305 v306 v307 v308 v309 v310 v311 v312 v313 v314 v315 v316 v317 v318 v319 v320 v321 v322 v323 v324 v325 v326 v327 v328 v329 v330 v331 v332 v333 v334 v335 v336 v337 v338 v339 v340 v341 v342 v343 v344 v345 v346 v347 v348 v349 v350 v351 v352 v353 v354 v355 v356 v357 v358 v359 v360 v361 v362 v363 v364 v365 v366 v367 v368 v369 v370 v371 v372 v373 v374 v375 v376 v377 v378 v379 v380 v381 v382 v383 v384 v385 v386 v387 v388 v389 v390 v391 v392 v393 v394 v395 v396 v397 v398 v399 v400 v401 v402 v403 v404 v405 v406 v407 v408 v409 v410 v411 v412 v413 v414 v415 v416 v417 v418 v419 v420 v421 v422 v423 v424 v425 v426 v427 v428 : ℝ
  have h1 : En x y (ρ) v0 v1 v2 v3 := En.var1 eρ
  have h2 : En x y ((ρ)*(ρ)) v4 v5 v6 v7 := En.mul T h1 h1
  have h3 : En x y (((ρ)*(ρ))*(P 1 1)) v8 v9 v10 v11 := En.mul T h2 (hP 1 (by decide) 1 (by decide))
  have h4 : En x y ((P 1 0)+(((ρ)*(ρ))*(P 1 1))) v12 v13 v14 v15 := En.add (hP 1 (by decide) 0 (by decide)) h3
  have h5 : En x y ((P 0 0)+(P 2 2)) v16 v17 v18 v19 := En.add (hP 0 (by decide) 0 (by decide)) (hP 2 (by decide) 2 (by decide))
  have h6 : En x y (((P 1 0)+(((ρ)*(ρ))*(P 1 1)))+((P 1 0)+(((ρ)*(ρ))*(P 1 1)))) v20 v21 v22 v23 := En.add h4 h4
  have h7 : En x y (((P 0 0)+(P 2 2))+(((P 1 0)+(((ρ)*(ρ))*(P 1 1)))+((P 1 0)+(((ρ)*(ρ))*(P 1 1))))) v24 v25 v26 v27 := En.add h5 h6
  have h8 : En x y (Pw ρ P) v24 v25 v26 v27 := h7
  have h9 : En x y ((0.5:ℝ)*(Pw ρ P)) v28 v29 v30 v31 := En.smul (0.5) h8
  have h10 : En x y (((P 1 0)+(((ρ)*(ρ))*(P 1 1)))+(((ρ)*(ρ))*(P 1 1))) v32 v33 v34 v35 := En.add h4 h3
  have h11 : En x y (((0.5:ℝ)*(Pw ρ P))-(((P 1 0)+(((ρ)*(ρ))*(P 1 1)))+(((ρ)*(ρ))*(P 1 1)))) v36 v37 v38 v39 := En.sub h9 h10
  have h12 : En x y (Prr ρ P) v36 v37 v38 v39 := h11
  have h13 : En x y (((0.5:ℝ)*(Pw ρ P))-(P 2 2)) v40 v41 v42 v43 := En.sub h9 (hP 2 (by decide) 2 (by decide))
  have h14 : En x y (Pzz ρ P) v40 v41 v42 v43 := h13
  have h15 : En x y ((0.5:ℝ)*(P 1 2)) v44 v45 v46 v47 := En.smul (0.5) (hP 1 (by decide) 2 (by decide))
  have h16 : En x y (((0.5:ℝ)*(P 1 2))+(P 2 1)) v48 v49 v50 v51 := En.add h15 (hP 2 (by decide) 1 (by decide))
  have h17 : En x y ((ρ)*(((0.5:ℝ)*(P 1 2))+(P 2 1))) v52 v53 v54 v55 := En.mul T h1 h16
  have h18 : En x y (Prz ρ P) v52 v53 v54 v55 := h17
  have h19 : En x y (((0.5:ℝ)*(Pw ρ P))-(P 1 0)) v56 v57 v58 v59 := En.sub h9 (hP 1 (by decide) 0 (by decide))
  have h20 : En x y (Ppp ρ P) v56 v57 v58 v59 := h19
  have h21 : En x y ((0.5:ℝ)*(P 0 1)) v60 v61 v62 v63 := En.smul (0.5) (hP 0 (by decide) 1 (by decide))
  have h22 : En x y (((0.5:ℝ)*(P 0 1))+(P 3 0)) v64 v65 v66 v67 := En.add h21 (hP 3 (by decide) 0 (by decide))
  have h23 : En x y ((ρ)*(((0.5:ℝ)*(P 0 1))+(P 3 0))) v68 v69 v70 v71 := En.mul T h1 h22
  have h24 : En x y (Pvr ρ P) v68 v69 v70 v71 := h23
  have h25 : En x y ((0.25:ℝ)*(P 0 2)) v72 v73 v74 v75 := En.smul (0.25) (hP 0 (by decide) 2 (by decide))
  have h26 : En x y (((0.25:ℝ)*(P 0 2))+(P 4 0)) v76 v77 v78 v79 := En.add h25 (hP 4 (by decide) 0 (by decide))
  have h27 : En x y (Pvz ρ P) v76 v77 v78 v79 := h26
  have h28 : En x y (((ρ)*(ρ))*(P 3 1)) v80 v81 v82 v83 := En.mul T h2 (hP 3 (by decide) 1 (by decide))
  have h29 : En x y ((P 3 0)+(((ρ)*(ρ))*(P 3 1))) v84 v85 v86 v87 := En.add (hP 3 (by decide) 0 (by decide)) h28
  have h30 : En x y (((P 3 0)+(((ρ)*(ρ))*(P 3 1)))+((P 3 0)+(((ρ)*(ρ))*(P 3 1)))) v88 v89 v90 v91 := En.add h29 h29
  have h31 : En x y ((((P 3 0)+(((ρ)*(ρ))*(P 3 1)))+((P 3 0)+(((ρ)*(ρ))*(P 3 1))))+(P 4 2)) v92 v93 v94 v95 := En.add h30 (hP 4 (by decide) 2 (by decide))
  have h32 : En x y (PdJ ρ P) v92 v93 v94 v95 := h31
  have h33 : En x y ((ρ)*(P 1 0)) v96 v97 v98 v99 := En.mul T h1 (hP 1 (by decide) 0 (by decide))
  have h34 : En x y (((ρ)*(P 1 0))*(ρ)) v100 v101 v102 v103 := En.mul T h33 h1
  have h35 : En x y ((ρ)*(P 5 1)) v104 v105 v106 v107 := En.mul T h1 (hP 5 (by decide) 1 (by decide))
  have h36 : En x y (bil s1 s2 fun c => nva (dln c l) 0) v112 v113 v114 v115 := En.itp T e1 e2 (fun c => nva (dln c l) 0)
  have h37 : En x y ((Prr ρ P)-(bil s1 s2 fun c => nva (dln c l) 0)) v116 v117 v118 v119 := En.sub h12 h36
  have h38 : En x y (bil s1 s2 fun c => nva (dln c l) 1) v124 v125 v126 v127 := En.itp T e1 e2 (fun c => nva (dln c l) 1)
  have h39 : En x y ((Pzz ρ P)-(bil s1 s2 fun c => nva (dln c l) 1)) v128 v129 v130 v131 := En.sub h14 h38
  have h40 : En x y (bil s1 s2 fun c => nva (dln c l) 2) v136 v137 v138 v139 := En.itp T e1 e2 (fun c => nva (dln c l) 2)
  have h41 : En x y ((Prz ρ P)-(bil s1 s2 fun c => nva (dln c l) 2)) v140 v141 v142 v143 := En.sub h18 h40
  have h42 : En x y (bil s1 s2 fun c => nva (dln c l) 3) v148 v149 v150 v151 := En.itp T e1 e2 (fun c => nva (dln c l) 3)
  have h43 : En x y ((Ppp ρ P)-(bil s1 s2 fun c => nva (dln c l) 3)) v152 v153 v154 v155 := En.sub h20 h42
  have h44 : En x y (bil s1 s2 fun c => nva (dln c l) 4) v160 v161 v162 v163 := En.itp T e1 e2 (fun c => nva (dln c l) 4)
  have h45 : En x y ((Pvr ρ P)-(bil s1 s2 fun c => nva (dln c l) 4)) v164 v165 v166 v167 := En.sub h24 h44
  have h46 : En x y (bil s1 s2 fun c => nva (dln c l) 5) v172 v173 v174 v175 := En.itp T e1 e2 (fun c => nva (dln c l) 5)
  have h47 : En x y ((Pvz ρ P)-(bil s1 s2 fun c => nva (dln c l) 5)) v176 v177 v178 v179 := En.sub h27 h46
  have h48 : En x y (bil s1 s2 fun c => nva (dln c l) 6) v184 v185 v186 v187 := En.itp T e1 e2 (fun c => nva (dln c l) 6)
  have h49 : En x y ((PdJ ρ P)-(bil s1 s2 fun c => nva (dln c l) 6)) v188 v189 v190 v191 := En.sub h32 h48
  have h50 : En x y (bil s1 s2 fun c => lph l c 2) v196 v197 v198 v199 := En.itp T e1 e2 (fun c => lph l c 2)
  have h51 : En x y ((Pw ρ P)-(bil s1 s2 fun c => lph l c 2)) v200 v201 v202 v203 := En.sub h8 h50
  have h52 : En x y (bil s1 s2 fun c => lxr l c) v208 v209 v210 v211 := En.itp T e1 e2 (fun c => lxr l c)
  have h53 : En x y (((ρ)*(P 1 0))-(bil s1 s2 fun c => lxr l c)) v212 v213 v214 v215 := En.sub h33 h52
  have h54 : En x y (bil s1 s2 fun c => lxz l c) v220 v221 v222 v223 := En.itp T e1 e2 (fun c => lxz l c)
  have h55 : En x y ((P 2 0)-(bil s1 s2 fun c => lxz l c)) v224 v225 v226 v227 := En.sub (hP 2 (by decide) 0 (by decide)) h54
  have h56 : En x y ((P 5 0)-(Pw ρ P)) v228 v229 v230 v231 := En.sub (hP 5 (by decide) 0 (by decide)) h8
  have h57 : En x y (z-(2.266)) v232 v233 v234 v235 := En.var2 ez (2.266)
  have h58 : En x y ((z-(2.266))*(z-(2.266))) v236 v237 v238 v239 := En.mul T h57 h57
  have h59 : En x y (((ρ)*(ρ))+((z-(2.266))*(z-(2.266)))) v240 v241 v242 v243 := En.add h2 h58
  have h60 : En x y (_) v245 v246 v247 v248 := En.rsq T h59
  --> h60 : En x y (if 2.01 * (|v241| + |v242| + v243) < v240 then (√(ρ * ρ + (z - 2.266) * (z - 2.266)))⁻¹ else 0) v245 v246 v247 v248
  have h61 : En x y ((P 2 0)*(z-(2.266))) v249 v250 v251 v252 := En.mul T (hP 2 (by decide) 0 (by decide)) h57
  have h62 : En x y ((((ρ)*(P 1 0))*(ρ))+((P 2 0)*(z-(2.266)))) v253 v254 v255 v256 := En.add h34 h61
  have h63 : En x y (_) v257 v258 v259 v260 := En.mul T h60 h60
  --> h63 : En x y ((if 2.01 * (|v241| + |v242| + v243) < v240 then (√(ρ * ρ + (z - 2.266) * (z - 2.266)))⁻¹ else 0) * if 2.01 * (|v241| + |v242| + v243) < v240 then (√(ρ * ρ + (z - 2.266) * (z - 2.266)))⁻¹ else 0) v257 v258 v259 v260
  have h64 : En x y (_) v261 v262 v263 v264 := En.mul T h62 h63
  --> h64 : En x y ((ρ * P 1 0 * ρ + P 2 0 * (z - 2.266)) * ((if 2.01 * (|v241| + |v242| + v243) < v240 then (√(ρ * ρ + (z - 2.266) * (z - 2.266)))⁻¹ else 0) * if 2.01 * (|v241| + |v242| + v243) < v240 then (√(ρ * ρ + (z - 2.266) * (z - 2.266)))⁻¹ else 0)) v261 v262 v263 v264
  have h65 : En x y (_) v265 v266 v267 v268 := En.sub h8 h64
  --> h65 : En x y (Pw ρ P - (ρ * P 1 0 * ρ + P 2 0 * (z - 2.266)) * ((if 2.01 * (|v241| + |v242| + v243) < v240 then (√(ρ * ρ + (z - 2.266) * (z - 2.266)))⁻¹ else 0) * if 2.01 * (|v241| + |v242| + v243) < v240 then (√(ρ * ρ + (z - 2.266) * (z - 2.266)))⁻¹ else 0)) v265 v266 v267 v268
  have h66 : En x y (_) v269 v270 v271 v272 := En.mul T h65 h60
  --> h66 : En x y ((Pw ρ P - (ρ * P 1 0 * ρ + P 2 0 * (z - 2.266)) * ((if 2.01 * (|v241| + |v242| + v243) < v240 then (√(ρ * ρ + (z - 2.266) * (z - 2.266)))⁻¹ else 0) * if 2.01 * (|v241| + |v242| + v243) < v240 then (√(ρ * ρ + (z - 2.266) * (z - 2.266)))⁻¹ else 0)) * if 2.01 * (|v241| + |v242| + v243) < v240 then (√(ρ * ρ + (z - 2.266) * (z - 2.266)))⁻¹ else 0) v269 v270 v271 v272
  have h67 : En x y (_) v273 v274 v275 v276 := En.smul (ZZ*(4/9)) h66
  --> h67 : En x y (ZZ * (4 / 9) * ((Pw ρ P - (ρ * P 1 0 * ρ + P 2 0 * (z - 2.266)) * ((if 2.01 * (|v241| + |v242| + v243) < v240 then (√(ρ * ρ + (z - 2.266) * (z - 2.266)))⁻¹ else 0) * if 2.01 * (|v241| + |v242| + v243) < v240 then (√(ρ * ρ + (z - 2.266) * (z - 2.266)))⁻¹ else 0)) * if 2.01 * (|v241| + |v242| + v243) < v240 then (√(ρ * ρ + (z - 2.266) * (z - 2.266)))⁻¹ else 0)) v273 v274 v275 v276
  have h68 : En x y (_) v277 v278 v279 v280 := En.sub h49 h67
  have h69 : En x y (z-(-2.683)) v281 v282 v283 v284 := En.var2 ez (-2.683)
  have h70 : En x y ((z-(-2.683))*(z-(-2.683))) v285 v286 v287 v288 := En.mul T h69 h69
  have h71 : En x y (((ρ)*(ρ))+((z-(-2.683))*(z-(-2.683)))) v289 v290 v291 v292 := En.add h2 h70
  have h72 : En x y (_) v294 v295 v296 v297 := En.rsq T h71
  --> h72 : En x y (if 2.01 * (|v290| + |v291| + v292) < v289 then (√(ρ * ρ + (z - -2.683) * (z - -2.683)))⁻¹ else 0) v294 v295 v296 v297
  have h73 : En x y ((P 2 0)*(z-(-2.683))) v298 v299 v300 v301 := En.mul T (hP 2 (by decide) 0 (by decide)) h69
  have h74 : En x y ((((ρ)*(P 1 0))*(ρ))+((P 2 0)*(z-(-2.683)))) v302 v303 v304 v305 := En.add h34 h73
  have h75 : En x y (_) v306 v307 v308 v309 := En.mul T h72 h72
  --> h75 : En x y ((if 2.01 * (|v290| + |v291| + v292) < v289 then (√(ρ * ρ + (z - -2.683) * (z - -2.683)))⁻¹ else 0) * if 2.01 * (|v290| + |v291| + v292) < v289 then (√(ρ * ρ + (z - -2.683) * (z - -2.683)))⁻¹ else 0) v306 v307 v308 v309
  have h76 : En x y (_) v310 v311 v312 v313 := En.mul T h74 h75
  --> h76 : En x y ((ρ * P 1 0 * ρ + P 2 0 * (z - -2.683)) * ((if 2.01 * (|v290| + |v291| + v292) < v289 then (√(ρ * ρ + (z - -2.683) * (z - -2.683)))⁻¹ else 0) * if 2.01 * (|v290| + |v291| + v292) < v289 then (√(ρ * ρ + (z - -2.683) * (z - -2.683)))⁻¹ else 0)) v310 v311 v312 v313
  have h77 : En x y (_) v314 v315 v316 v317 := En.sub h8 h76
  --> h77 : En x y (Pw ρ P - (ρ * P 1 0 * ρ + P 2 0 * (z - -2.683)) * ((if 2.01 * (|v290| + |v291| + v292) < v289 then (√(ρ * ρ + (z - -2.683) * (z - -2.683)))⁻¹ else 0) * if 2.01 * (|v290| + |v291| + v292) < v289 then (√(ρ * ρ + (z - -2.683) * (z - -2.683)))⁻¹ else 0)) v314 v315 v316 v317
  have h78 : En x y (_) v318 v319 v320 v321 := En.mul T h77 h72
  --> h78 : En x y ((Pw ρ P - (ρ * P 1 0 * ρ + P 2 0 * (z - -2.683)) * ((if 2.01 * (|v290| + |v291| + v292) < v289 then (√(ρ * ρ + (z - -2.683) * (z - -2.683)))⁻¹ else 0) * if 2.01 * (|v290| + |v291| + v292) < v289 then (√(ρ * ρ + (z - -2.683) * (z - -2.683)))⁻¹ else 0)) * if 2.01 * (|v290| + |v291| + v292) < v289 then (√(ρ * ρ + (z - -2.683) * (z - -2.683)))⁻¹ else 0) v318 v319 v320 v321
  have h79 : En x y (_) v322 v323 v324 v325 := En.smul (ZZ*(3/9)) h78
  --> h79 : En x y (ZZ * (3 / 9) * ((Pw ρ P - (ρ * P 1 0 * ρ + P 2 0 * (z - -2.683)) * ((if 2.01 * (|v290| + |v291| + v292) < v289 then (√(ρ * ρ + (z - -2.683) * (z - -2.683)))⁻¹ else 0) * if 2.01 * (|v290| + |v291| + v292) < v289 then (√(ρ * ρ + (z - -2.683) * (z - -2.683)))⁻¹ else 0)) * if 2.01 * (|v290| + |v291| + v292) < v289 then (√(ρ * ρ + (z - -2.683) * (z - -2.683)))⁻¹ else 0)) v322 v323 v324 v325
  have h80 : En x y (_) v326 v327 v328 v329 := En.sub h68 h79
  have h81 : En x y (z-(-5.932)) v330 v331 v332 v333 := En.var2 ez (-5.932)
  have h82 : En x y ((z-(-5.932))*(z-(-5.932))) v334 v335 v336 v337 := En.mul T h81 h81
  have h83 : En x y (((ρ)*(ρ))+((z-(-5.932))*(z-(-5.932)))) v338 v339 v340 v341 := En.add h2 h82
  have h84 : En x y (_) v343 v344 v345 v346 := En.rsq T h83
  --> h84 : En x y (if 2.01 * (|v339| + |v340| + v341) < v338 then (√(ρ * ρ + (z - -5.932) * (z - -5.932)))⁻¹ else 0) v343 v344 v345 v346
  have h85 : En x y ((P 2 0)*(z-(-5.932))) v347 v348 v349 v350 := En.mul T (hP 2 (by decide) 0 (by decide)) h81
  have h86 : En x y ((((ρ)*(P 1 0))*(ρ))+((P 2 0)*(z-(-5.932)))) v351 v352 v353 v354 := En.add h34 h85
  have h87 : En x y (_) v355 v356 v357 v358 := En.mul T h84 h84
  --> h87 : En x y ((if 2.01 * (|v339| + |v340| + v341) < v338 then (√(ρ * ρ + (z - -5.932) * (z - -5.932)))⁻¹ else 0) * if 2.01 * (|v339| + |v340| + v341) < v338 then (√(ρ * ρ + (z - -5.932) * (z - -5.932)))⁻¹ else 0) v355 v356 v357 v358
  have h88 : En x y (_) v359 v360 v361 v362 := En.mul T h86 h87
  --> h88 : En x y ((ρ * P 1 0 * ρ + P 2 0 * (z - -5.932)) * ((if 2.01 * (|v339| + |v340| + v341) < v338 then (√(ρ * ρ + (z - -5.932) * (z - -5.932)))⁻¹ else 0) * if 2.01 * (|v339| + |v340| + v341) < v338 then (√(ρ * ρ + (z - -5.932) * (z - -5.932)))⁻¹ else 0)) v359 v360 v361 v362
  have h89 : En x y (_) v363 v364 v365 v366 := En.sub h8 h88
  --> h89 : En x y (Pw ρ P - (ρ * P 1 0 * ρ + P 2 0 * (z - -5.932)) * ((if 2.01 * (|v339| + |v340| + v341) < v338 then (√(ρ * ρ + (z - -5.932) * (z - -5.932)))⁻¹ else 0) * if 2.01 * (|v339| + |v340| + v341) < v338 then (√(ρ * ρ + (z - -5.932) * (z - -5.932)))⁻¹ else 0)) v363 v364 v365 v366
  have h90 : En x y (_) v367 v368 v369 v370 := En.mul T h89 h84
  --> h90 : En x y ((Pw ρ P - (ρ * P 1 0 * ρ + P 2 0 * (z - -5.932)) * ((if 2.01 * (|v339| + |v340| + v341) < v338 then (√(ρ * ρ + (z - -5.932) * (z - -5.932)))⁻¹ else 0) * if 2.01 * (|v339| + |v340| + v341) < v338 then (√(ρ * ρ + (z - -5.932) * (z - -5.932)))⁻¹ else 0)) * if 2.01 * (|v339| + |v340| + v341) < v338 then (√(ρ * ρ + (z - -5.932) * (z - -5.932)))⁻¹ else 0) v367 v368 v369 v370
  have h91 : En x y (_) v371 v372 v373 v374 := En.smul (ZZ*(1/9)) h90
  --> h91 : En x y (ZZ * (1 / 9) * ((Pw ρ P - (ρ * P 1 0 * ρ + P 2 0 * (z - -5.932)) * ((if 2.01 * (|v339| + |v340| + v341) < v338 then (√(ρ * ρ + (z - -5.932) * (z - -5.932)))⁻¹ else 0) * if 2.01 * (|v339| + |v340| + v341) < v338 then (√(ρ * ρ + (z - -5.932) * (z - -5.932)))⁻¹ else 0)) * if 2.01 * (|v339| + |v340| + v341) < v338 then (√(ρ * ρ + (z - -5.932) * (z - -5.932)))⁻¹ else 0)) v371 v372 v373 v374
  have h92 : En x y (_) v375 v376 v377 v378 := En.sub h80 h91
  have h93 : En x y (z-(4.916)) v379 v380 v381 v382 := En.var2 ez (4.916)
  have h94 : En x y ((z-(4.916))*(z-(4.916))) v383 v384 v385 v386 := En.mul T h93 h93
  have h95 : En x y (((ρ)*(ρ))+((z-(4.916))*(z-(4.916)))) v387 v388 v389 v390 := En.add h2 h94
  have h96 : En x y (_) v392 v393 v394 v395 := En.rsq T h95
  --> h96 : En x y (if 2.01 * (|v388| + |v389| + v390) < v387 then (√(ρ * ρ + (z - 4.916) * (z - 4.916)))⁻¹ else 0) v392 v393 v394 v395
  have h97 : En x y ((P 2 0)*(z-(4.916))) v396 v397 v398 v399 := En.mul T (hP 2 (by decide) 0 (by decide)) h93
  have h98 : En x y ((((ρ)*(P 1 0))*(ρ))+((P 2 0)*(z-(4.916)))) v400 v401 v402 v403 := En.add h34 h97
  have h99 : En x y (_) v404 v405 v406 v407 := En.mul T h96 h96
  --> h99 : En x y ((if 2.01 * (|v388| + |v389| + v390) < v387 then (√(ρ * ρ + (z - 4.916) * (z - 4.916)))⁻¹ else 0) * if 2.01 * (|v388| + |v389| + v390) < v387 then (√(ρ * ρ + (z - 4.916) * (z - 4.916)))⁻¹ else 0) v404 v405 v406 v407
  have h100 : En x y (_) v408 v409 v410 v411 := En.mul T h98 h99
  --> h100 : En x y ((ρ * P 1 0 * ρ + P 2 0 * (z - 4.916)) * ((if 2.01 * (|v388| + |v389| + v390) < v387 then (√(ρ * ρ + (z - 4.916) * (z - 4.916)))⁻¹ else 0) * if 2.01 * (|v388| + |v389| + v390) < v387 then (√(ρ * ρ + (z - 4.916) * (z - 4.916)))⁻¹ else 0)) v408 v409 v410 v411
  have h101 : En x y (_) v412 v413 v414 v415 := En.sub h8 h100
  --> h101 : En x y (Pw ρ P - (ρ * P 1 0 * ρ + P 2 0 * (z - 4.916)) * ((if 2.01 * (|v388| + |v389| + v390) < v387 then (√(ρ * ρ + (z - 4.916) * (z - 4.916)))⁻¹ else 0) * if 2.01 * (|v388| + |v389| + v390) < v387 then (√(ρ * ρ + (z - 4.916) * (z - 4.916)))⁻¹ else 0)) v412 v413 v414 v415
  have h102 : En x y (_) v416 v417 v418 v419 := En.mul T h101 h96
  --> h102 : En x y ((Pw ρ P - (ρ * P 1 0 * ρ + P 2 0 * (z - 4.916)) * ((if 2.01 * (|v388| + |v389| + v390) < v387 then (√(ρ * ρ + (z - 4.916) * (z - 4.916)))⁻¹ else 0) * if 2.01 * (|v388| + |v389| + v390) < v387 then (√(ρ * ρ + (z - 4.916) * (z - 4.916)))⁻¹ else 0)) * if 2.01 * (|v388| + |v389| + v390) < v387 then (√(ρ * ρ + (z - 4.916) * (z - 4.916)))⁻¹ else 0) v416 v417 v418 v419
  have h103 : En x y (_) v420 v421 v422 v423 := En.smul (ZZ*(1/9)) h102
  --> h103 : En x y (ZZ * (1 / 9) * ((Pw ρ P - (ρ * P 1 0 * ρ + P 2 0 * (z - 4.916)) * ((if 2.01 * (|v388| + |v389| + v390) < v387 then (√(ρ * ρ + (z - 4.916) * (z - 4.916)))⁻¹ else 0) * if 2.01 * (|v388| + |v389| + v390) < v387 then (√(ρ * ρ + (z - 4.916) * (z - 4.916)))⁻¹ else 0)) * if 2.01 * (|v388| + |v389| + v390) < v387 then (√(ρ * ρ + (z - 4.916) * (z - 4.916)))⁻¹ else 0)) v420 v421 v422 v423
  have h104 : En x y (_) v424 v425 v426 v427 := En.sub h92 h103
  have k := ite1 h
  refine ⟨geo_fin (En.lo T h51) (En.ab T h53) (En.ab T h55) (En.lo T h56) (En.ab T h35) (En.ab T (hP 5 (by decide) 2 (by decide))) (En.lo T (hP 5 (by decide) 0 (by decide))) (En.ab T (hP 5 (by decide) 0 (by decide))) (En.lo T h8) k.1 k.2.1 k.2.2.1 k.2.2.2.1 k.2.2.2.2.1, k.2.2.2.2.2.imp_right fun k => ?_⟩
  --> ⊢ OneB l s1 s2 ρ z P
  have n0 := k.1; have n1 := k.2.1; have n2 := k.2.2.1; have n3 := k.2.2.2.1
  --> n0 : 2.01 * (|v241| + |v242| + v243) < v240 ∨ tab v24 v25 v26 v27 * √(tab v240 v241 v242 v243) + tab v96 v97 v98 v99 + tab (C 2 0 0) (C 2 0 1) (C 2 0 2) (C 2 0 3) ≤ HAR
  --> n1 : 2.01 * (|v290| + |v291| + v292) < v289 ∨ tab v24 v25 v26 v27 * √(tab v289 v290 v291 v292) + tab v96 v97 v98 v99 + tab (C 2 0 0) (C 2 0 1) (C 2 0 2) (C 2 0 3) ≤ HAR
  --> n2 : 2.01 * (|v339| + |v340| + v341) < v338 ∨ tab v24 v25 v26 v27 * √(tab v338 v339 v340 v341) + tab v96 v97 v98 v99 + tab (C 2 0 0) (C 2 0 1) (C 2 0 2) (C 2 0 3) ≤ HAR
  --> n3 : 2.01 * (|v388| + |v389| + v390) < v387 ∨ tab v24 v25 v26 v27 * √(tab v387 v388 v389 v390) + tab v96 v97 v98 v99 + tab (C 2 0 0) (C 2 0 1) (C 2 0 2) (C 2 0 3) ≤ HAR
  exact one_fin (nuc_le (En.ab T h8) (En.ab T h59) (En.ab T h33) (En.ab T (hP 2 (by decide) 0 (by decide))) n0) (nuc_le (En.ab T h8) (En.ab T h71) (En.ab T h33) (En.ab T (hP 2 (by decide) 0 (by decide))) n1) (nuc_le (En.ab T h8) (En.ab T h83) (En.ab T h33) (En.ab T (hP 2 (by decide) 0 (by decide))) n2) (nuc_le (En.ab T h8) (En.ab T h95) (En.ab T h33) (En.ab T (hP 2 (by decide) 0 (by decide))) n3) (En.lo T h37) (En.lo T h39) (En.ab T h41) (En.lo T h43) (En.ab T h45) (En.ab T h47) (En.lo T h49) (En.lo T h104) k.2.2.2.2.1 k.2.2.2.2.2

lemma gamT_ok (k m : ℕ) (T : |x| ≤ 1 ∧ |y| ≤ 1) (eρ : ρ = rm + hr * x) (e1 : s1 = t1 + g1 * x) (e2 : s2 = t2 + g2 * y) (p0 : 0 < tau 0 l) (p1 : 0 < tau 1 l)
    (hP : ∀ f < 3, ∀ d < 3, En x y (P f d) (C f d 0) (C f d 1) (C f d 2) (C f d 3)) : GErr l k m s1 s2 ρ P ≤ gamT l k m rm hr t1 g1 t2 g2 (C 0 0 0) (C 0 0 1) (C 0 0 2) (C 0 0 3) (C 0 1 0) (C 0 1 1) (C 0 1 2) (C 0 1 3) (C 1 0 0) (C 1 0 1) (C 1 0 2) (C 1 0 3) (C 1 2 0) (C 1 2 1) (C 1 2 2) (C 1 2 3) (C 2 0 0) (C 2 0 1) (C 2 0 2) (C 2 0 3) (C 2 1 0) (C 2 1 1) (C 2 1 2) (C 2 1 3) := by
  unfold gamT
  extract_lets -merge v0 v1 v2 v3 v4 v5 v6 v7 v8 v9 v10 v11 v12 v13 v14 v15 v16 v17 v18 v19 v20 v21 v22 v23 v24 v25 v26 v27 v28 v29 v30 v31 v32 v33 v34 v35 v36 v37 v38 v39 v40 v41 v42 v43 v44 v45 v46 v47 v48 v49 v50 v51 v52 v53 v54 v55 v56 v57 v58 v59 v60 v61 v62 v63 v64 v65 v66 v67 v68 v69 v70 v71 v72 v73 v74 v75 v76 v77 v78 v79 v80 v81 v82 v83 v84 v85 v86 v87 v88 v89 v90 v91 v92 v93 v94 v95 v96 v97 v98 v99 v100 v101 v102 v103 v104 v105 v106 v107 v108 v109 v110 v111 v112 v113 v114 v115 v116 v117 v118 v119 v120 v121 v122 v123
  --> v0 v1 v2 v3 v4 v5 v6 v7 v8 v9 v10 v11 v12 v13 v14 v15 v16 v17 v18 v19 v20 v21 v22 v23 v24 v25 v26 v27 v28 v29 v30 v31 v32 v33 v34 v35 v36 v37 v38 v39 v40 v41 v42 v43 v44 v45 v46 v47 v48 v49 v50 v51 v52 v53 v54 v55 v56 v57 v58 v59 v60 v61 v62 v63 v64 v65 v66 v67 v68 v69 v70 v71 v72 v73 v74 v75 v76 v77 v78 v79 v80 v81 v82 v83 v84 v85 v86 v87 v88 v89 v90 v91 v92 v93 v94 v95 v96 v97 v98 v99 v100 v101 v102 v103 v104 v105 v106 v107 v108 v109 v110 v111 v112 v113 v114 v115 v116 v117 v118 v119 v120 v121 v122 v123 : ℝ
  --> ⊢ GErr l k m s1 s2 ρ P ≤ (tab v84 v85 v86 v87 ^ 2 + tab v96 v97 v98 v99 ^ 2 + tab v108 v109 v110 v111 ^ 2) / tau 0 l + tab v120 v121 v122 v123 ^ 2 / tau 1 l
  have h1 : En x y (ρ^(m)) v0 v1 v2 v3 := En.pow T eρ (m)
  have h2 : En x y (ρ^(m-1)) v4 v5 v6 v7 := En.pow T eρ (m-1)
  have h3 : En x y ((m:ℝ)*(ρ^(m-1))) v8 v9 v10 v11 := En.smul (m) h2
  have h4 : En x y (ρ) v12 v13 v14 v15 := En.var1 eρ
  have h5 : En x y ((ρ)*(ρ)) v16 v17 v18 v19 := En.mul T h4 h4
  have h6 : En x y ((P 2 0)*((m:ℝ)*(ρ^(m-1)))) v20 v21 v22 v23 := En.mul T (hP 2 (by decide) 0 (by decide)) h3
  have h7 : En x y ((P 0 0)*(ρ)) v24 v25 v26 v27 := En.mul T (hP 0 (by decide) 0 (by decide)) h4
  have h8 : En x y (((P 0 0)*(ρ))*(ρ^(m))) v28 v29 v30 v31 := En.mul T h7 h1
  have h9 : En x y ((((P 0 0)*(ρ))*(ρ^(m)))+((P 2 0)*((m:ℝ)*(ρ^(m-1))))) v32 v33 v34 v35 := En.add h8 h6
  have h10 : En x y ((P 1 0)*(ρ^(m))) v36 v37 v38 v39 := En.mul T (hP 1 (by decide) 0 (by decide)) h1
  have h11 : En x y (((ρ)*(ρ))*(P 0 1)) v40 v41 v42 v43 := En.mul T h5 (hP 0 (by decide) 1 (by decide))
  have h12 : En x y ((P 0 0)+(((ρ)*(ρ))*(P 0 1))) v44 v45 v46 v47 := En.add (hP 0 (by decide) 0 (by decide)) h11
  have h13 : En x y (((P 0 0)+(((ρ)*(ρ))*(P 0 1)))+((P 0 0)+(((ρ)*(ρ))*(P 0 1)))) v48 v49 v50 v51 := En.add h12 h12
  have h14 : En x y ((((P 0 0)+(((ρ)*(ρ))*(P 0 1)))+((P 0 0)+(((ρ)*(ρ))*(P 0 1))))+(P 1 2)) v52 v53 v54 v55 := En.add h13 (hP 1 (by decide) 2 (by decide))
  have h15 : En x y ((P 2 1)+(P 2 1)) v56 v57 v58 v59 := En.add (hP 2 (by decide) 1 (by decide)) (hP 2 (by decide) 1 (by decide))
  have h16 : En x y ((P 0 0)+((P 2 1)+(P 2 1))) v60 v61 v62 v63 := En.add (hP 0 (by decide) 0 (by decide)) h15
  have h17 : En x y ((m:ℝ)*((P 0 0)+((P 2 1)+(P 2 1)))) v64 v65 v66 v67 := En.smul (m) h16
  have h18 : En x y (((((P 0 0)+(((ρ)*(ρ))*(P 0 1)))+((P 0 0)+(((ρ)*(ρ))*(P 0 1))))+(P 1 2))+((m:ℝ)*((P 0 0)+((P 2 1)+(P 2 1))))) v68 v69 v70 v71 := En.add h14 h17
  have h19 : En x y ((((((P 0 0)+(((ρ)*(ρ))*(P 0 1)))+((P 0 0)+(((ρ)*(ρ))*(P 0 1))))+(P 1 2))+((m:ℝ)*((P 0 0)+((P 2 1)+(P 2 1)))))*(ρ^(m))) v72 v73 v74 v75 := En.mul T h18 h1
  have h20 : En x y (bil s1 s2 fun c => nga (dln c l) k 0) v80 v81 v82 v83 := En.itp T e1 e2 (fun c => nga (dln c l) k 0)
  have h21 : En x y (((((P 0 0)*(ρ))*(ρ^(m)))+((P 2 0)*((m:ℝ)*(ρ^(m-1)))))-(bil s1 s2 fun c => nga (dln c l) k 0)) v84 v85 v86 v87 := En.sub h9 h20
  have h22 : En x y (bil s1 s2 fun c => nga (dln c l) k 1) v92 v93 v94 v95 := En.itp T e1 e2 (fun c => nga (dln c l) k 1)
  have h23 : En x y (((P 1 0)*(ρ^(m)))-(bil s1 s2 fun c => nga (dln c l) k 1)) v96 v97 v98 v99 := En.sub h10 h22
  have h24 : En x y (bil s1 s2 fun c => nga (dln c l) k 2) v104 v105 v106 v107 := En.itp T e1 e2 (fun c => nga (dln c l) k 2)
  have h25 : En x y (((P 2 0)*((m:ℝ)*(ρ^(m-1))))-(bil s1 s2 fun c => nga (dln c l) k 2)) v108 v109 v110 v111 := En.sub h6 h24
  have h26 : En x y (bil s1 s2 fun c => nga (dln c l) k 3) v116 v117 v118 v119 := En.itp T e1 e2 (fun c => nga (dln c l) k 3)
  have h27 : En x y (((((((P 0 0)+(((ρ)*(ρ))*(P 0 1)))+((P 0 0)+(((ρ)*(ρ))*(P 0 1))))+(P 1 2))+((m:ℝ)*((P 0 0)+((P 2 1)+(P 2 1)))))*(ρ^(m)))-(bil s1 s2 fun c => nga (dln c l) k 3)) v120 v121 v122 v123 := En.sub h19 h26
  exact gam_fin p0 p1 (En.ab T h21) (En.ab T h23) (En.ab T h25) (En.ab T h27)

def PM (rm hr hz : ℝ) (i j : ℕ) : ℝ := if 2 ≤ i + j then (|2 * rm * hr| + hr * hr) ^ i * |hz| ^ j else if i = 1 then hr * hr else 0
lemma En.poly (T : |x| ≤ 1 ∧ |y| ≤ 1) (eρ : ρ = rm + hr * x) (ez : z = zm + hz * y) (C : ℕ → ℕ → ℝ) :
    En x y (∑ i ∈ range 4, ∑ j ∈ range 4, C i j * ((ρ * ρ - rm * rm) ^ i * (z - zm) ^ j)) (C 0 0) (C 1 0 * (2 * rm * hr)) (C 0 1 * hz) (∑ i ∈ range 4, ∑ j ∈ range 4, |C i j| * PM rm hr hz i j) := by
  have a : |hr * hr * x ^ 2| ≤ hr * hr := ac (am (abs_mul_self hr).le (ap T.1 2)) rfl (by ring)
  have b : |ρ * ρ - rm * rm| ≤ |2 * rm * hr| + hr * hr := ac (aa (am (ar (2 * rm * hr)) T.1) a) (by rw [eρ]; ring) (by rw [mul_one])
  have c : |z - zm| ≤ |hz| := ac (am (ar hz) T.2) (by rw [ez]; ring) (mul_one _)
  refine ac (a := ∑ i ∈ range 4, ∑ j ∈ range 4, C i j * if 2 ≤ i + j then (ρ * ρ - rm * rm) ^ i * (z - zm) ^ j else if i = 1 then hr * hr * x ^ 2 else 0) ?_ ?_ rfl
  --> ⊢ |∑ i ∈ range 4, ∑ j ∈ range 4, C i j * if 2 ≤ i + j then (ρ * ρ - rm * rm) ^ i * (z - zm) ^ j else if i = 1 then hr * hr * x ^ 2 else 0| ≤ ∑ i ∈ range 4, …
  · refine (abs_sum_le_sum_abs _ _).trans (sum_le_sum fun i _ => (abs_sum_le_sum_abs _ _).trans (sum_le_sum fun j _ => am (ar _) ?_))
    --> i : ℕ;  x✝¹ : i ∈ range 4;  j : ℕ;  x✝ : j ∈ range 4  ⊢ |…| ≤ PM rm hr hz i j
    unfold PM; split_ifs; /-> h✝ : 2 ≤ i + j  ⊢ |(ρ * ρ - rm * rm) ^ i * (z - zm) ^ j| ≤ (|2 * rm * hr| + hr * hr) ^ i * |hz| ^ j -/ exacts [am (ap b i) (ap c j), a, abs_zero.le]
  --> ⊢ (∑ i ∈ range 4, ∑ j ∈ range 4, C i j * if 2 ≤ i + j then (ρ * ρ - rm * rm) ^ i * (z - zm) ^ j else if i = 1 then hr * hr * x ^ 2 else 0) = ∑ i ∈ range 4, … - (C 0 0 + C 1 0 * (2 * rm * hr) * x + C 0 1 * hz * y)
  · simp [sum_range_succ, eρ, ez]; ring

def CD (C : ℕ → ℕ → ℝ) (d i j : ℕ) : ℝ := if d = 0 then C i j else if d = 1 then (if i < 3 then (i + 1 : ℕ) * C (i + 1) j else 0) else (if j < 3 then (j + 1 : ℕ) * C i (j + 1) else 0)
def T1 (C : ℕ → ℕ → ℝ → ℝ → ℝ) : Prop := ∀ d < 3, ∀ s z s' z', C (d % 2) (d / 2) s' z' = ∑ i ∈ range 4, ∑ j ∈ range 4, CD (C · · s z) d i j * ((s' - s) ^ i * (z' - z) ^ j)
lemma T1.add {A B} (a : T1 A) (b : T1 B) : T1 fun i j s z => A i j s z + B i j s z := fun d h s z s' z' => by
  --> ⊢ (fun i j s z => A i j s z + B i j s z) (d % 2) (d / 2) s' z' = ∑ i ∈ range 4, ∑ j ∈ range 4, CD (fun x1 x2 => (fun i j s z => A i j s z + B i j s z) x1 x2 s z) d i j * ((s' - s) ^ i * (z' - z) ^ j)
  beta_reduce; rw [a d h s z, b d h s z]; simp only [← sum_add_distrib]
  --> ⊢ ∑ x ∈ range 4, ∑ x_1 ∈ range 4, (CD (fun x1 x2 => A x1 x2 s z) d x x_1 * ((s' - s) ^ x * (z' - z) ^ x_1) + CD (fun x1 x2 => B x1 x2 s z) d x x_1 * ((s' - s) ^ x * (z' - z) ^ x_1)) = ∑ i ∈ range 4, ∑ j ∈ range 4, CD (fun x1 x2 => A x1 x2 s z + B x1 x2 s z) d i j * ((s' - s) ^ i * (z' - z) ^ j)
  exact sum_congr rfl fun i _ => sum_congr rfl fun j _ => by unfold CD; /-> i : ℕ;  x✝¹ : i ∈ range 4;  j : ℕ;  x✝ : j ∈ range 4  ⊢ (long) -/ split_ifs <;> ring
lemma T1.sum {A : ℕ → _} (a : ∀ k, T1 (A k)) (n) : T1 fun i j s z => ∑ k ∈ range n, A k i j s z := by
  induction n with
  --> ⊢ T1 fun i j s z => ∑ k ∈ range 0, A k i j s z
  | zero => simp [T1, CD]
  --> ih : T1 fun i j s z => ∑ k ∈ range n, A k i j s z
  --> ⊢ T1 fun i j s z => ∑ k ∈ range (n + 1), A k i j s z
  | succ n ih => simp only [sum_range_succ]; /-> ⊢ T1 fun i j s z => ∑ k ∈ range n, A k i j s z + A n i j s z -/ exact ih.add (a n)
lemma T1.tlt (f) : T1 (tlt f) := fun d h s z s' z' => by interval_cases d <;> simp [sum_range_succ, CD, Numerics.tlt] <;> ring
lemma hba_tay (a : ℕ) (u v s s' : ℝ) : hba 0 a u v s' = hba 0 a u v s + hba 1 a u v s * (s' - s) + hba 2 a u v s * (s' - s) ^ 2 + hba 3 a u v s * (s' - s) ^ 3 ∧
    hba 1 a u v s' = hba 1 a u v s + 2 * hba 2 a u v s * (s' - s) + 3 * hba 3 a u v s * (s' - s) ^ 2 := by
  simp only [hba]; generalize v - u = h
  --> h : ℝ  ⊢ (long)
  split_ifs <;> norm_num only [tay, if_true, if_false] <;> constructor <;> ring
def CT (x f I J i j : ℕ) (s z : ℝ) : ℝ :=
  ∑ b ∈ range 4, hba j b (kvl (x + 1) J) (kvl (x + 1) (J + 1)) z * ∑ a ∈ range 4, hba i a (kvl x I) (kvl x (I + 1)) s * hda x f (2 * I + a) (2 * J + b)
lemma T1.ct (x f I J) : T1 (CT x f I J) := by
  unfold CT; simp only [mul_sum]
  --> ⊢ T1 fun i j s z => ∑ x_1 ∈ range 4, ∑ i_1 ∈ range 4, hba j x_1 (kvl (x + 1) J) (kvl (x + 1) (J + 1)) z * (hba i i_1 (kvl x I) (kvl x (I + 1)) s * hda x f (2 * I + i_1) (2 * J + x_1))
  refine T1.sum (fun b => T1.sum (fun a d h s z s' z' => ?_) 4) 4
  --> b a d : ℕ;  h : d < 3;  s z s' z' : ℝ
  --> ⊢ hba (d / 2) b (kvl (x + 1) J) (kvl (x + 1) (J + 1)) z' * (hba (d % 2) a (kvl x I) (kvl x (I + 1)) s' * hda x f (2 * I + a) (2 * J + b)) = ∑ i ∈ range 4, ∑ j ∈ range 4, CD (fun x1 x2 => hba x2 b (kvl (x + 1) J) (kvl (x + 1) (J + 1)) z * (hba x1 a (kvl x I) (kvl x (I + 1)) s * hda x f (2 * I + a) (2 * J + b))) d i j * ((s' - s) ^ i * (z' - z) ^ j)
  interval_cases d <;> simp [sum_range_succ, CD, hba_tay a _ _ s s', hba_tay b _ _ z z'] <;> ring

def SS (l i : ℕ) (x : ℝ) : ℝ := (x - lph l 0 i) / lhh l i
lemma cellM_ok {I J} (T : |x| ≤ 1 ∧ |y| ≤ 1) (eρ : ρ = rm + hr * x) (ez : z = zm + hz * y)
    (hP : ∀ f, ∀ d < 3, P f d = CT 0 f I J (d % 2) (d / 2) (ρ * ρ) z + tlt f (d % 2) (d / 2) (ρ * ρ) z) (h : cellM l I J rm hr zm hz = 1) :
    Geo l (SS l 0 ρ) (SS l 1 z) ρ P ∧ (lrg l = 1 ∨ OneB l (SS l 0 ρ) (SS l 1 z) ρ z P) := by
  unfold cellM at h; extract_lets Bs Bz Hs Ct Pm Cd Tm t1 g1 t2 g2 at h
  --> Bs Bz : ℕ → ℕ → ℝ;  Hs Ct : ℕ → ℕ → ℕ → ℝ;  Pm : ℕ → ℕ → ℝ;  Cd : ℕ → ℕ → ℕ → ℕ → ℝ
  --> Tm : ℕ → ℕ → ℕ → ℝ;  t1 g1 t2 g2 : ℝ
  refine mainT_ok (C := Tm) (t1 := t1) (g1 := g1) (t2 := t2) (g2 := g2) T eρ ez (by simp only [SS, t1, g1, eρ]; ring) (by simp only [SS, t2, g2, ez]; ring) (fun f _ d hd => ?_) h
  --> f : ℕ;  x✝ : f < 6;  d : ℕ;  hd : d < 3  ⊢ En x y (P f d) (Tm f d 0) (Tm f d 1) (Tm f d 2) (Tm f d 3)
  rw [(hP f d hd).trans ((T1.ct 0 f I J).add (T1.tlt f) d hd (rm * rm) zm _ _)]
  --> ⊢ En x y (∑ i ∈ range 4, ∑ j ∈ range 4, CD (fun x1 x2 => (fun i j s z => CT 0 f I J i j s z + tlt f i j s z) x1 x2 (rm * rm) zm) d i j * ((ρ * ρ - rm * rm) ^ i * (z - zm) ^ j)) (Tm f d 0) (Tm f d 1) (Tm f d 2) (Tm f d 3)
  exact En.poly T eρ ez (Cd f d)

lemma cellG_ok {I J} (T : |x| ≤ 1 ∧ |y| ≤ 1) (eρ : ρ = rm + hr * x) (ez : z = zm + hz * y) (p0 : 0 < tau 0 l) (p1 : 0 < tau 1 l)
    (hP : ∀ f, ∀ d < 3, P f d = CT 2 f I J (d % 2) (d / 2) (ρ * ρ) z) (h : cellG l I J rm hr zm hz = 1) :
    ∑ k ∈ range 31, GErr l k (Numerics.mod k) (SS l 0 ρ) (SS l 1 z) ρ (fun f => P (3 * k + f)) ≤ 1 := by
  unfold cellG at h; extract_lets Bs Bz Hs Ct Pm Cd Tm t1 g1 t2 g2 at h
  --> Bs Bz : ℕ → ℕ → ℝ;  Hs Ct : ℕ → ℕ → ℕ → ℝ;  Pm : ℕ → ℕ → ℝ;  Cd : ℕ → ℕ → ℕ → ℕ → ℝ
  --> Tm : ℕ → ℕ → ℕ → ℝ;  t1 g1 t2 g2 : ℝ
  refine le_trans (sum_le_sum fun k _ => ?_) (ite1 h)
  --> k : ℕ;  x✝ : k ∈ range 31  ⊢ (long)
  refine gamT_ok (C := fun f => Tm (3 * k + f)) (t1 := t1) (g1 := g1) (t2 := t2) (g2 := g2) k _ T eρ (by simp only [SS, t1, g1, eρ]; ring) (by simp only [SS, t2, g2, ez]; ring) p0 p1 fun f _ d hd => ?_
  --> f : ℕ;  x✝ : f < 3;  d : ℕ;  hd : d < 3
  --> ⊢ En x y (P (3 * k + f) d) (Tm (3 * k + f) d 0) (Tm (3 * k + f) d 1) (Tm (3 * k + f) d 2) (Tm (3 * k + f) d 3)
  rw [(hP _ d hd).trans (T1.ct 2 (3 * k + f) I J d hd (rm * rm) zm _ _)]
  --> ⊢ En x y (∑ i ∈ range 4, ∑ j ∈ range 4, CD (fun x1 x2 => CT 2 (3 * k + f) I J x1 x2 (rm * rm) zm) d i j * ((ρ * ρ - rm * rm) ^ i * (z - zm) ^ j)) (Tm (3 * k + f) d 0) (Tm (3 * k + f) d 1) (Tm (3 * k + f) d 2) (Tm (3 * k + f) d 3)
  exact En.poly T eρ ez (Cd (3 * k + f) d)
end
end

set_option maxHeartbeats 1000000
noncomputable section
open MeasureTheory Finset Filter Topology ComplexConjugate Numerics

def D1 (f : ℕ → ℝ → ℝ) : Prop := (∀ y, HasDerivAt (f 0) (f 1 y) y) ∧ Continuous (f 1)
lemma D1.cd {f} (h : D1 f) : ContDiff ℝ 1 (f 0) :=
  contDiff_one_iff_deriv.2 ⟨fun y => (h.1 y).differentiableAt, h.2.congr fun y => (h.1 y).deriv.symm⟩
lemma D1.glue {f g} (a : D1 f) (b : D1 g) (k : ℝ) (e : ∀ i < 2, f i k = g i k) :
    ∃ h, D1 h ∧ (∀ i y, y ≤ k → h i y = f i y) ∧ ∀ i < 2, ∀ y, k ≤ y → h i y = g i y := by
  let h (i : ℕ) (y : ℝ) := if y ≤ k then f i y else g i y
  have L : ∀ i y, y ≤ k → h i y = f i y := fun i y l => if_pos l
  have R : ∀ i < 2, ∀ y, k ≤ y → h i y = g i y := fun i hi y l => by
    --> i : ℕ;  hi : i < 2;  y : ℝ;  l : k ≤ y
    rcases l.eq_or_lt with l | l
    --> l : k = y
    · rw [← l]; /-> ⊢ h i k = g i k -/ exact (L i _ le_rfl).trans (e i hi)
    --> l : k < y
    · exact if_neg l.not_ge
  refine ⟨h, ⟨fun y => ?_, a.2.if_le b.2 continuous_id' continuous_const fun y q => q ▸ e 1 one_lt_two⟩, L, R⟩
  --> y : ℝ  ⊢ HasDerivAt (h 0) (h 1 y) y
  have A : HasDerivWithinAt (h 0) (h 1 y) (Set.Iic k) y := by
    by_cases l : y ≤ k
    --> l : y ≤ k
    · rw [L 1 y l]; /-> ⊢ HasDerivWithinAt (h 0) (f 1 y) (Set.Iic k) y -/ exact (a.1 y).hasDerivWithinAt.congr (L 0) (L 0 y l)
    --> l : ¬y ≤ k
    · exact HasFDerivWithinAt.of_notMem_closure (by simpa using l)
  have B : HasDerivWithinAt (h 0) (h 1 y) (Set.Ici k) y := by
    by_cases l : k ≤ y
    --> l : k ≤ y
    · rw [R 1 one_lt_two y l]; /-> ⊢ HasDerivWithinAt (h 0) (g 1 y) (Set.Ici k) y -/ exact (b.1 y).hasDerivWithinAt.congr (R 0 two_pos) (R 0 two_pos y l)
    --> l : ¬k ≤ y
    · exact HasFDerivWithinAt.of_notMem_closure (by simpa using l)
  simpa using A.union B
def Cell (K : ℕ → ℝ) (n I : ℕ) (y : ℝ) : Prop := I < n ∧ (I = 0 ∨ K I ≤ y) ∧ (I + 1 = n ∨ y ≤ K (I + 1))
lemma cell_ex (K : ℕ → ℝ) {n} (h : 1 ≤ n) (y) : ∃ I, Cell K n I y := by
  induction n, h using Nat.le_induction with
  --> ⊢ ∃ I, Cell K 1 I y
  | base => exact ⟨0, one_pos, .inl rfl, .inl rfl⟩
  | succ n _ ih =>
    --> ih : ∃ I, Cell K n I y  ⊢ ∃ I, Cell K (n + 1) I y
    obtain ⟨I, a, b, c⟩ := ih
    --> I : ℕ;  a : I < n;  b : I = 0 ∨ K I ≤ y;  c : I + 1 = n ∨ y ≤ K (I + 1)
    rcases le_total y (K n) with l | l
    --> l : y ≤ K n
    · exact ⟨I, by omega, b, .inr (c.elim (fun e => e ▸ l) id)⟩
    --> l : K n ≤ y
    · exact ⟨n, by omega, .inr l, .inl rfl⟩
lemma kmono {K : ℕ → ℝ} {i j} (l : i ≤ j) (h : ∀ i < j, K i < K (i + 1)) : K i ≤ K j := by
  induction j, l using Nat.le_induction with
  --> h : ∀ i_1 < i, K i_1 < K (i_1 + 1)  ⊢ K i ≤ K i
  | base => rfl
  --> n : ℕ;  hmn✝ : i ≤ n;  ih : (∀ i < n, K i < K (i + 1)) → K i ≤ K n;  h : ∀ i < n + 1, K i < K (i + 1)
  --> ⊢ K i ≤ K (n + 1)
  | succ n _ ih => exact (ih fun i _ => h i (by omega)).trans (h n (by omega)).le
lemma glue {K : ℕ → ℝ} {p : ℕ → ℕ → ℝ → ℝ} (d : ∀ I, D1 (p I)) {n} (h : 1 ≤ n) (mo : ∀ i < n, K i < K (i + 1))
    (m : ∀ I, I + 1 < n → ∀ i < 2, p I i (K (I + 1)) = p (I + 1) i (K (I + 1))) : ∃ f, D1 f ∧ ∀ I y, Cell K n I y → ∀ i < 2, f i y = p I i y := by
  induction n, h using Nat.le_induction with
  --> mo : ∀ i < 1, K i < K (i + 1)
  --> m : ∀ (I : ℕ), I + 1 < 1 → ∀ i < 2, p I i (K (I + 1)) = p (I + 1) i (K (I + 1))
  --> ⊢ ∃ f, D1 f ∧ ∀ (I : ℕ) (y : ℝ), Cell K 1 I y → ∀ i < 2, f i y = p I i y
  | base => exact ⟨p 0, d 0, fun I y c i _ => by rw [Nat.lt_one_iff.1 c.1]⟩
  | succ n h ih =>
    --> ih : (∀ i < n, K i < K (i + 1)) → (∀ (I : ℕ), I + 1 < n → ∀ i < 2, p I i (K (I + 1)) = p (I + 1) i (K (I + 1))) → ∃ f, D1 f ∧ ∀ (I : ℕ) (y : ℝ), Cell K n I y → ∀ i < 2, f i y = p I i y
    --> mo : ∀ i < n + 1, K i < K (i + 1)
    --> m : ∀ (I : ℕ), I + 1 < n + 1 → ∀ i < 2, p I i (K (I + 1)) = p (I + 1) i (K (I + 1))
    --> ⊢ ∃ f, D1 f ∧ ∀ (I : ℕ) (y : ℝ), Cell K (n + 1) I y → ∀ i < 2, f i y = p I i y
    obtain ⟨f, a, b⟩ := ih (fun i _ => mo i (by omega)) fun i _ => m i (by omega)
    --> f : ℕ → ℝ → ℝ;  a : D1 f;  b : ∀ (I : ℕ) (y : ℝ), Cell K n I y → ∀ i < 2, f i y = p I i y
    obtain ⟨n, rfl⟩ := Nat.exists_eq_add_of_le' h
    --> h : 1 ≤ n + 1
    --> ih : (∀ i < n + 1, K i < K (i + 1)) → (∀ (I : ℕ), I + 1 < n + 1 → …) → ∃ f, D1 f ∧ ∀ (I : ℕ) (y : ℝ), Cell K (n + 1) I y → ∀ i < 2, f i y = p I i y
    --> mo : ∀ i < n + 1 + 1, K i < K (i + 1)
    --> m : ∀ (I : ℕ), I + 1 < n + 1 + 1 → ∀ i < 2, p I i (K (I + 1)) = p (I + 1) i (K (I + 1))
    --> b : ∀ (I : ℕ) (y : ℝ), Cell K (n + 1) I y → ∀ i < 2, f i y = p I i y
    --> ⊢ ∃ f, D1 f ∧ ∀ (I : ℕ) (y : ℝ), Cell K (n + 1 + 1) I y → ∀ i < 2, f i y = p I i y
    obtain ⟨g, c, L, R⟩ := a.glue (d (n + 1)) (K (n + 1)) fun i hi => (b n _ ⟨by omega, .inr (mo n (by omega)).le, .inl rfl⟩ i hi).trans (m n (by omega) i hi)
    --> g : ℕ → ℝ → ℝ;  c : D1 g;  L : ∀ (i : ℕ), ∀ y ≤ K (n + 1), g i y = f i y
    --> R : ∀ i < 2, ∀ (y : ℝ), K (n + 1) ≤ y → g i y = p (n + 1) i y
    refine ⟨g, c, fun I y ⟨u, v, w⟩ i hi => ?_⟩
    --> I : ℕ;  y : ℝ;  x✝ : Cell K (n + 1 + 1) I y;  i : ℕ;  hi : i < 2;  u : I < n + 1 + 1
    --> v : I = 0 ∨ K I ≤ y;  w : I + 1 = n + 1 + 1 ∨ y ≤ K (I + 1)  ⊢ g i y = p I i y
    by_cases e : I = n + 1
    --> e : I = n + 1
    · subst e; /-> x✝ : Cell K (n + 1 + 1) (n + 1) y;  u : n + 1 < n + 1 + 1;  v : n + 1 = 0 ∨ K (n + 1) ≤ y;  w : n + 1 + 1 = n + 1 + 1 ∨ y ≤ K (n + 1 + 1)  ⊢ g i y = p (n + 1) i y -/ exact R i hi y (v.resolve_left (by omega))
    --> e : ¬I = n + 1
    have w := w.resolve_left (by omega)
    --> w : y ≤ K (I + 1)
    exact (L i y (w.trans (kmono (by omega) fun i _ => mo i (by omega)))).trans (b I y ⟨by omega, v, .inr w⟩ i hi)

lemma hba_d (a u v y) : HasDerivAt (hba 0 a u v) (hba 1 a u v y) y := by
  rw [funext fun s => (hba_tay a u v y s).1]
  --> ⊢ HasDerivAt (fun s => hba 0 a u v y + hba 1 a u v y * (s - y) + hba 2 a u v y * (s - y) ^ 2 + hba 3 a u v y * (s - y) ^ 3) (hba 1 a u v y) y
  have d := (hasDerivAt_id' y).sub_const y
  --> d : HasDerivAt (fun x => x - y) 1 y
  exact ((((d.const_mul _).const_add _).fun_add ((d.fun_pow 2).const_mul _)).fun_add ((d.fun_pow 3).const_mul _)).congr_deriv (by simp)
lemma hba_c (a u v) : Continuous (hba 1 a u v) := Continuous.congr (by fun_prop) fun s => (hba_tay a u v 0 s).2.symm
def HP (x : ℕ) (D : ℕ → ℝ) (I i : ℕ) (y : ℝ) : ℝ := ∑ a ∈ range 4, hba i a (kvl x I) (kvl x (I + 1)) y * D (2 * I + a)
lemma HP_end {x I i} (h : kvl x I < kvl x (I + 1)) (hi : i < 2) (D) : HP x D I i (kvl x I) = D (2 * I + i) ∧ HP x D I i (kvl x (I + 1)) = D (2 * (I + 1) + i) := by
  have n := (sub_pos.2 h).ne'
  --> n : kvl x (I + 1) - kvl x I ≠ 0
  interval_cases i <;> norm_num [HP, sum_range_succ, hba, tay, n, mul_add, add_assoc]
def Cel (x I : ℕ) (y : ℝ) : Prop := Cell (kvl x) (nkn x) I y
lemma spl1 (F : Facts) {x} (h : x < 4) (D) : ∃ f, D1 f ∧ ∀ I y, Cel x I y → ∀ i < 2, f i y = HP x D I i y := by
  obtain ⟨a, b⟩ := F.2.2.1 x h
  --> a : 2 ≤ nkn x;  b : ∀ i < nkn x, kvl x i < kvl x (i + 1)
  refine glue (p := HP x D) (fun I => ⟨fun y => HasDerivAt.fun_sum fun a _ => (hba_d _ _ _ _).mul_const _, ?_⟩) (by omega) b fun I l i hi => ?_
  --> I : ℕ  ⊢ Continuous (HP x D I 1)
  · exact continuous_finsetSum _ fun a _ => (hba_c _ _ _).mul continuous_const
  --> I : ℕ;  l : I + 1 < nkn x;  i : ℕ;  hi : i < 2
  --> ⊢ HP x D I i (kvl x (I + 1)) = HP x D (I + 1) i (kvl x (I + 1))
  · rw [(HP_end (b I (by omega)) hi D).2, (HP_end (b _ l) hi D).1]

def D2 (f : ℕ → ℕ → ℝ → ℝ → ℝ) : Prop := ContDiff ℝ 1 (fun x : ℝ × ℝ => f 0 0 x.1 x.2) ∧
  ∀ s z, HasDerivAt (fun s => f 0 0 s z) (f 1 0 s z) s ∧ HasDerivAt (fun z => f 0 0 s z) (f 0 1 s z) z
lemma D2.add {f g} (a : D2 f) (b : D2 g) : D2 fun i j s z => f i j s z + g i j s z :=
  ⟨a.1.add b.1, fun s z => ⟨(a.2 s z).1.add (b.2 s z).1, (a.2 s z).2.add (b.2 s z).2⟩⟩
lemma D2.pd {f} (h : D2 f) (s z) {d} (l : d < 3) : pd (fun x => f 0 0 x.1 x.2) d (s, z) = f (d % 2) (d / 2) s z := by
  have D := (h.1.differentiable one_ne_zero (s, z)).hasFDerivAt
  --> D : HasFDerivAt (fun x => f 0 0 x.1 x.2) (fderiv ℝ (fun x => f 0 0 x.1 x.2) (s, z)) (s, z)
  have a := D.comp_hasDerivAt s ((hasDerivAt_id' s).prodMk (hasDerivAt_const s z))
  --> a : HasDerivAt ((fun x => f 0 0 x.1 x.2) ∘ fun x => (x, z)) ((fderiv ℝ (fun x => f 0 0 x.1 x.2) (s, z)) (1, 0)) s
  have b := D.comp_hasDerivAt z ((hasDerivAt_const z s).prodMk (hasDerivAt_id' z))
  --> b : HasDerivAt ((fun x => f 0 0 x.1 x.2) ∘ Prod.mk s) ((fderiv ℝ (fun x => f 0 0 x.1 x.2) (s, z)) (0, 1)) z
  interval_cases d
  --> l : 0 < 3  ⊢ _root_.pd (fun x => f 0 0 x.1 x.2) 0 (s, z) = f (0 % 2) (0 / 2) s z
  exacts [rfl, a.unique (h.2 s z).1, b.unique (h.2 s z).2]
lemma tlt_d (f) : D2 (tlt f) := by
  unfold D2; simp only [tlt, if_true, one_ne_zero, if_false]
  --> ⊢ (ContDiff ℝ 1 fun x => (tla f + tlb f * x.2) * (x.1 + x.2 * x.2) + tlc f + tld f * x.2) ∧ ∀ (s z : ℝ), HasDerivAt (fun s => (tla f + tlb f * z) * (s + z * z) + tlc f + tld f * z) (tla f + tlb f * z) s ∧ HasDerivAt (fun z => (tla f + tlb f * z) * (s + z * z) + tlc f + tld f * z) (tlb f * (s + 3 * z * z) + 2 * z * tla f + tld f) z
  refine ⟨by fun_prop, fun s z => ⟨?_, ?_⟩⟩
  --> s z : ℝ
  --> ⊢ HasDerivAt (fun s => (tla f + tlb f * z) * (s + z * z) + tlc f + tld f * z) (tla f + tlb f * z) s
  · exact (((((hasDerivAt_id' s).add_const _).const_mul _).add_const _).add_const _).congr_deriv (mul_one _)
  --> s z : ℝ
  --> ⊢ HasDerivAt (fun z => (tla f + tlb f * z) * (s + z * z) + tlc f + tld f * z) (tlb f * (s + 3 * z * z) + 2 * z * tla f + tld f) z
  · have d := hasDerivAt_id' z
    --> d : HasDerivAt (fun x => x) 1 z
    exact (((((d.const_mul _).const_add _).fun_mul ((d.fun_mul d).const_add _)).add_const _).fun_add (d.const_mul _)).congr_deriv (by ring)
lemma spl2 (F : Facts) {x} (h : x < 3) (k) : ∃ f, D2 f ∧ ∀ I J s z, Cel x I s → Cel (x + 1) J z → ∀ d < 3, f (d % 2) (d / 2) s z = CT x k I J (d % 2) (d / 2) s z := by
  choose A a ea using fun B => spl1 F (x := x) (by omega) (hda x k · B)
  --> A : ℕ → ℕ → ℝ → ℝ;  a : ∀ (B : ℕ), D1 (A B)
  --> ea : ∀ (B I : ℕ) (y : ℝ), Cel x I y → ∀ i < 2, A B i y = HP x (fun x_1 => hda x k x_1 B) I i y
  choose B b eb using fun B => spl1 F (x := x + 1) (by omega) fun b => if b = B then 1 else 0
  --> B : ℕ → ℕ → ℝ → ℝ;  b : ∀ (B_1 : ℕ), D1 (B B_1)
  --> eb : ∀ (B_1 I : ℕ) (y : ℝ), Cel (x + 1) I y → ∀ i < 2, B B_1 i y = HP (x + 1) (fun b => if b = B_1 then 1 else 0) I i y
  refine ⟨fun i j s z => ∑ m ∈ range (2 * nkn (x + 1) + 2), B m j z * A m i s, ⟨ContDiff.sum fun m _ => ((b m).cd.comp contDiff_snd).mul ((a m).cd.comp contDiff_fst),
    fun s z => ⟨HasDerivAt.fun_sum fun m _ => ((a m).1 s).const_mul _, HasDerivAt.fun_sum fun m _ => ((b m).1 z).mul_const _⟩⟩, fun I J s z p q d l => ?_⟩
  --> I J : ℕ;  s z : ℝ;  p : Cel x I s;  q : Cel (x + 1) J z;  d : ℕ;  l : d < 3
  --> ⊢ (fun i j s z => ∑ m ∈ range (2 * nkn (x + 1) + 2), B m j z * A m i s) (d % 2) (d / 2) s z = CT x k I J (d % 2) (d / 2) s z
  simp only [ea _ I s p (d % 2) (by omega), eb _ J z q (d / 2) (by omega), HP, sum_mul]
  --> ⊢ ∑ x_1 ∈ range (2 * nkn (x + 1) + 2), ∑ i ∈ range 4, (hba (d / 2) i (kvl (x + 1) J) (kvl (x + 1) (J + 1)) z * if 2 * J + i = x_1 then 1 else 0) * ∑ x_2 ∈ range 4, hba (d % 2) x_2 (kvl x I) (kvl x (I + 1)) s * hda x k (2 * I + x_2) x_1 = CT x k I J (d % 2) (d / 2) s z
  rw [sum_comm]
  --> ⊢ ∑ y ∈ range 4, ∑ x_1 ∈ range (2 * nkn (x + 1) + 2), (hba (d / 2) y (kvl (x + 1) J) (kvl (x + 1) (J + 1)) z * if 2 * J + y = x_1 then 1 else 0) * … = CT x k I J (d % 2) (d / 2) s z
  refine sum_congr rfl fun b hb => ?_
  --> b : ℕ;  hb : b ∈ range 4
  --> ⊢ ∑ x_1 ∈ range (2 * nkn (x + 1) + 2), (hba (d / 2) b (kvl (x + 1) J) (kvl (x + 1) (J + 1)) z * if 2 * J + b = x_1 then 1 else 0) * … = hba (d / 2) b (kvl (x + 1) J) (kvl (x + 1) (J + 1)) z * ∑ a ∈ range 4, hba (d % 2) a (kvl x I) (kvl x (I + 1)) s * hda x k (2 * I + a) (2 * J + b)
  rw [sum_eq_single_of_mem (2 * J + b) (by have := q.1; rw [mem_range] at *; omega) fun m _ n => by rw [if_neg n.symm, mul_zero, zero_mul], if_pos rfl, mul_one]

structure Fld (F G : ℕ → ℝ × ℝ → ℝ) : Prop where
  fa : Facts
  cF : ∀ f, ContDiff ℝ 1 (F f)
  cG : ∀ f, ContDiff ℝ 1 (G f)
  eF : ∀ {I J s z}, Cel 0 I s → Cel 1 J z → ∀ f, ∀ d < 3, jet F (s, z) f d = CT 0 f I J (d % 2) (d / 2) s z + tlt f (d % 2) (d / 2) s z
  eG : ∀ {I J s z}, Cel 2 I s → Cel 3 J z → ∀ f, ∀ d < 3, jet G (s, z) f d = CT 2 f I J (d % 2) (d / 2) s z
lemma fld_ex (F : Facts) : ∃ F G, Fld F G := by
  choose A a ea using spl2 F (x := 0) (by decide)
  --> A : ℕ → ℕ → ℕ → ℝ → ℝ → ℝ;  a : ∀ (k : ℕ), D2 (A k)
  --> ea : ∀ (k I J : ℕ) (s z : ℝ), Cel 0 I s → Cel (0 + 1) J z → ∀ d < 3, A k (d % 2) (d / 2) s z = CT 0 k I J (d % 2) (d / 2) s z
  choose B b eb using spl2 F (x := 2) (by decide)
  --> B : ℕ → ℕ → ℕ → ℝ → ℝ → ℝ;  b : ∀ (k : ℕ), D2 (B k)
  --> eb : ∀ (k I J : ℕ) (s z : ℝ), Cel 2 I s → Cel (2 + 1) J z → ∀ d < 3, B k (d % 2) (d / 2) s z = CT 2 k I J (d % 2) (d / 2) s z
  have c (f) := (a f).add (tlt_d f)
  --> c : ∀ (f : ℕ), D2 fun i j s z => A f i j s z + tlt f i j s z
  exact ⟨_, _, F, fun f => (c f).1, fun f => (b f).1, fun p q f d l => ((c f).pd _ _ l).trans (congrArg (· + _) (ea f _ _ _ _ p q d l)),
    fun p q f d l => ((b f).pd _ _ l).trans (eb f _ _ _ _ p q d l)⟩

lemma CT_zero {x I J} (h : I + 1 = nkn x ∨ J = 0 ∨ J + 1 = nkn (x + 1)) (f i j s z) : CT x f I J i j s z = 0 :=
  sum_eq_zero fun b hb => mul_eq_zero_of_right _ (sum_eq_zero fun a _ => mul_eq_zero_of_right _ (by rw [hda, if_neg]; have := mem_range.1 hb; /-> this : b < 4  ⊢ ¬(2 * I + a + 2 < 2 * nkn x ∧ 4 ≤ 2 * J + b ∧ 2 * J + b + 2 < 2 * nkn (x + 1)) -/ omega))
lemma far_cell (F : Facts) (g) (l : g < 2) {s z : ℝ} (h : 16384 ≤ s ∨ 128 ≤ |z|) : ∃ I J, Cel (2 * g) I s ∧ Cel (2 * g + 1) J z ∧ ∀ f i j s z, CT (2 * g) f I J i j s z = 0 := by
  have a := (F.2.2.1 (2 * g) (by omega)).1
  --> a : 2 ≤ nkn (2 * g)
  have b := (F.2.2.1 (2 * g + 1) (by omega)).1
  --> b : 2 ≤ nkn (2 * g + 1)
  obtain ⟨u, v, w⟩ := F.2.2.2.1 g l
  --> u : kvl (2 * g) (nkn (2 * g) - 1) ≤ 16384;  v : -128 ≤ kvl (2 * g + 1) 1
  --> w : kvl (2 * g + 1) (nkn (2 * g + 1) - 1) ≤ 128
  obtain ⟨I, p⟩ := cell_ex (kvl (2 * g)) (one_le_two.trans a) s
  --> I : ℕ;  p : Cell (kvl (2 * g)) (nkn (2 * g)) I s
  obtain ⟨J, q⟩ := cell_ex (kvl (2 * g + 1)) (one_le_two.trans b) z
  --> J : ℕ;  q : Cell (kvl (2 * g + 1)) (nkn (2 * g + 1)) J z
  rw [le_abs'] at h
  --> h : 16384 ≤ s ∨ z ≤ -128 ∨ 128 ≤ z
  rcases h with h | h | h
  --> h : 16384 ≤ s
  · exact ⟨nkn (2 * g) - 1, J, ⟨by omega, .inr (u.trans h), .inl (by omega)⟩, q, CT_zero (by omega)⟩
  --> h : z ≤ -128
  · exact ⟨I, 0, p, ⟨by omega, .inl rfl, .inr (h.trans v)⟩, CT_zero (by omega)⟩
  --> h : 128 ≤ z
  · exact ⟨I, nkn (2 * g + 1) - 1, p, ⟨by omega, .inr (w.trans h), .inl (by omega)⟩, CT_zero (by omega)⟩
section
variable {F G : ℕ → ℝ × ℝ → ℝ} {l : ℕ} {ρ z : ℝ}
lemma Fld.tail (H : Fld F G) {s : ℝ} (h : 16384 ≤ s ∨ 128 ≤ |z|) (d) (l : d < 3) (f) : jet F (s, z) f d = tlt f (d % 2) (d / 2) s z ∧ jet G (s, z) f d = 0 := by
  obtain ⟨I, J, p, q, e⟩ := far_cell H.fa 0 two_pos h
  --> I J : ℕ;  p : Cel (2 * 0) I s;  q : Cel (2 * 0 + 1) J z
  --> e : ∀ (f i j : ℕ) (s z : ℝ), CT (2 * 0) f I J i j s z = 0
  obtain ⟨I', J', p', q', e'⟩ := far_cell H.fa 1 one_lt_two h
  --> I' J' : ℕ;  p' : Cel (2 * 1) I' s;  q' : Cel (2 * 1 + 1) J' z
  --> e' : ∀ (f i j : ℕ) (s z : ℝ), CT (2 * 1) f I' J' i j s z = 0
  exact ⟨(H.eF p q f d l).trans (add_eq_right.2 (e _ _ _ _ _)), (H.eG p' q' f d l).trans (e' _ _ _ _ _)⟩
lemma Fld.x0 (H : Fld F G) (c) : xiF F (Rn c) = 0 := by
  obtain ⟨k, k0, k1, k2, k3, n⟩ := H.fa.2.2.2.2.1
  --> k : knt 0 0 = 0;  k0 : knt 1 (nuk 0) = 514266000000000;  k1 : knt 1 (nuk 1) = 509317000000000
  --> k2 : knt 1 (nuk 2) = 506068000000000;  k3 : knt 1 (nuk 3) = 516916000000000
  --> n : ∀ c < 4, 2 ≤ nuk c ∧ nuk c + 1 < nkn 1 ∧ isn (2 * nuk c) = 1
  obtain ⟨n1, n2, n3⟩ := n c.1 c.2
  --> n1 : 2 ≤ nuk ↑c;  n2 : nuk ↑c + 1 < nkn 1;  n3 : isn (2 * nuk ↑c) = 1
  obtain ⟨a, b⟩ := H.fa.2.2.1 0 (by decide)
  --> a : 2 ≤ nkn 0;  b : ∀ i < nkn 0, kvl 0 i < kvl 0 (i + 1)
  have e0 : kvl 0 0 = 0 := by simp [kvl, cro, k]
  have e1 : kvl 1 (nuk c.1) = Rz c := by fin_cases c <;> norm_num [kvl, czz, k0, k1, k2, k3, Rz]
  have : jet F (kvl 0 0, kvl 1 (nuk c.1)) 2 0 = 0 := by
    have b := b 0 (by omega)
    --> b : kvl 0 0 < kvl 0 (0 + 1)
    have b' := (H.fa.2.2.1 1 (by decide)).2 (nuk c.1) (by omega)
    --> b' : kvl 1 (nuk ↑c) < kvl 1 (nuk ↑c + 1)
    rw [H.eF (I := 0) (J := nuk c.1) ⟨by omega, .inl rfl, .inr b.le⟩ ⟨by omega, .inr le_rfl, .inr b'.le⟩ 2 0 (by decide)]
    --> ⊢ CT 0 2 0 (nuk ↑c) (0 % 2) (0 / 2) (kvl 0 0) (kvl 1 (nuk ↑c)) + tlt 2 (0 % 2) (0 / 2) (kvl 0 0) (kvl 1 (nuk ↑c)) = 0
    change HP 1 (fun B => HP 0 (hda 0 2 · B) 0 0 (kvl 0 0)) (nuk c.1) 0 (kvl 1 (nuk c.1)) + _ = _
    --> ⊢ HP 1 (fun B => HP 0 (fun x => hda 0 2 x B) 0 0 (kvl 0 0)) (nuk ↑c) 0 (kvl 1 (nuk ↑c)) + … = 0
    rw [(HP_end b' two_pos _).1, (HP_end b two_pos _).1, hda, if_pos (by rw [show nkn (0 + 1) = nkn 1 from rfl]; /-> ⊢ 2 * 0 + 0 + 2 < 2 * nkn 0 ∧ 4 ≤ 2 * nuk ↑c + 0 ∧ 2 * nuk ↑c + 0 + 2 < 2 * nkn 1 -/ omega)]
    --> ⊢ (if 0 < 0 then tD1 2 (2 * 0 + 0) (2 * nuk ↑c + 0) else if 2 = 2 ∧ 2 * 0 + 0 = 0 ∧ isn (2 * nuk ↑c + 0) = 1 then 0 - 0.165 * kvl 1 ((2 * nuk ↑c + 0) / 2) ^ 3 else tD0 2 (2 * 0 + 0) (2 * nuk ↑c + 0)) + … = 0
    simp [n3, tlt, tla, tlb, tlc, tld, e0]; /-> ⊢ -(0.165 * kvl 1 (nuk ↑c) ^ 3) + 0.165 * kvl 1 (nuk ↑c) * (kvl 1 (nuk ↑c) * kvl 1 (nuk ↑c)) = 0 -/ ring
  rw [e0, e1] at this
  --> this : jet F (0, Rz c) 2 0 = 0
  ext k; /-> k : Fin 3  ⊢ (xiF F (Rn c)).ofLp k = WithLp.ofLp 0 k -/ fin_cases k <;> simp [xiF, Rn, cy, this]

def InB (r0 r1 z0 z1 : ℕ) (ρ z : ℝ) : Prop := cro r0 ≤ ρ ∧ ρ ≤ cro r1 ∧ czz z0 ≤ z ∧ z ≤ czz z1
def InL (l : ℕ) (ρ z : ℝ) : Prop := InB (lbx l 0 0) (lbx l 3 0) (lbx l 0 1) (lbx l 3 1) ρ z
lemma gor_ex {d kd st r0 r1 z0 z1} (h : gor d kd l st r0 r1 z0 z1 = 1) (b : InB r0 r1 z0 z1 ρ z) : ∃ st r0 r1 z0 z1, test kd l st r0 r1 z0 z1 = 1 ∧ InB r0 r1 z0 z1 ρ z := by
  induction d generalizing st r0 r1 z0 z1 with
  --> h : gor 0 kd l st r0 r1 z0 z1 = 1
  | zero => unfold gor at h; /-> h : (have x := spl kd st r0 r1 z0 z1; if 0 = 0 then 0 else if test kd l st r0 r1 z0 z1 = 1 ∨ x % 2 = 0 ∧ gor (0 - 1) kd l (nxt kd st 0) r0 (x / 2) z0 z1 = 1 ∧ gor (0 - 1) kd l (nxt kd st 1) (x / 2) r1 z0 z1 = 1 ∨ x % 2 = 1 ∧ gor (0 - 1) kd l (nxt kd st 0) r0 r1 z0 (x / 2) = 1 ∧ gor (0 - 1) kd l (nxt kd st 1) r0 r1 (x / 2) z1 = 1 then 1 else 0) = 1 -/ simp at h
  | succ d ih =>
    --> ih : ∀ {st r0 r1 z0 z1 : ℕ}, gor d kd l st r0 r1 z0 z1 = 1 → InB r0 r1 z0 z1 ρ z → ∃ st r0 r1 z0 z1, test kd l st r0 r1 z0 z1 = 1 ∧ InB r0 r1 z0 z1 ρ z
    --> h : gor (d + 1) kd l st r0 r1 z0 z1 = 1
    unfold gor at h; simp only [Nat.add_one_ne_zero, if_false, Nat.add_sub_cancel] at h
    --> h : (if test kd l st r0 r1 z0 z1 = 1 ∨ spl kd st r0 r1 z0 z1 % 2 = 0 ∧ gor d kd l (nxt kd st 0) r0 (spl kd st r0 r1 z0 z1 / 2) z0 z1 = 1 ∧ gor d kd l (nxt kd st 1) (spl kd st r0 r1 z0 z1 / 2) r1 z0 z1 = 1 ∨ spl kd st r0 r1 z0 z1 % 2 = 1 ∧ gor d kd l (nxt kd st 0) r0 r1 z0 (spl kd st r0 r1 z0 z1 / 2) = 1 ∧ gor d kd l (nxt kd st 1) r0 r1 (spl kd st r0 r1 z0 z1 / 2) z1 = 1 then 1 else 0) = 1
    rcases ite1 h with h | ⟨-, p, q⟩ | ⟨-, p, q⟩
    --> h : test kd l st r0 r1 z0 z1 = 1
    · exact ⟨_, _, _, _, _, h, b⟩
    --> p : gor d kd l (nxt kd st 0) r0 (spl kd st r0 r1 z0 z1 / 2) z0 z1 = 1
    --> q : gor d kd l (nxt kd st 1) (spl kd st r0 r1 z0 z1 / 2) r1 z0 z1 = 1
    · exact (le_total ρ _).elim (fun l => ih p ⟨b.1, l, b.2.2⟩) fun l => ih q ⟨l, b.2⟩
    --> p : gor d kd l (nxt kd st 0) r0 r1 z0 (spl kd st r0 r1 z0 z1 / 2) = 1
    --> q : gor d kd l (nxt kd st 1) r0 r1 (spl kd st r0 r1 z0 z1 / 2) z1 = 1
    · exact (le_total z _).elim (fun l => ih p ⟨b.1, b.2.1, b.2.2.1, l⟩) fun l => ih q ⟨b.1, b.2.1, l, b.2.2.2⟩
lemma cro_le {a b} (h : a ≤ b) : cro a ≤ cro b := by unfold cro; /-> ⊢ ↑a / 1000000000000 ≤ ↑b / 1000000000000 -/ gcongr
lemma czz_le {a b} (h : a ≤ b) : czz a ≤ czz b := by unfold czz; /-> ⊢ ↑a / 1000000000000 - 512 ≤ ↑b / 1000000000000 - 512 -/ gcongr
lemma cro_nn (a) : 0 ≤ cro a := by unfold cro; /-> ⊢ 0 ≤ ↑a / 1000000000000 -/ positivity
lemma mid_ex {a b : ℝ} (p : a ≤ ρ) (q : ρ ≤ b) : ∃ x, |x| ≤ 1 ∧ ρ = (a + b) / 2 + (b - a) / 2 * x := by
  obtain ⟨u, v, u0, v0, e, rfl⟩ := Icc_subset_segment ⟨p, q⟩
  --> u v : ℝ;  u0 : 0 ≤ u;  v0 : 0 ≤ v;  e : u + v = 1;  p : a ≤ u • a + v • b;  q : u • a + v • b ≤ b
  --> ⊢ ∃ x, |x| ≤ 1 ∧ u • a + v • b = (a + b) / 2 + (b - a) / 2 * x
  exact ⟨v - u, abs_le.2 ⟨by linarith, by linarith⟩, by simp only [smul_eq_mul]; /-> ⊢ u * a + v * b = (a + b) / 2 + (b - a) / 2 * (v - u) -/ linear_combination (a + b) / 2 * e⟩
lemma InB.cel {x r0 r1 z0 z1} (b : InB r0 r1 z0 z1 ρ z) (p : inc x r0 r1 = 1) (q : inc (x + 1) z0 z1 = 1) (e : x % 2 = 0) : Cel x (fnd x r0) (ρ * ρ) ∧ Cel (x + 1) (fnd (x + 1) z0) z := by
  obtain ⟨p1, p2, p3⟩ := it1.1 p
  --> p1 : fnd x r0 < nkn x;  p2 : knt x (fnd x r0) ≤ r0;  p3 : r1 ≤ knt x (fnd x r0 + 1)
  obtain ⟨q1, q2, q3⟩ := it1.1 q
  --> q1 : fnd (x + 1) z0 < nkn (x + 1);  q2 : knt (x + 1) (fnd (x + 1) z0) ≤ z0
  --> q3 : z1 ≤ knt (x + 1) (fnd (x + 1) z0 + 1)
  simp only [Cel, Cell, kvl, e, show ¬(x + 1) % 2 = 0 by omega, if_true, if_false, ← sq]
  --> ⊢ (fnd x r0 < nkn x ∧ (fnd x r0 = 0 ∨ cro (knt x (fnd x r0)) ^ 2 ≤ ρ ^ 2) ∧ (fnd x r0 + 1 = nkn x ∨ ρ ^ 2 ≤ cro (knt x (fnd x r0 + 1)) ^ 2)) ∧ fnd (x + 1) z0 < nkn (x + 1) ∧ (fnd (x + 1) z0 = 0 ∨ czz (knt (x + 1) (fnd (x + 1) z0)) ≤ z) ∧ (fnd (x + 1) z0 + 1 = nkn (x + 1) ∨ z ≤ czz (knt (x + 1) (fnd (x + 1) z0 + 1)))
  exact ⟨⟨p1, .inr (pow_le_pow_left₀ (cro_nn _) ((cro_le p2).trans b.1) 2), .inr (pow_le_pow_left₀ ((cro_nn _).trans b.1) (b.2.1.trans (cro_le p3)) 2)⟩,
    q1, .inr ((czz_le q2).trans b.2.2.1), .inr (b.2.2.2.trans (czz_le q3))⟩
lemma Fld.main (H : Fld F G) (h : l < NL) (b : InL l ρ z) :
    Geo l (SS l 0 ρ) (SS l 1 z) ρ (jet F (ρ * ρ, z)) ∧ (lrg l = 1 ∨ OneB l (SS l 0 ρ) (SS l 1 z) ρ z (jet F (ρ * ρ, z))) := by
  obtain ⟨st, r0, r1, z0, z1, t, b⟩ := gor_ex (H.fa.2.2.2.2.2.2.2.2.2.1 l h) b
  --> st r0 r1 z0 z1 : ℕ;  t : test 1 l st r0 r1 z0 z1 = 1;  b : InB r0 r1 z0 z1 ρ z
  rw [test, if_neg one_ne_zero, if_pos rfl] at t
  --> t : (if inc 0 r0 r1 = 1 ∧ inc 1 z0 z1 = 1 ∧ cellM l (fnd 0 r0) (fnd 1 z0) ((cro r0 + cro r1) / 2) ((cro r1 - cro r0) / 2) ((czz z0 + czz z1) / 2) ((czz z1 - czz z0) / 2) = 1 then 1 else 0) = 1
  obtain ⟨p, q, t⟩ := ite1 t
  --> p : inc 0 r0 r1 = 1;  q : inc 1 z0 z1 = 1
  --> t : cellM l (fnd 0 r0) (fnd 1 z0) ((cro r0 + cro r1) / 2) ((cro r1 - cro r0) / 2) ((czz z0 + czz z1) / 2) ((czz z1 - czz z0) / 2) = 1
  obtain ⟨p, q⟩ := b.cel p q rfl
  --> p : Cel 0 (fnd 0 r0) (ρ * ρ);  q : Cel (0 + 1) (fnd (0 + 1) z0) z
  obtain ⟨x, x1, x2⟩ := mid_ex b.1 b.2.1
  --> x : ℝ;  x1 : |x| ≤ 1;  x2 : ρ = (cro r0 + cro r1) / 2 + (cro r1 - cro r0) / 2 * x
  obtain ⟨y, y1, y2⟩ := mid_ex b.2.2.1 b.2.2.2
  --> y : ℝ;  y1 : |y| ≤ 1;  y2 : z = (czz z0 + czz z1) / 2 + (czz z1 - czz z0) / 2 * y
  exact cellM_ok ⟨x1, y1⟩ x2 y2 (H.eF p q) t
lemma leaf_of (F : Facts) (h : l < NL) : (∀ c < 4, dln c l < NN ∧ (lev (dln c l) < 3 ∧ lrg l = 0 ∨ lev (dln c l) = 3 ∧ lrg l = 1)) ∧ 0 < tau 0 l ∧ 0 < tau 1 l := by
  obtain ⟨a, -, b, c, -⟩ := it1.1 (F.2.2.2.2.2.2.1 l h)
  --> a : ∀ c < 4, dln c l < NN ∧ (lev (dln c l) < 3 ∧ lrg l = 0 ∨ lev (dln c l) = 3 ∧ lrg l = 1)
  --> b : 0 < tau 0 l;  c : 0 < tau 1 l
  exact ⟨a, b, c⟩
lemma Fld.gam (H : Fld F G) (h : l < NL) (b : InL l ρ z) (r : lrg l = 0) :
    ∑ k ∈ range 31, GErr l k (Numerics.mod k) (SS l 0 ρ) (SS l 1 z) ρ (fun f => jet G (ρ * ρ, z) (3 * k + f)) ≤ 1 := by
  obtain ⟨st, r0, r1, z0, z1, t, b⟩ := gor_ex ((H.fa.2.2.2.2.2.2.2.2.2.2.1 l h).resolve_left (by omega)) b
  --> st r0 r1 z0 z1 : ℕ;  t : test 2 l st r0 r1 z0 z1 = 1;  b : InB r0 r1 z0 z1 ρ z
  rw [test, if_neg two_ne_zero, if_neg (show ¬2 = 1 by decide)] at t
  --> t : (if inc 2 r0 r1 = 1 ∧ inc 3 z0 z1 = 1 ∧ cellG l (fnd 2 r0) (fnd 3 z0) ((cro r0 + cro r1) / 2) ((cro r1 - cro r0) / 2) ((czz z0 + czz z1) / 2) ((czz z1 - czz z0) / 2) = 1 then 1 else 0) = 1
  obtain ⟨p, q, t⟩ := ite1 t
  --> p : inc 2 r0 r1 = 1;  q : inc 3 z0 z1 = 1
  --> t : cellG l (fnd 2 r0) (fnd 3 z0) ((cro r0 + cro r1) / 2) ((cro r1 - cro r0) / 2) ((czz z0 + czz z1) / 2) ((czz z1 - czz z0) / 2) = 1
  obtain ⟨p, q⟩ := b.cel p q rfl
  --> p : Cel 2 (fnd 2 r0) (ρ * ρ);  q : Cel (2 + 1) (fnd (2 + 1) z0) z
  obtain ⟨x, x1, x2⟩ := mid_ex b.1 b.2.1
  --> x : ℝ;  x1 : |x| ≤ 1;  x2 : ρ = (cro r0 + cro r1) / 2 + (cro r1 - cro r0) / 2 * x
  obtain ⟨y, y1, y2⟩ := mid_ex b.2.2.1 b.2.2.2
  --> y : ℝ;  y1 : |y| ≤ 1;  y2 : z = (czz z0 + czz z1) / 2 + (czz z1 - czz z0) / 2 * y
  exact cellG_ok ⟨x1, y1⟩ x2 y2 (leaf_of H.fa h).2.1 (leaf_of H.fa h).2.2 (H.eG p q) t
lemma gor_cov {d k st r0 r1 z0 z1} (h : gor d 0 k st r0 r1 z0 z1 = 1) (b : InB r0 r1 z0 z1 ρ z) : k = 1 ∧ ρ ≤ 128 ∧ |z| ≤ 128 ∨ ∃ l < NL, lrg l = k ∧ InL l ρ z := by
  obtain ⟨st, r0, r1, z0, z1, t, b0, b1, b2, b3⟩ := gor_ex h b
  --> h : gor d 0 k st✝ r0✝ r1✝ z0✝ z1✝ = 1;  b : InB r0✝ r1✝ z0✝ z1✝ ρ z;  t : test 0 k st r0 r1 z0 z1 = 1
  --> b0 : cro r0 ≤ ρ;  b1 : ρ ≤ cro r1;  b2 : czz z0 ≤ z;  b3 : z ≤ czz z1
  rw [test, if_pos rfl] at t
  --> t : (if k = 1 ∧ r1 ≤ 128000000000000 ∧ 384000000000000 ≤ z0 ∧ z1 ≤ 640000000000000 ∨ st < NL ∧ lrg st = k ∧ lbx st 0 0 ≤ r0 ∧ r1 ≤ lbx st 3 0 ∧ lbx st 0 1 ≤ z0 ∧ z1 ≤ lbx st 3 1 then 1 else 0) = 1
  rcases ite1 t with ⟨a, p1, p2, p3⟩ | ⟨a, e, p0, p1, p2, p3⟩
  --> a : k = 1;  p1 : r1 ≤ 128000000000000;  p2 : 384000000000000 ≤ z0;  p3 : z1 ≤ 640000000000000
  · exact .inl ⟨a, (b1.trans (cro_le p1)).trans (by norm_num [cro]), abs_le.2 ⟨le_trans (by norm_num [czz]) ((czz_le p2).trans b2), (b3.trans (czz_le p3)).trans (by norm_num [czz])⟩⟩
  --> a : st < NL;  e : lrg st = k;  p0 : lbx st 0 0 ≤ r0;  p1 : r1 ≤ lbx st 3 0;  p2 : lbx st 0 1 ≤ z0
  --> p3 : z1 ≤ lbx st 3 1
  · exact .inr ⟨st, a, e, (cro_le p0).trans b0, b1.trans (cro_le p1), (czz_le p2).trans b2, b3.trans (czz_le p3)⟩
def Outs (ρ z : ℝ) : Prop := 128 ≤ ρ ∨ 128 ≤ |z|
def LocL (l g : ℕ) (ρ z : ℝ) : Prop := l < NL ∧ InL l ρ z ∧ (lrg l = 0 ∧ g = 0 ∨ lrg l = 1 ∧ Outs ρ z)
lemma loc_ex (F : Facts) (p : 0 ≤ ρ) (z : ℝ) : ∃ l g, LocL l g (ρ / 4 ^ g) (z / 4 ^ g) := by
  obtain ⟨n, a, b⟩ : ∃ n : ℕ, ρ ≤ 128 * 4 ^ n ∧ |z| ≤ 128 * 4 ^ n := by
    obtain ⟨n, h⟩ := pow_unbounded_of_one_lt (ρ + |z|) (show (1 : ℝ) < 4 by norm_num)
    --> n : ℕ;  h : ρ + |z| < 4 ^ n
    exact ⟨n, by linarith [abs_nonneg z], by linarith [abs_nonneg z]⟩
  have G := F.2.2.2.2.2.2.2.1
  --> G : gor 200 0 0 (siz 7) 0 128000000000000 384000000000000 640000000000000 = 1 ∧ gor 200 0 1 (siz 9) 0 512000000000000 0 1024000000000000 = 1
  induction n with
  | zero =>
    --> a : ρ ≤ 128 * 4 ^ 0;  b : |z| ≤ 128 * 4 ^ 0
    obtain ⟨b, c⟩ := abs_le.1 b
    --> b : -(128 * 4 ^ 0) ≤ z;  c : z ≤ 128 * 4 ^ 0
    obtain ⟨l, u, v, w⟩ := (gor_cov (ρ := ρ) (z := z) G.1 (by simp only [InB, cro, czz]; push_cast; exact ⟨by linarith, by linarith, by linarith, by linarith⟩)).resolve_left (by simp)
    --> l : ℕ;  u : l < NL;  v : lrg l = 0;  w : InL l ρ z
    exact ⟨l, 0, u, by simpa, .inl ⟨v, rfl⟩⟩
  | succ n ih =>
    --> ih : ρ ≤ 128 * 4 ^ n → |z| ≤ 128 * 4 ^ n → ∃ l g, LocL l g (ρ / 4 ^ g) (z / 4 ^ g)
    --> a : ρ ≤ 128 * 4 ^ (n + 1);  b : |z| ≤ 128 * 4 ^ (n + 1)
    have k : (0 : ℝ) < 4 ^ n := by positivity
    have e : |z| / 4 ^ n = |z / 4 ^ n| := by rw [abs_div, abs_of_pos k]
    rw [pow_succ', ← mul_assoc, ← div_le_iff₀ k] at a b
    --> a : ρ / 4 ^ n ≤ 128 * 4;  b : |z| / 4 ^ n ≤ 128 * 4
    simp only [← div_le_iff₀ k, e] at ih b
    --> ih : ρ / 4 ^ n ≤ 128 → |z / 4 ^ n| ≤ 128 → ∃ l g, LocL l g (ρ / 4 ^ g) (z / 4 ^ g)
    --> b : |z / 4 ^ n| ≤ 128 * 4
    obtain ⟨b, c⟩ := abs_le.1 b
    --> b : -(128 * 4) ≤ z / 4 ^ n;  c : z / 4 ^ n ≤ 128 * 4
    have q := div_nonneg p k.le
    --> q : 0 ≤ ρ / 4 ^ n
    by_cases o : Outs (ρ / 4 ^ n) (z / 4 ^ n); swap
    --> o : ¬Outs (ρ / 4 ^ n) (z / 4 ^ n)
    · exact ih (le_of_not_ge (o ∘ .inl)) (le_of_not_ge (o ∘ .inr))
    --> o : Outs (ρ / 4 ^ n) (z / 4 ^ n)
    rcases gor_cov (ρ := ρ / 4 ^ n) (z := z / 4 ^ n) G.2 (by simp only [InB, cro, czz]; push_cast; exact ⟨by linarith, by linarith, by linarith, by linarith⟩) with h | ⟨l, u, v, w⟩
    --> h : 1 = 1 ∧ ρ / 4 ^ n ≤ 128 ∧ |z / 4 ^ n| ≤ 128
    exacts [ih h.2.1 h.2.2, ⟨l, n, u, w, .inr ⟨v, o⟩⟩]

lemma edge_le {s t h A a b a' b' : ℝ} (u : Un s t) (h0 : 0 ≤ h) (A0 : 0 ≤ A) (p : a ^ 2 + a' ^ 2 ≤ A ^ 2) (q : b ^ 2 + b' ^ 2 ≤ A ^ 2) :
    hyp (s * (1 - s) * h * ((1 - t) * a + t * b)) (s * (1 - s) * h * ((1 - t) * a' + t * b')) ≤ h / 4 * A := by
  obtain ⟨u1, u2, u3, u4⟩ := u
  --> u1 : 0 ≤ s;  u2 : 0 ≤ 1 - s;  u3 : 0 ≤ t;  u4 : 0 ≤ 1 - t
  rw [hyp_mul (by positivity)]
  --> ⊢ s * (1 - s) * h * hyp ((1 - t) * a + t * b) ((1 - t) * a' + t * b') ≤ h / 4 * A
  exact mul_le_mul (by linear_combination h * sq_nonneg (s - 1 / 2)) (hyp_le A0 (by linear_combination (1 - t) * p + t * q + t * (1 - t) * (sq_nonneg (a - b) + sq_nonneg (a' - b')))) (hyp_nn _ _) (by positivity)
lemma edge_ab {s t h A a b : ℝ} (u : Un s t) (h0 : 0 ≤ h) (p : |a| ≤ A) (q : |b| ≤ A) : |s * (1 - s) * h * ((1 - t) * a + t * b)| ≤ h / 4 * A :=
  (Real.abs_le_sqrt (le_add_of_nonneg_right (sq_nonneg _))).trans (edge_le (a' := 0) (b' := 0) u h0 ((abs_nonneg _).trans p) (by linarith [asq p]) (by linarith [asq q]))
lemma leaf_g2 (F : Facts) (hl : l < NL) (b : InL l ρ z) {P} (g : Geo l (SS l 0 ρ) (SS l 1 z) ρ P) :
    G2 LIP (lph l) (SS l 0 ρ) (SS l 1 z) ρ z (Pw ρ P) (ρ * P 1 0) (P 2 0) √(P 5 0) := by
  obtain ⟨n, ⟨x0, x1, x2, x3⟩, -, -, ⟨e1, e2, e3, e4⟩, h0, k0, x, E1, E2, E3, E4, A⟩ := it1.1 (F.2.2.2.2.2.2.1 l hl)
  --> n : ∀ c < 4, dln c l < NN ∧ (lev (dln c l) < 3 ∧ lrg l = 0 ∨ lev (dln c l) = 3 ∧ lrg l = 1)
  --> x0 : lph l 0 0 * 1000000000000 = ↑(lbx l 0 0);  x1 : lph l 3 0 * 1000000000000 = ↑(lbx l 3 0)
  --> x2 : (lph l 0 1 + 512) * 1000000000000 = ↑(lbx l 0 1)
  --> x3 : (lph l 3 1 + 512) * 1000000000000 = ↑(lbx l 3 1);  e1 : lph l 1 0 = lph l 3 0
  --> e2 : lph l 2 0 = lph l 0 0;  e3 : lph l 1 1 = lph l 0 1;  e4 : lph l 2 1 = lph l 3 1
  --> h0 : 0 < lhh l 0;  k0 : 0 < lhh l 1;  x : 0 ≤ lex l;  E1 : ledge l 0 1 0 = 1;  E2 : ledge l 2 3 0 = 1
  --> E3 : ledge l 0 2 1 = 1;  E4 : ledge l 1 3 1 = 1
  --> A : ∀ c < 4, (lab l 0 * lhh l 0 + lab l 1 * lhh l 1) / 4 + lex l ≤ lph l c 8 ∧ (lab l 2 * lhh l 0 + lab l 3 * lhh l 1) / 2 ≤ lph l c 9 ∧ lhh l 0 ^ 2 + lhh l 1 ^ 2 ≤ lph l c 5 ^ 2 ∧ ∀ k < 4, lph l k 2 ≤ lph l c 6 ∧ lxr l k ^ 2 + lxz l k ^ 2 ≤ lph l c 7 ^ 2 ∧ lph l c 10 + lph l k 5 ≤ lph l k 11
  have u : Un (SS l 0 ρ) (SS l 1 z) := by
    obtain ⟨b0, b1, b2, b3⟩ := b
    --> b0 : cro (lbx l 0 0) ≤ ρ;  b1 : ρ ≤ cro (lbx l 3 0);  b2 : czz (lbx l 0 1) ≤ z
    --> b3 : z ≤ czz (lbx l 3 1)
    simp only [cro, czz] at b0 b1 b2 b3
    --> b0 : ↑(lbx l 0 0) / 1000000000000 ≤ ρ;  b1 : ρ ≤ ↑(lbx l 3 0) / 1000000000000
    --> b2 : ↑(lbx l 0 1) / 1000000000000 - 512 ≤ z;  b3 : z ≤ ↑(lbx l 3 1) / 1000000000000 - 512
    exact ⟨div_nonneg (by linarith only [b0, x0]) h0.le, sub_nonneg.2 ((div_le_one h0).2 (by unfold lhh; /-> ⊢ ρ - lph l 0 0 ≤ lph l 3 0 - lph l 0 0 -/ linarith only [b1, x1])),
      div_nonneg (by linarith only [b2, x2]) k0.le, sub_nonneg.2 ((div_le_one k0).2 (by unfold lhh; /-> ⊢ z - lph l 0 1 ≤ lph l 3 1 - lph l 0 1 -/ linarith only [b3, x3]))⟩
  have e5 (i) : lph l 3 i = lph l 0 i + lhh l i := (add_sub_cancel _ _).symm
  have er : ρ = lph l 0 0 + SS l 0 ρ * lhh l 0 := by rw [SS, div_mul_cancel₀ _ h0.ne', add_sub_cancel]
  have ez : z = lph l 0 1 + SS l 1 z * lhh l 1 := by rw [SS, div_mul_cancel₀ _ k0.ne', add_sub_cancel]
  generalize SS l 0 ρ = s at *
  --> s : ℝ;  g : Geo l s (SS l 1 z) ρ P;  u : Un s (SS l 1 z);  er : ρ = lph l 0 0 + s * lhh l 0
  --> ⊢ G2 LIP (lph l) s (SS l 1 z) ρ z (Pw ρ P) (ρ * P 1 0) (P 2 0) √(P 5 0)
  generalize SS l 1 z = t at *
  --> t : ℝ;  ez : z = lph l 0 1 + t * lhh l 1;  g : Geo l s t ρ P;  u : Un s t
  --> ⊢ G2 LIP (lph l) s t ρ z (Pw ρ P) (ρ * P 1 0) (P 2 0) √(P 5 0)
  have nn {c i} (h : 0 ≤ nod (dln c l) i) : 0 ≤ lph l c i := mul_nonneg (by positivity) h
  have nf (c h) := F.node (n c h).1
  --> nf : ∀ c < 4, NodeF (dln c l)
  have bx (k) (h : k < 4) : ∃ s t, Un s t ∧ lph l k 0 = lph l 0 0 + s * lhh l 0 ∧ lph l k 1 = lph l 0 1 + t * lhh l 1 :=
    ⟨(k % 2 : ℕ), (k / 2 : ℕ), by interval_cases k <;> simp [Un, e1, e2, e3, e4, e5]⟩
  have di (c) (hc : c < 4) {a b a' b'} (p : ∃ s t, Un s t ∧ a = lph l 0 0 + s * lhh l 0 ∧ b = lph l 0 1 + t * lhh l 1)
      (q : ∃ s t, Un s t ∧ a' = lph l 0 0 + s * lhh l 0 ∧ b' = lph l 0 1 + t * lhh l 1) : hyp (a - a') (b - b') ≤ lph l c 5 := by
    obtain ⟨s, t, ⟨p1, p2, p3, p4⟩, rfl, rfl⟩ := p
    --> b : InL l ρ z;  er : ρ = lph l 0 0 + s✝ * lhh l 0;  ez : z = lph l 0 1 + t✝ * lhh l 1
    --> g : Geo l s✝ t✝ ρ P;  u : Un s✝ t✝;  p1 : 0 ≤ s;  p2 : 0 ≤ 1 - s;  p3 : 0 ≤ t;  p4 : 0 ≤ 1 - t
    --> ⊢ hyp (lph l 0 0 + s * lhh l 0 - a') (lph l 0 1 + t * lhh l 1 - b') ≤ lph l c 5
    obtain ⟨s', t', ⟨q1, q2, q3, q4⟩, rfl, rfl⟩ := q
    --> s' t' : ℝ;  q1 : 0 ≤ s';  q2 : 0 ≤ 1 - s';  q3 : 0 ≤ t';  q4 : 0 ≤ 1 - t'
    --> ⊢ hyp (lph l 0 0 + s * lhh l 0 - (lph l 0 0 + s' * lhh l 0)) (lph l 0 1 + t * lhh l 1 - (lph l 0 1 + t' * lhh l 1)) ≤ lph l c 5
    exact hyp_le (nn ((nf c hc).sm 0 (by decide)).1) (by linear_combination (A c hc).2.2.1 + lhh l 0 ^ 2 * mul_nonneg (add_nonneg p1 q2) (add_nonneg p2 q1) + lhh l 1 ^ 2 * mul_nonneg (add_nonneg p3 q4) (add_nonneg p4 q3))
  have c0 (f) : cvr (lph l) s t 0 ρ f = s * (1 - s) * lhh l 0 * ((1 - t) * (f (lph l 1) - f (lph l 0)) + t * (f (lph l 3) - f (lph l 2))) := by simp only [cvr, bil, e1, e2, e5, er]; /-> ⊢ (1 - s) * (1 - t) * (f (lph l 0) * (lph l 0 0 - (lph l 0 0 + s * lhh l 0))) + s * (1 - t) * (f (lph l 1) * (lph l 0 0 + lhh l 0 - (lph l 0 0 + s * lhh l 0))) + (1 - s) * t * (f (lph l 2) * (lph l 0 0 - (lph l 0 0 + s * lhh l 0))) + s * t * (f (lph l 3) * (lph l 0 0 + lhh l 0 - (lph l 0 0 + s * lhh l 0))) = … -/ ring
  have c1 (f) : cvr (lph l) s t 1 z f = t * (1 - t) * lhh l 1 * ((1 - s) * (f (lph l 2) - f (lph l 0)) + s * (f (lph l 3) - f (lph l 1))) := by simp only [cvr, bil, e3, e4, e5, ez]; /-> ⊢ (1 - s) * (1 - t) * (f (lph l 0) * (lph l 0 1 - (lph l 0 1 + t * lhh l 1))) + s * (1 - t) * (f (lph l 1) * (lph l 0 1 - (lph l 0 1 + t * lhh l 1))) + (1 - s) * t * (f (lph l 2) * (lph l 0 1 + lhh l 1 - (lph l 0 1 + t * lhh l 1))) + s * t * (f (lph l 3) * (lph l 0 1 + lhh l 1 - (lph l 0 1 + t * lhh l 1))) = … -/ ring
  have v : Un t s := ⟨u.2.2.1, u.2.2.2, u.1, u.2.1⟩
  replace E1 := it1.1 E1; replace E2 := it1.1 E2; replace E3 := it1.1 E3; replace E4 := it1.1 E4
  --> E1 : |lph l 1 2 - lph l 0 2| ≤ lab l 0 ∧ 0 ≤ lab l (0 + 2) ∧ lsq l 0 1 ≤ lab l (0 + 2) ^ 2
  --> E2 : |lph l 3 2 - lph l 2 2| ≤ lab l 0 ∧ 0 ≤ lab l (0 + 2) ∧ lsq l 2 3 ≤ lab l (0 + 2) ^ 2
  --> E3 : |lph l 2 2 - lph l 0 2| ≤ lab l 1 ∧ 0 ≤ lab l (1 + 2) ∧ lsq l 0 2 ≤ lab l (1 + 2) ^ 2
  --> E4 : |lph l 3 2 - lph l 1 2| ≤ lab l 1 ∧ 0 ≤ lab l (1 + 2) ∧ lsq l 1 3 ≤ lab l (1 + 2) ^ 2
  refine ⟨u, by simp only [bil, e1, e2, e5, er]; ring, by simp only [bil, e3, e4, e5, ez]; ring, g.1, fun c hc k hk => di c hc (bx k hk) (bx c hc),
    fun c hc k hk => di c hc (bx k hk) ⟨s, t, u, er, ez⟩, fun c hc => ?_, fun c hc => ?_, fun c hc => ?_, fun c hc k hk => ?_, fun c hc => ?_⟩
  --> c : ℕ;  hc : c < 4
  --> ⊢ (bil s t fun k => (lph l k 0 - ρ) ^ 2 + (lph l k 1 - z) ^ 2) ≤ lph l c 5 ^ 2 / 4
  · simp only [bil, e1, e2, e3, e4, e5, er, ez]
    linear_combination (A c hc).2.2.1 / 4 + sq_nonneg (lhh l 0 * (s - 1 / 2)) + sq_nonneg (lhh l 1 * (t - 1 / 2))
  --> c : ℕ;  hc : c < 4
  --> ⊢ |cvr (lph l) s t 0 ρ fun x => x 2| + |cvr (lph l) s t 1 z fun x => x 2| + hyp (ρ * P 1 0 - bil s t fun k => vR (lph l k)) (P 2 0 - bil s t fun k => vZ (lph l k)) ≤ lph l c 8
  · rw [c0, c1]
    --> ⊢ |s * (1 - s) * lhh l 0 * ((1 - t) * (lph l 1 2 - lph l 0 2) + t * (lph l 3 2 - lph l 2 2))| + |t * (1 - t) * lhh l 1 * ((1 - s) * (lph l 2 2 - lph l 0 2) + s * (lph l 3 2 - lph l 1 2))| + … ≤ lph l c 8
    exact (add_le_add (add_le_add (edge_ab u h0.le E1.1 E2.1) (edge_ab v k0.le E3.1 E4.1)) (hyp_le x g.2.1)).trans (by linear_combination (A c hc).1)
  --> c : ℕ;  hc : c < 4
  --> ⊢ 2 * (hyp (cvr (lph l) s t 0 ρ vR) (cvr (lph l) s t 0 ρ vZ) + hyp (cvr (lph l) s t 1 z vR) (cvr (lph l) s t 1 z vZ)) ≤ lph l c 9
  · rw [c0, c0, c1, c1]
    exact (mul_le_mul_of_nonneg_left (add_le_add (edge_le (A := lab l 2) u h0.le E1.2.1 E1.2.2 E2.2.2) (edge_le (A := lab l 3) v k0.le E3.2.1 E3.2.2 E4.2.2)) zero_le_two).trans (by linear_combination (A c hc).2.1)
  --> c : ℕ;  hc : c < 4;  k : ℕ;  hk : k < 4
  --> ⊢ lph l k 2 ≤ lph l c 6 ∧ hyp (vR (lph l k)) (vZ (lph l k)) ≤ lph l c 7 ∧ lph l c 10 + lph l k 5 ≤ lph l k 11
  · obtain ⟨a, b, d⟩ := (A c hc).2.2.2 k hk
    --> a : lph l k 2 ≤ lph l c 6;  b : lxr l k ^ 2 + lxz l k ^ 2 ≤ lph l c 7 ^ 2
    --> d : lph l c 10 + lph l k 5 ≤ lph l k 11
    exact ⟨a, hyp_le (nn ((nf c hc).sm 2 (by decide)).1) b, d⟩
  --> c : ℕ;  hc : c < 4
  --> ⊢ 0 ≤ lph l c 2 ∧ 0 < lph l c 10 ∧ 0 ≤ lph l c 12 ∧ lph l c 12 + (√(P 5 0) + LIP * lph l c 11) ^ 2 / 4 ≤ Pw ρ P
  · have h := nf c hc
    --> h : NodeF (dln c l)
    exact ⟨nn (le_trans (by norm_num) h.w), mul_pos (by positivity) h.r1, nn h.cp, g.2.2.2.2 c hc (mul_nonneg (le_trans (by norm_num) F.2.1.2.1) (nn h.rs.le))⟩
end
end

set_option maxHeartbeats 1000000
noncomputable section
open MeasureTheory Finset Filter Topology ComplexConjugate Numerics

lemma psd_use {n o} (h : psd 34 fun i j => mat n o i j) (a c t r : ℝ) (y : ℕ → ℝ) :
    0 ≤ sml n o 0 0 * a ^ 2 + sml n o 1 0 * a * c + sml n o 1 1 * c ^ 2 + sml n o 2 0 * a * t + sml n o 2 1 * c * t + sml n o 2 2 * t ^ 2 +
    (∑ k ∈ range 31, r * y k * (lin n o 0 k * a + lin n o 1 k * c + lin n o 2 k * t + 0.996 * (r * y k)) + r ^ 2 * ∑ a ∈ range 31, ∑ b ∈ range 31, y a * lam n o a b * y b) := by
  obtain ⟨x, x0, x1, x2, x3⟩ : ∃ x : ℕ → ℝ, x 0 = a ∧ x 1 = c ∧ x 2 = t ∧ ∀ k, x (k + 3) = r * y k := ⟨fun | 0 => a | 1 => c | 2 => t | k + 3 => r * y k, rfl, rfl, rfl, fun _ => rfl⟩
  have sp (f : ℕ → ℝ) : ∑ i ∈ range 34, f i = f 0 + f 1 + f 2 + ∑ k ∈ range 31, f (k + 3) := by rw [sum_range_succ', sum_range_succ', sum_range_succ']; /-> ⊢ ∑ k ∈ range 31, f (k + 1 + 1 + 1) + f (0 + 1 + 1) + f (0 + 1) + f 0 = … -/ ring
  have l (k) : ¬k + 3 < 3 := by omega
  have z (i j) (h : i < j) : sml n o i j = 0 := if_pos h
  refine (h x).trans_eq ?_
  --> ⊢ ∑ i ∈ range 34, ∑ j ∈ range 34, x i * (fun i j => mat n o i j) i j * x j = …
  rw [sp]; congr 1
  --> ⊢ ∑ j ∈ range 34, x 0 * (fun i j => mat n o i j) 0 j * x j + ∑ j ∈ range 34, x 1 * (fun i j => mat n o i j) 1 j * x j + ∑ j ∈ range 34, x 2 * (fun i j => mat n o i j) 2 j * x j = …
  · simp only [sp, mat, l, Nat.reduceLT, if_true, if_false, mul_zero, zero_mul, sum_const_zero, x0, x1, x2, z 0 1 one_pos, z 0 2 two_pos, z 1 2 one_lt_two]; /-> ⊢ a * sml n o 0 0 * a + 0 + 0 + 0 + (c * sml n o 1 0 * a + c * sml n o 1 1 * c + 0 + 0) + (t * sml n o 2 0 * a + t * sml n o 2 1 * c + t * sml n o 2 2 * t + 0) = … -/ ring
  --> ⊢ ∑ k ∈ range 31, ∑ j ∈ range 34, x (k + 3) * (fun i j => mat n o i j) (k + 3) j * x j = … + …
  rw [mul_sum, ← sum_add_distrib]
  --> ⊢ … = ∑ x ∈ range 31, (r * y x * (lin n o 0 x * a + lin n o 1 x * c + lin n o 2 x * t + 0.996 * (r * y x)) + r ^ 2 * ∑ b ∈ range 31, y x * lam n o x b * y b)
  refine sum_congr rfl fun k hk => ?_
  --> k : ℕ;  hk : k ∈ range 31
  --> ⊢ … = r * y k * (lin n o 0 k * a + lin n o 1 k * c + lin n o 2 k * t + 0.996 * (r * y k)) + r ^ 2 * ∑ b ∈ range 31, y k * lam n o k b * y b
  have e (j) : r * y k * ((if k = j then 0.996 else 0) + lam n o k j) * (r * y j) = (if k = j then 0.996 * (r * y k) * (r * y j) else 0) + r ^ 2 * (y k * lam n o k j * y j) := by split_ifs <;> ring
  simp only [sp, mat, l, Nat.reduceLT, if_true, if_false, x0, x1, x2, x3, Nat.add_sub_cancel, add_left_inj, e, sum_add_distrib, sum_ite_eq, hk, ← mul_sum]; /-> ⊢ r * y k * lin n o 0 k * a + r * y k * lin n o 1 k * c + r * y k * lin n o 2 k * t + (0.996 * (r * y k) * (r * y k) + r ^ 2 * ∑ i ∈ range 31, y k * lam n o k i * y i) = … + r ^ 2 * ∑ i ∈ range 31, y k * lam n o k i * y i -/ ring
def FX (a b c t : ℝ) (X : ℂ) (g0 g1 g2 g3 : ℝ) : ℝ := X.re * (2 * t * (g0 * a + g1 * c) + t ^ 2 * g3) + X.im * (2 * t * g2 * b)
def FN (n : ℕ) (a b c t : ℝ) (X : ℂ) (k : ℕ) : ℝ := FX a b c t X (nga n k 0) (nga n k 1) (nga n k 2) (nga n k 3) - t ^ 2 * (X.re ^ 2 + X.im ^ 2) / 250
lemma node_le {n} (h : ∀ o < 2, psd 34 fun i j => mat n o i j) (a b c t : ℝ) (X : ℕ → ℂ) : t ^ 2 * QQ n (lev n) X ≤ NF n a b c t + ∑ k ∈ range 31, FN n a b c t (X k) k := by
  have p := psd_use (h 0 two_pos) a c t t fun k => (X k).re + jas n 1 k
  --> p : 0 ≤ sml n 0 0 0 * a ^ 2 + sml n 0 1 0 * a * c + sml n 0 1 1 * c ^ 2 + sml n 0 2 0 * a * t + sml n 0 2 1 * c * t + sml n 0 2 2 * t ^ 2 + (∑ k ∈ range 31, t * ((X k).re + jas n 1 k) * (lin n 0 0 k * a + lin n 0 1 k * c + lin n 0 2 k * t + 0.996 * (t * ((X k).re + jas n 1 k))) + t ^ 2 * ∑ a ∈ range 31, ∑ b ∈ range 31, ((X a).re + jas n 1 a) * lam n 0 a b * ((X b).re + jas n 1 b))
  have q := psd_use (h 1 one_lt_two) b 0 0 t fun k => (X k).im
  --> q : 0 ≤ sml n 1 0 0 * b ^ 2 + sml n 1 1 0 * b * 0 + sml n 1 1 1 * 0 ^ 2 + sml n 1 2 0 * b * 0 + sml n 1 2 1 * 0 * 0 + sml n 1 2 2 * 0 ^ 2 + (∑ k ∈ range 31, t * (X k).im * (lin n 1 0 k * b + lin n 1 1 k * 0 + lin n 1 2 k * 0 + 0.996 * (t * (X k).im)) + t ^ 2 * ∑ a ∈ range 31, ∑ b ∈ range 31, (X a).im * lam n 1 a b * (X b).im)
  have e : ∑ k ∈ range 31, FN n a b c t (X k) k =
      ∑ k ∈ range 31, t * ((X k).re + jas n 1 k) * (lin n 0 0 k * a + lin n 0 1 k * c + lin n 0 2 k * t + 0.996 * (t * ((X k).re + jas n 1 k))) +
      ∑ k ∈ range 31, t * (X k).im * (lin n 1 0 k * b + lin n 1 1 k * 0 + lin n 1 2 k * 0 + 0.996 * (t * (X k).im)) -
      2 * a * t * ∑ k ∈ range 31, nga n k 0 * jas n 1 k - 2 * c * t * ∑ k ∈ range 31, nga n k 1 * jas n 1 k -
      t ^ 2 * ∑ k ∈ range 31, (nga n k 3 - jas n 0 k + 0.004 * jas n 1 k) * jas n 1 k + t ^ 2 * ∑ k ∈ range 31, jas n 0 k * (X k).re +
      t ^ 2 * ∑ k ∈ range 31, (10 * jas n 1 k * ((X k).re + jas n 1 k) - (((X k).re + jas n 1 k) ^ 2 + (X k).im ^ 2)) := by
    simp only [mul_sum, ← sum_add_distrib, ← sum_sub_distrib]
    exact sum_congr rfl fun k _ => by norm_num only [FN, FX, lin, if_true, if_false]; /-> k : ℕ;  x✝ : k ∈ range 31  ⊢ (long) -/ ring
  simp only [sml, Nat.reduceLT, Nat.reduceEqDiff, Nat.reduceAdd, one_ne_zero, lt_self_iff_false, if_true, if_false] at p q
  --> p : 0 ≤ nva n 0 * a ^ 2 + -2 * nva n 2 * a * c + nva n 1 * c ^ 2 + 2 * (nva n 4 - ∑ k ∈ range 31, nga n k 0 * jas n 1 k) * a * t + 2 * (nva n 5 - ∑ k ∈ range 31, nga n k 1 * jas n 1 k) * c * t + (nva n 6 - 4 ^ lev n * vmn n - ∑ k ∈ range 31, (nga n k 3 - jas n 0 k + 4e-3 * jas n 1 k) * jas n 1 k) * t ^ 2 + …
  --> q : 0 ≤ nva n 3 * b ^ 2 + ↑0 * b * 0 + ↑1 * 0 ^ 2 + ↑0 * b * 0 + ↑0 * 0 * 0 + ↑1 * 0 ^ 2 + …
  rw [e]; simp only [QQ, NF, sum_add_distrib]
  linear_combination p + q
lemma err_le {u v : ℝ} (hu : 0 < u) (hv : 0 < v) (a b c t : ℝ) (X : ℂ) (E0 E1 E2 E3 : ℝ) : 0 ≤ FX a b c t X E0 E1 E2 E3 + t ^ 2 * (X.re ^ 2 + X.im ^ 2) / 250 +
    ((E0 ^ 2 + E1 ^ 2 + E2 ^ 2) / u + E3 ^ 2 / v) * (500 * u * (a ^ 2 + b ^ 2 + c ^ 2) + 125 * v * t ^ 2) :=
  calc (0 : ℝ) ≤ ((t * X.re + 500 * (E0 * a + E1 * c)) ^ 2 + (t * X.re + 250 * t * E3) ^ 2 + (t * X.im + 500 * E2 * b) ^ 2 + (t * X.im) ^ 2) / 500 +
      500 * ((E0 * c - E1 * a) ^ 2 + (E0 ^ 2 + E1 ^ 2) * b ^ 2 + E2 ^ 2 * (a ^ 2 + c ^ 2)) + (E0 ^ 2 + E1 ^ 2 + E2 ^ 2) / u * (125 * v * t ^ 2) +
      E3 ^ 2 / v * (500 * u * (a ^ 2 + b ^ 2 + c ^ 2)) := by positivity
    _ = _ := by unfold FX; field_simp; ring
def FG (a b c t : ℝ) (X : ℂ) (m : ℕ) (ρ : ℝ) (P : ℕ → ℕ → ℝ) : ℝ := FX a b c t X (Pg0 m ρ P) (Pg1 m ρ P) (Pg2 m ρ P) (Pg3 m ρ P)
lemma bil_sum' (s t : ℝ) (S : Finset ℕ) (f : ℕ → ℕ → ℝ) : bil s t (fun c => ∑ k ∈ S, f c k) = ∑ k ∈ S, bil s t fun c => f c k := by simp only [bil, sum_add_distrib, mul_sum]

lemma far_AA {d : Space} (h : 128 ≤ ‖d‖) : ∑ c, ch c * AA (‖d‖ ^ 2) ((33 / 200 * ‖d‖ ^ 2) • d) (d - Rn c) ≤ 0.835 * ‖d‖ + 0.156 := by
  have R0 : 0 < ‖d‖ := by linarith
  have X : ‖(33 / 200 * ‖d‖ ^ 2) • d‖ = 33 / 200 * ‖d‖ ^ 3 := by rw [norm_smul, Real.norm_of_nonneg (by positivity)]; /-> ⊢ 33 / 200 * ‖d‖ ^ 2 * ‖d‖ = 33 / 200 * ‖d‖ ^ 3 -/ ring
  have A : AA (‖d‖ ^ 2) ((33 / 200 * ‖d‖ ^ 2) • d) d = 167 / 200 * ‖d‖ := by rw [AA, real_inner_smul_right, real_inner_self_eq_norm_sq]; field_simp; /-> ⊢ 200 - 33 = 167 -/ norm_num
  generalize (33 / 200 * ‖d‖ ^ 2) • d = η at *
  --> η : Space;  X : ‖η‖ = 33 / 200 * ‖d‖ ^ 3;  A : AA (‖d‖ ^ 2) η d = 167 / 200 * ‖d‖
  --> ⊢ ∑ c, ch c * AA (‖d‖ ^ 2) η (d - Rn c) ≤ 0.835 * ‖d‖ + 0.156
  have V : |cv d (‖d‖ ^ 2) η 2| ≤ 133 / 100 := (PiLp.norm_apply_le (cv d (‖d‖ ^ 2) η) 2).trans ((cv_le _ _ _).trans_eq (by rw [X, abs_of_pos (by positivity)]; field_simp; /-> ⊢ (200 + 2 * 33) * 100 = 200 * 133 -/ norm_num))
  have K : ‖d‖ ^ 2 * (61 / 64 * ‖d‖)⁻¹ ^ 3 + 3 * (33 / 200 * ‖d‖ ^ 3) * (61 / 64 * ‖d‖)⁻¹ ^ 4 ≤ 11 / 800 := by field_simp; /-> ⊢ 64 ^ 3 * (61 * 200 + 64 * 3 * 33) * 800 ≤ ‖d‖ * 61 ^ 4 * 200 * 11 -/ linarith
  have T (c) : AA (‖d‖ ^ 2) η (d - Rn c) ≤ 167 / 200 * ‖d‖ + cv d (‖d‖ ^ 2) η 2 * Rz c + 11 / 800 * Rz c ^ 2 := by
    have T := AA_taylor (d := d) (δ := -Rn c) (m := 61 / 64 * ‖d‖) (by positivity) (by linarith) (by rw [← sub_eq_add_neg]; linarith [norm_sub_norm_le d (Rn c), Rn_le c]) (sq_nonneg ‖d‖) le_rfl X.le
    --> T : AA (‖d‖ ^ 2) η (d + -Rn c) ≤ AA (‖d‖ ^ 2) η d - inner ℝ (cv d (‖d‖ ^ 2) η) (-Rn c) + (‖d‖ ^ 2 * (61 / 64 * ‖d‖)⁻¹ ^ 3 + 3 * (33 / 200 * ‖d‖ ^ 3) * (61 / 64 * ‖d‖)⁻¹ ^ 4) * ‖-Rn c‖ ^ 2
    have I (v : Space) : inner ℝ v (Rn c) = v 2 * Rz c := by rw [inn3]; /-> ⊢ v.ofLp 0 * (Rn c).ofLp 0 + v.ofLp 1 * (Rn c).ofLp 1 + v.ofLp 2 * (Rn c).ofLp 2 = v.ofLp 2 * Rz c -/ simp [Rn]
    rw [← sub_eq_add_neg, A, inner_neg_right, norm_neg, ← real_inner_self_eq_norm_sq (Rn c), I, I, show Rn c 2 = Rz c from rfl] at T
    --> T : AA (‖d‖ ^ 2) η (d - Rn c) ≤ 167 / 200 * ‖d‖ - -((cv d (‖d‖ ^ 2) η).ofLp 2 * Rz c) + … * (Rz c * Rz c)
    linear_combination T + Rz c ^ 2 * K
  refine (sum_le_sum fun c _ => mul_le_mul_of_nonneg_left (T c) (ch_nn c)).trans ?_
  --> ⊢ ∑ i, ch i * (167 / 200 * ‖d‖ + (cv d (‖d‖ ^ 2) η).ofLp 2 * Rz i + 11 / 800 * Rz i ^ 2) ≤ 0.835 * ‖d‖ + 0.156
  simp only [Fin.sum_univ_four, ch, Rz, Matrix.cons_val]; /-> ⊢ 4 / 9 * (167 / 200 * ‖d‖ + (cv d (‖d‖ ^ 2) η).ofLp 2 * 2.266 + 11 / 800 * 2.266 ^ 2) + 3 / 9 * (167 / 200 * ‖d‖ + (cv d (‖d‖ ^ 2) η).ofLp 2 * -2.683 + 11 / 800 * (-2.683) ^ 2) + 1 / 9 * (167 / 200 * ‖d‖ + (cv d (‖d‖ ^ 2) η).ofLp 2 * -5.932 + 11 / 800 * (-5.932) ^ 2) + 1 / 9 * (167 / 200 * ‖d‖ + (cv d (‖d‖ ^ 2) η).ofLp 2 * 4.916 + 11 / 800 * 4.916 ^ 2) ≤ 0.835 * ‖d‖ + 0.156 -/ linarith [(abs_le.1 V).1]
lemma hyp_cs (a b c d : ℝ) : a * c + b * d ≤ hyp a b * hyp c d :=
  le_of_sq_le_sq (by rw [mul_pow, hyp_sq, hyp_sq]; linear_combination sq_nonneg (a * d - b * c)) (mul_nonneg (hyp_nn _ _) (hyp_nn _ _))
lemma ring_QQ {n} (h : NodeF n) (l : lev n = 3) (E X) : QQ n E X ≤ -KAP * hyp (sc (4 ^ E) (nod n) 0) (sc (4 ^ E) (nod n) 1) := by
  have j (t k) : jas n t k = 0 := by simp [jas, nja, l, rlv0]
  have r := (it1.1 (h.rg.resolve_left (by omega))).2.2
  --> r : vmn n + KAP * hyp (nod n 0) (nod n 1) ≤ 0
  simp only [QQ, lam, j, mul_zero, zero_mul, add_zero, sum_const_zero, zero_sub, sum_neg_distrib, sc_all]
  --> ⊢ 4 ^ E * vmn n + -∑ x ∈ range 31, ((X x).re ^ 2 + (X x).im ^ 2) - 0 ≤ -KAP * hyp (4 ^ E * nod n 0) (4 ^ E * nod n 1)
  rw [hyp_mul (by positivity)]
  --> ⊢ 4 ^ E * vmn n + -∑ x ∈ range 31, ((X x).re ^ 2 + (X x).im ^ 2) - 0 ≤ -KAP * (4 ^ E * hyp (nod n 0) (nod n 1))
  linear_combination 4 ^ E * r + (by positivity : 0 ≤ ∑ k ∈ range 31, ((X k).re ^ 2 + (X k).im ^ 2))

section
variable {F G : ℕ → ℝ × ℝ → ℝ} {l g : ℕ} {ρ z Z : ℝ}
lemma Outs.sq (o : Outs ρ z) : 16384 ≤ ρ ^ 2 + z ^ 2 := by rcases o with o | o <;> nlinarith [sq_abs z, sq_nonneg z, sq_nonneg ρ]
lemma Outs.mul (o : Outs ρ z) (g : ℕ) : Outs (4 ^ g * ρ) (4 ^ g * z) := by
  have k : (1 : ℝ) ≤ 4 ^ g := one_le_pow₀ (by norm_num)
  rw [Outs, abs_mul, abs_of_pos (one_pos.trans_le k)]
  --> ⊢ 128 ≤ 4 ^ g * ρ ∨ 128 ≤ 4 ^ g * |z|
  exact Or.imp (fun _ => by nlinarith) (fun _ => by nlinarith) o
def Far (ρ z : ℝ) (P : ℕ → ℕ → ℝ) : Prop := Pw ρ P = ρ ^ 2 + z ^ 2 ∧ P 1 0 = 33 / 200 * (ρ ^ 2 + z ^ 2) ∧ P 2 0 = 33 / 200 * (ρ ^ 2 + z ^ 2) * z ∧ P 5 0 = 1.05 * (ρ ^ 2 + z ^ 2) ∧
  P 5 1 = 1.05 ∧ P 5 2 = 2.1 * z ∧ Pvr ρ P = 0 ∧ Pvz ρ P = 0 ∧ PdJ ρ P = -0.2625 ∧
  ∀ a b c, QM ρ P a b c = (ρ ^ 2 + z ^ 2) / 200 * (a ^ 2 + b ^ 2 + c ^ 2) + 0.33 * ((ρ * c - z * a) ^ 2 + (ρ ^ 2 + z ^ 2) * b ^ 2)
variable (H : Fld F G)
include H
lemma Fld.out (o : Outs ρ z) : Far ρ z (jet F (ρ * ρ, z)) ∧ ∀ a b c t X m k, FG a b c t X m ρ (fun f => jet G (ρ * ρ, z) (k + f)) = 0 := by
  have t := H.tail (s := ρ * ρ) (z := z) (Or.imp_left (fun _ => by nlinarith) o)
  --> t : ∀ d < 3, ∀ (f : ℕ), jet F (ρ * ρ, z) f d = tlt f (d % 2) (d / 2) (ρ * ρ) z ∧ jet G (ρ * ρ, z) f d = 0
  simp only [Far, QM, Prr, Pzz, Prz, Ppp, Pw, Pvr, Pvz, PdJ, FG, FX, Pg0, Pg1, Pg2, Pg3, t 0 (by decide), t 1 (by decide), t 2 (by decide)]
  simp only [tlt, tla, tlb, tlc, tld, Nat.reduceMod, Nat.reduceDiv, Nat.reduceEqDiff, one_ne_zero, zero_ne_one, if_true, if_false]
  and_intros <;> intros <;> ring
lemma Fld.g2 (h : LocL l g ρ z) {r x : ℝ} (er : r = 4 ^ g * ρ) (ex : x = 4 ^ g * z) : G2 LIP (fun c => sc (4 ^ (g + lev (dln c l))) (nod (dln c l))) (SS l 0 ρ) (SS l 1 z) r x
    (Pw r (jet F (r * r, x))) (r * jet F (r * r, x) 1 0) (jet F (r * r, x) 2 0) √(jet F (r * r, x) 5 0) := by
  have k : (0 : ℝ) < 4 ^ g := by positivity
  obtain ⟨a, b, c, d⟩ : Pw r (jet F (r * r, x)) = (4 ^ g) ^ 2 * Pw ρ (jet F (ρ * ρ, z)) ∧ r * jet F (r * r, x) 1 0 = (4 ^ g) ^ 3 * (ρ * jet F (ρ * ρ, z) 1 0) ∧
      jet F (r * r, x) 2 0 = (4 ^ g) ^ 3 * jet F (ρ * ρ, z) 2 0 ∧ jet F (r * r, x) 5 0 = (4 ^ g) ^ 2 * jet F (ρ * ρ, z) 5 0 := by
    subst er ex
    --> ⊢ Pw (4 ^ g * ρ) (jet F (4 ^ g * ρ * (4 ^ g * ρ), 4 ^ g * z)) = … ∧ 4 ^ g * ρ * jet F (4 ^ g * ρ * (4 ^ g * ρ), 4 ^ g * z) 1 0 = … ∧ jet F (4 ^ g * ρ * (4 ^ g * ρ), 4 ^ g * z) 2 0 = (4 ^ g) ^ 3 * jet F (ρ * ρ, z) 2 0 ∧ jet F (4 ^ g * ρ * (4 ^ g * ρ), 4 ^ g * z) 5 0 = (4 ^ g) ^ 2 * jet F (ρ * ρ, z) 5 0
    rcases h.2.2 with ⟨-, rfl⟩ | ⟨-, o⟩; /-> h : LocL l 0 ρ z;  k : 0 < 4 ^ 0  ⊢ Pw (4 ^ 0 * ρ) (jet F (4 ^ 0 * ρ * (4 ^ 0 * ρ), 4 ^ 0 * z)) = (4 ^ 0) ^ 2 * Pw ρ (jet F (ρ * ρ, z)) ∧ 4 ^ 0 * ρ * jet F (4 ^ 0 * ρ * (4 ^ 0 * ρ), 4 ^ 0 * z) 1 0 = (4 ^ 0) ^ 3 * (ρ * jet F (ρ * ρ, z) 1 0) ∧ jet F (4 ^ 0 * ρ * (4 ^ 0 * ρ), 4 ^ 0 * z) 2 0 = (4 ^ 0) ^ 3 * jet F (ρ * ρ, z) 2 0 ∧ jet F (4 ^ 0 * ρ * (4 ^ 0 * ρ), 4 ^ 0 * z) 5 0 = (4 ^ 0) ^ 2 * jet F (ρ * ρ, z) 5 0 -/ simp
    --> o : Outs ρ z
    have a := (H.out o).1
    --> a : Far ρ z (jet F (ρ * ρ, z))
    have b := (H.out (o.mul g)).1
    --> b : Far (4 ^ g * ρ) (4 ^ g * z) (jet F (4 ^ g * ρ * (4 ^ g * ρ), 4 ^ g * z))
    unfold Far at a b; simp only [a, b]; /-> ⊢ (4 ^ g * ρ) ^ 2 + (4 ^ g * z) ^ 2 = (4 ^ g) ^ 2 * (ρ ^ 2 + z ^ 2) ∧ 4 ^ g * ρ * (33 / 200 * ((4 ^ g * ρ) ^ 2 + (4 ^ g * z) ^ 2)) = (4 ^ g) ^ 3 * (ρ * (33 / 200 * (ρ ^ 2 + z ^ 2))) ∧ 33 / 200 * ((4 ^ g * ρ) ^ 2 + (4 ^ g * z) ^ 2) * (4 ^ g * z) = (4 ^ g) ^ 3 * (33 / 200 * (ρ ^ 2 + z ^ 2) * z) ∧ 1.05 * ((4 ^ g * ρ) ^ 2 + (4 ^ g * z) ^ 2) = (4 ^ g) ^ 2 * (1.05 * (ρ ^ 2 + z ^ 2)) -/ and_intros <;> ring
  rw [a, b, c, d, Real.sqrt_mul (sq_nonneg _), Real.sqrt_sq k.le, er, ex]
  --> ⊢ G2 LIP … (SS l 0 ρ) (SS l 1 z) (4 ^ g * ρ) (4 ^ g * z) ((4 ^ g) ^ 2 * Pw ρ (jet F (ρ * ρ, z))) ((4 ^ g) ^ 3 * (ρ * jet F (ρ * ρ, z) 1 0)) ((4 ^ g) ^ 3 * jet F (ρ * ρ, z) 2 0) (4 ^ g * √(jet F (ρ * ρ, z) 5 0))
  simp only [pow_add _ g, ← sc_sc]
  --> ⊢ G2 LIP (fun c => sc (4 ^ g) (sc (4 ^ lev (dln c l)) (nod (dln c l)))) (SS l 0 ρ) (SS l 1 z) (4 ^ g * ρ) (4 ^ g * z) … … … (4 ^ g * √(jet F (ρ * ρ, z) 5 0))
  exact (leaf_g2 H.fa h.1 h.2.1 (H.main h.1 h.2.1).1).scale k
lemma Fld.inner (hl : l < NL) (i : InL l ρ z) (r : lrg l = 0) (Z0 : 0 ≤ Z) (Z1 : Z ≤ ZZ) (a b c t : ℝ) (X : ℕ → ℂ) :
    bil (SS l 0 ρ) (SS l 1 z) (fun k => t ^ 2 * QQ (dln k l) (lev (dln k l)) X) ≤
    OB Z ρ z (jet F (ρ * ρ, z)) a b c t + ∑ k ∈ range 31, FG a b c t (X k) (Numerics.mod k) ρ fun f => jet G (ρ * ρ, z) (3 * k + f) := by
  obtain ⟨n, t0, t1⟩ := leaf_of H.fa hl
  --> n : ∀ c < 4, dln c l < NN ∧ (lev (dln c l) < 3 ∧ lrg l = 0 ∨ lev (dln c l) = 3 ∧ lrg l = 1)
  --> t0 : 0 < tau 0 l;  t1 : 0 < tau 1 l
  obtain ⟨ge, o⟩ := H.main hl i
  --> ge : Geo l (SS l 0 ρ) (SS l 1 z) ρ (jet F (ρ * ρ, z))
  --> o : lrg l = 1 ∨ OneB l (SS l 0 ρ) (SS l 1 z) ρ z (jet F (ρ * ρ, z))
  have O := o.resolve_left (by omega) H.fa.2.1.2.2.1 Z Z0 Z1 a b c t
  --> O : (bil (SS l 0 ρ) (SS l 1 z) fun k => NF (dln k l) a b c t) + (500 * tau 0 l * (a ^ 2 + b ^ 2 + c ^ 2) + 125 * tau 1 l * t ^ 2) ≤ OB Z ρ z (jet F (ρ * ρ, z)) a b c t
  have E := H.gam hl i r
  --> E : (∑ k ∈ range 31, GErr l k (mod k) (SS l 0 ρ) (SS l 1 z) ρ fun f => jet G (ρ * ρ, z) (3 * k + f)) ≤ 1
  refine ((leaf_g2 H.fa hl i ge).u.le fun k hk => node_le ((H.fa.2.2.2.2.2.2.2.2.1 _ (n k hk).1).resolve_left (by have := (n k hk).2; omega)) a b c t X).trans ?_
  --> ⊢ (bil (SS l 0 ρ) (SS l 1 z) fun k => NF (dln k l) a b c t + ∑ k_1 ∈ range 31, FN (dln k l) a b c t (X k_1) k_1) ≤ …
  rw [bil_add, bil_sum']
  --> ⊢ ((bil (SS l 0 ρ) (SS l 1 z) fun k => NF (dln k l) a b c t) + ∑ k ∈ range 31, bil (SS l 0 ρ) (SS l 1 z) fun c_1 => FN (dln c_1 l) a b c t (X k) k) ≤ …
  generalize SS l 0 ρ = s1 at *; generalize SS l 1 z = s2 at *
  --> s1 s2 : ℝ;  ge : Geo l s1 s2 ρ (jet F (ρ * ρ, z))
  --> o : lrg l = 1 ∨ OneB l s1 s2 ρ z (jet F (ρ * ρ, z))
  --> O : (bil s1 s2 fun k => NF (dln k l) a b c t) + … ≤ OB Z ρ z (jet F (ρ * ρ, z)) a b c t
  --> E : (∑ k ∈ range 31, GErr l k (mod k) s1 s2 ρ fun f => jet G (ρ * ρ, z) (3 * k + f)) ≤ 1
  --> ⊢ ((bil s1 s2 fun k => NF (dln k l) a b c t) + ∑ k ∈ range 31, bil s1 s2 …) ≤ …
  have B (k m P) : (bil s1 s2 fun j => FN (dln j l) a b c t (X k) k) ≤ FG a b c t (X k) m ρ P + GErr l k m s1 s2 ρ P * (500 * tau 0 l * (a ^ 2 + b ^ 2 + c ^ 2) + 125 * tau 1 l * t ^ 2) := by
    have := err_le t0 t1 a b c t (X k) (Pg0 m ρ P - bil s1 s2 fun c => nga (dln c l) k 0) (Pg1 m ρ P - bil s1 s2 fun c => nga (dln c l) k 1)
      (Pg2 m ρ P - bil s1 s2 fun c => nga (dln c l) k 2) (Pg3 m ρ P - bil s1 s2 fun c => nga (dln c l) k 3)
    change 0 ≤ _ + GErr l k m s1 s2 ρ P * _ at this
    --> this : 0 ≤ FX a b c t (X k) (Pg0 m ρ P - bil s1 s2 fun c => nga (dln c l) k 0) (Pg1 m ρ P - bil s1 s2 fun c => nga (dln c l) k 1) (Pg2 m ρ P - bil s1 s2 fun c => nga (dln c l) k 2) (Pg3 m ρ P - bil s1 s2 fun c => nga (dln c l) k 3) + t ^ 2 * ((X k).re ^ 2 + (X k).im ^ 2) / 250 + GErr l k m s1 s2 ρ P * (500 * tau 0 l * (a ^ 2 + b ^ 2 + c ^ 2) + 125 * tau 1 l * t ^ 2)
    simp only [FN, FG, FX, bil] at this ⊢; linear_combination this
  have S := sum_le_sum (s := range 31) fun k _ => B k (Numerics.mod k) fun f => jet G (ρ * ρ, z) (3 * k + f)
  --> S : (∑ i ∈ range 31, bil s1 s2 fun j => FN (dln j l) a b c t (X i) i) ≤ ∑ i ∈ range 31, ((FG a b c t (X i) (mod i) ρ fun f => jet G (ρ * ρ, z) (3 * i + f)) + (GErr l i (mod i) s1 s2 ρ fun f => jet G (ρ * ρ, z) (3 * i + f)) * (500 * tau 0 l * (a ^ 2 + b ^ 2 + c ^ 2) + 125 * tau 1 l * t ^ 2))
  rw [sum_add_distrib, ← sum_mul] at S
  --> S : … ≤ (∑ x ∈ range 31, FG a b c t (X x) (mod x) ρ fun f => jet G (ρ * ρ, z) (3 * x + f)) + (∑ i ∈ range 31, GErr l i (mod i) s1 s2 ρ …) * …
  linear_combination O + S + (500 * tau 0 l * (a ^ 2 + b ^ 2 + c ^ 2) + 125 * tau 1 l * t ^ 2) * E
lemma Fld.outer (o : Outs ρ z) (Z0 : 0 ≤ Z) (Z1 : Z ≤ ZZ) (a b c t : ℝ) : t ^ 2 * (-KAP * hyp ρ z) ≤ OB Z ρ z (jet F (ρ * ρ, z)) a b c t := by
  obtain ⟨-, -, h0, h1, k⟩ := H.fa.2.1
  --> h0 : 0 ≤ HAR;  h1 : HAR ≤ 1e-2;  k : 0.835 * ZZ + (0.156 * ZZ + 0.2625) / 128 ≤ KAP
  have R : 128 ≤ hyp ρ z := Real.le_sqrt_of_sq_le (by linarith [o.sq])
  have f := (H.out o).1; unfold Far at f
  have p : Ph 1 := by simp [Ph]
  have N : NU ρ z (jet F (ρ * ρ, z)) ≤ 0.835 * hyp ρ z + 0.156 := by
    have A := far_AA (R.trans (p.norm ρ z).ge)
    --> A : ∑ c, ch c * AA (‖emb 1 ρ z‖ ^ 2) ((33 / 200 * ‖emb 1 ρ z‖ ^ 2) • emb 1 ρ z) (emb 1 ρ z - Rn c) ≤ 0.835 * ‖emb 1 ρ z‖ + 0.156
    have e (k : ℝ) : k • emb 1 ρ z = emb 1 (ρ * k) (k * z) := by ext i; /-> i : Fin 3  ⊢ (k • emb 1 ρ z).ofLp i = (emb 1 (ρ * k) (k * z)).ofLp i -/ fin_cases i <;> simp [emb, mul_comm]
    rw [p.norm, hyp_sq, e] at A
    --> A : ∑ c, ch c * AA (ρ ^ 2 + z ^ 2) (emb 1 (ρ * (33 / 200 * (ρ ^ 2 + z ^ 2))) (33 / 200 * (ρ ^ 2 + z ^ 2) * z)) (emb 1 ρ z - Rn c) ≤ 0.835 * hyp ρ z + 0.156
    refine le_trans (sum_le_sum fun c _ => mul_le_mul_of_nonneg_left ?_ (ch_nn c)) A
    --> c : Fin 4;  x✝ : c ∈ univ
    --> ⊢ nuc ρ (z - Rz c) (Pw ρ (jet F (ρ * ρ, z))) (ρ * jet F (ρ * ρ, z) 1 0) (jet F (ρ * ρ, z) 2 0) ≤ AA (ρ ^ 2 + z ^ 2) (emb 1 (ρ * (33 / 200 * (ρ ^ 2 + z ^ 2))) (33 / 200 * (ρ ^ 2 + z ^ 2) * z)) (emb 1 ρ z - Rn c)
    simp only [← p.nuc, f]; /-> ⊢ … - HAR * ‖emb 1 ρ z - Rn c‖⁻¹ ^ 2 ≤ AA (ρ ^ 2 + z ^ 2) (emb 1 (ρ * (33 / 200 * (ρ ^ 2 + z ^ 2))) (33 / 200 * (ρ ^ 2 + z ^ 2) * z)) (emb 1 ρ z - Rn c) -/ exact sub_le_self _ (by positivity)
  have Z2 := Z0.trans Z1
  --> Z2 : 0 ≤ ZZ
  have R0 := hyp_nn ρ z
  --> R0 : 0 ≤ hyp ρ z
  have S : Z * NU ρ z (jet F (ρ * ρ, z)) + 0.2625 ≤ KAP * hyp ρ z := by linear_combination Z * N + (0.835 * hyp ρ z + 0.156) * Z1 + hyp ρ z * k + (0.156 * ZZ + 0.2625) / 128 * R
  have T : 360 * HAR ≤ (ρ ^ 2 + z ^ 2) / 200 := by linarith only [h1, o.sq]
  simp only [OB, f]
  --> ⊢ t ^ 2 * (-KAP * hyp ρ z) ≤ (ρ ^ 2 + z ^ 2) / 200 * (a ^ 2 + b ^ 2 + c ^ 2) + 0.33 * ((ρ * c - z * a) ^ 2 + (ρ ^ 2 + z ^ 2) * b ^ 2) - 360 * HAR * (a ^ 2 + b ^ 2 + c ^ 2) + 2 * t * (0 * a + 0 * c) + t ^ 2 * (-0.2625 - Z * NU ρ z (jet F (ρ * ρ, z)))
  linear_combination t ^ 2 * S + (a ^ 2 + b ^ 2 + c ^ 2) * T + (by positivity : 0 ≤ 0.33 * ((ρ * c - z * a) ^ 2 + (ρ ^ 2 + z ^ 2) * b ^ 2))
lemma Fld.one (h : LocL l g ρ z) {r x : ℝ} (er : r = 4 ^ g * ρ) (ex : x = 4 ^ g * z) (Z0 : 0 ≤ Z) (Z1 : Z ≤ ZZ) (a b c t : ℝ) (X : ℕ → ℂ) :
    bil (SS l 0 ρ) (SS l 1 z) (fun k => t ^ 2 * QQ (dln k l) (g + lev (dln k l)) X) ≤
    OB Z r x (jet F (r * r, x)) a b c t + ∑ k ∈ range 31, FG a b c t (X k) (Numerics.mod k) r fun f => jet G (r * r, x) (3 * k + f) := by
  rcases h.2.2 with ⟨e, rfl⟩ | ⟨e, o⟩
  --> e : lrg l = 0;  h : LocL l 0 ρ z;  er : r = 4 ^ 0 * ρ;  ex : x = 4 ^ 0 * z
  --> ⊢ (bil (SS l 0 ρ) (SS l 1 z) fun k => t ^ 2 * QQ (dln k l) (0 + lev (dln k l)) X) ≤ …
  · simp only [er, ex, pow_zero, one_mul, zero_add]; /-> ⊢ (bil (SS l 0 ρ) (SS l 1 z) fun k => t ^ 2 * QQ (dln k l) (lev (dln k l)) X) ≤ OB Z ρ z (jet F (ρ * ρ, z)) a b c t + ∑ x ∈ range 31, FG a b c t (X x) (mod x) ρ fun f => jet G (ρ * ρ, z) (3 * x + f) -/ exact H.inner h.1 h.2.1 e Z0 Z1 a b c t X
  --> e : lrg l = 1;  o : Outs ρ z
  have o : Outs r x := by rw [er, ex]; /-> ⊢ Outs (4 ^ g * ρ) (4 ^ g * z) -/ exact o.mul g
  have q := H.g2 h er ex
  --> q : G2 LIP (fun c => sc (4 ^ (g + lev (dln c l))) (nod (dln c l))) (SS l 0 ρ) (SS l 1 z) r x (Pw r (jet F (r * r, x))) (r * jet F (r * r, x) 1 0) (jet F (r * r, x) 2 0) √(jet F (r * r, x) 5 0)
  have K : 0 ≤ KAP := by linarith only [H.fa.2.1.2.2.2.2, Z0, Z1]
  have n := (leaf_of H.fa h.1).1
  --> n : ∀ c < 4, dln c l < NN ∧ (lev (dln c l) < 3 ∧ lrg l = 0 ∨ lev (dln c l) = 3 ∧ lrg l = 1)
  simp only [(H.out o).2, sum_const_zero, add_zero]
  --> ⊢ … ≤ OB Z r x (jet F (r * r, x)) a b c t
  refine le_trans ?_ (H.outer o Z0 Z1 a b c t)
  --> ⊢ (bil (SS l 0 ρ) (SS l 1 z) fun k => t ^ 2 * QQ (dln k l) (g + lev (dln k l)) X) ≤ t ^ 2 * (-KAP * hyp r x)
  rw [bil_mul]
  --> ⊢ (t ^ 2 * bil (SS l 0 ρ) (SS l 1 z) fun k => QQ (dln k l) (g + lev (dln k l)) X) ≤ t ^ 2 * (-KAP * hyp r x)
  refine mul_le_mul_of_nonneg_left ((q.u.le fun k hk => ring_QQ (H.fa.node (n k hk).1) (by have := (n k hk).2; omega) _ X).trans ?_) (sq_nonneg t)
  --> ⊢ (bil (SS l 0 ρ) (SS l 1 z) fun k => -KAP * hyp (sc (4 ^ (g + lev (dln k l))) (nod (dln k l)) 0) (sc (4 ^ (g + lev (dln k l))) (nod (dln k l)) 1)) ≤ -KAP * hyp r x
  rw [bil_mul]
  --> ⊢ (-KAP * bil (SS l 0 ρ) (SS l 1 z) fun k => …) ≤ -KAP * hyp r x
  have C := q.u.le fun k _ => hyp_cs r x (sc (4 ^ (g + lev (dln k l))) (nod (dln k l)) 0) (sc (4 ^ (g + lev (dln k l))) (nod (dln k l)) 1)
  --> C : (bil (SS l 0 ρ) (SS l 1 z) fun k => r * sc (4 ^ (g + lev (dln k l))) (nod (dln k l)) 0 + x * sc (4 ^ (g + lev (dln k l))) (nod (dln k l)) 1) ≤ bil (SS l 0 ρ) (SS l 1 z) fun k => hyp r x * hyp (sc (4 ^ (g + lev (dln k l))) (nod (dln k l)) 0) (sc (4 ^ (g + lev (dln k l))) (nod (dln k l)) 1)
  rw [bil_add, bil_mul, bil_mul, bil_mul, q.er, q.ez] at C
  --> C : r * r + x * x ≤ hyp r x * bil (SS l 0 ρ) (SS l 1 z) fun k => …
  exact mul_le_mul_of_nonpos_left (le_of_mul_le_mul_left (a := hyp r x) (by linear_combination C + hyp_sq r x) (Real.sqrt_pos.2 (by linarith only [o.sq]))) (neg_nonpos.2 K)
def Glob (ρ : ℝ) (P : ℕ → ℕ → ℝ) : Prop := 0.001 ≤ Pw ρ P ∧ Pw ρ P ≤ P 5 0 ∧ 4 * (ρ * P 5 1) ^ 2 + P 5 2 ^ 2 ≤ 4 * LIP ^ 2 * P 5 0 ∧ ∀ a b c, 0 ≤ QM ρ P a b c
lemma Fld.glob (p : 0 ≤ ρ) (z : ℝ) : Glob ρ (jet F (ρ * ρ, z)) := by
  obtain ⟨-, L, h0, -⟩ := H.fa.2.1
  --> L : 1.1 ≤ LIP;  h0 : 0 ≤ HAR
  obtain ⟨l, g, hl, i, ⟨e, rfl⟩ | ⟨-, o⟩⟩ := loc_ex H.fa p z
  --> l : ℕ;  hl : l < NL;  e : lrg l = 0;  i : InL l (ρ / 4 ^ 0) (z / 4 ^ 0)
  · simp only [pow_zero, div_one] at i
    --> i : InL l ρ z
    have ge := (H.main hl i).1
    --> ge : Geo l (SS l 0 ρ) (SS l 1 z) ρ (jet F (ρ * ρ, z))
    refine ⟨((bil_const _ _ _).ge.trans ((leaf_g2 H.fa hl i ge).u.le fun k hk => ?_)).trans ge.1, ge.2.2.1, ge.2.2.2.1, fun a b c => ?_⟩
    --> k : ℕ;  hk : k < 4  ⊢ 1e-3 ≤ lph l k 2
    · have w := (H.fa.node ((leaf_of H.fa hl).1 k hk).1).w
      --> w : 1e-3 ≤ nod (dln k l) 2
      exact w.trans (le_mul_of_one_le_left (le_trans (by norm_num) w) (one_le_pow₀ (one_le_pow₀ (by norm_num))))
    --> a b c : ℝ  ⊢ 0 ≤ QM ρ (jet F (ρ * ρ, z)) a b c
    · have := H.inner hl i e le_rfl (by unfold ZZ; positivity) a b c 0 0
      --> this : (bil (SS l 0 ρ) (SS l 1 z) fun k => 0 ^ 2 * QQ (dln k l) (lev (dln k l)) 0) ≤ OB 0 ρ z (jet F (ρ * ρ, z)) a b c 0 + ∑ k ∈ range 31, FG a b c 0 (0 k) (mod k) ρ fun f => jet G (ρ * ρ, z) (3 * k + f)
      simp [bil, OB, FG, FX] at this
      --> this : 360 * HAR * (a ^ 2 + b ^ 2 + c ^ 2) ≤ QM ρ (jet F (ρ * ρ, z)) a b c
      exact le_trans (by positivity) this
  --> l g : ℕ;  hl : l < NL;  i : InL l (ρ / 4 ^ g) (z / 4 ^ g);  o : Outs (ρ / 4 ^ g) (z / 4 ^ g)
  have o := o.mul g
  --> o : Outs (4 ^ g * (ρ / 4 ^ g)) (4 ^ g * (z / 4 ^ g))
  rw [mul_div_cancel₀ _ (by positivity), mul_div_cancel₀ _ (by positivity)] at o
  --> o : Outs ρ z
  have f := (H.out o).1; unfold Far at f
  have L : 1.05 ≤ LIP ^ 2 := by nlinarith only [L]
  simp only [Glob, f]
  --> ⊢ 1e-3 ≤ ρ ^ 2 + z ^ 2 ∧ ρ ^ 2 + z ^ 2 ≤ 1.05 * (ρ ^ 2 + z ^ 2) ∧ 4 * (ρ * 1.05) ^ 2 + (2.1 * z) ^ 2 ≤ 4 * LIP ^ 2 * (1.05 * (ρ ^ 2 + z ^ 2)) ∧ ∀ (a b c : ℝ), 0 ≤ (ρ ^ 2 + z ^ 2) / 200 * (a ^ 2 + b ^ 2 + c ^ 2) + 0.33 * ((ρ * c - z * a) ^ 2 + (ρ ^ 2 + z ^ 2) * b ^ 2)
  exact ⟨by linarith only [o.sq], by linarith only [o.sq], by linear_combination 4.2 * (ρ ^ 2 + z ^ 2) * L, fun a b c => by positivity⟩
end

def rh (y : Space) : ℝ := ‖ze y‖
def phs (y : Space) : ℂ := Complex.exp ((ze y).arg * Complex.I)
lemma phs_ph (y) : Ph (phs y) := by rw [Ph, phs, Complex.exp_ofReal_mul_I_re, Complex.exp_ofReal_mul_I_im, Real.cos_sq_add_sin_sq]
lemma emb_self (y : Space) : emb (phs y) (rh y) (y 2) = y := by
  rw [emb, phs, rh, Complex.exp_ofReal_mul_I_re, Complex.exp_ofReal_mul_I_im, Complex.norm_mul_cos_arg, Complex.norm_mul_sin_arg]
  --> ⊢ !₂[(ze y).re, (ze y).im, y.ofLp 2] = y
  ext k; /-> k : Fin 3  ⊢ !₂[(ze y).re, (ze y).im, y.ofLp 2].ofLp k = y.ofLp k -/ fin_cases k <;> simp [ze]
lemma emb_ex (y : Space) : ∃ e ρ z, Ph e ∧ 0 ≤ ρ ∧ emb e ρ z = y := ⟨_, _, _, phs_ph y, norm_nonneg _, emb_self y⟩
@[fun_prop] lemma rh_m : Measurable rh := by unfold rh ze; fun_prop
@[fun_prop] lemma phs_m : Measurable phs := ((Complex.measurable_ofReal.comp (Complex.measurable_arg.comp (by unfold ze; fun_prop : Measurable ze))).mul_const _).cexp
lemma loc_fn (F : Facts) : ∃ l g : Space → ℕ, (∀ y, LocL (l y) (g y) (rh y / 4 ^ g y) (y 2 / 4 ^ g y)) ∧
    ∀ φ : ℕ → ℕ → Space → ℂ, (∀ a b, Measurable (φ a b)) → Measurable fun y => φ (l y) (g y) y := by
  classical
  have h (y : Space) : ∃ n : ℕ, LocL n.unpair.1 n.unpair.2 (rh y / 4 ^ n.unpair.2) (y 2 / 4 ^ n.unpair.2) := by
    obtain ⟨l, g, h⟩ := loc_ex (ρ := rh y) F (norm_nonneg _) (y 2)
    --> l g : ℕ;  h : LocL l g (rh y / 4 ^ g) (y.ofLp 2 / 4 ^ g)
    exact ⟨l.pair g, by simpa⟩
  refine ⟨fun y => (Nat.find (h y)).unpair.1, fun y => (Nat.find (h y)).unpair.2, fun y => Nat.find_spec (h y), fun φ m => ?_⟩
  --> φ : ℕ → ℕ → Space → ℂ;  m : ∀ (a b : ℕ), Measurable (φ a b)
  --> ⊢ Measurable fun y => φ ((fun y => (Nat.unpair (Nat.find ⋯)).1) y) ((fun y => (Nat.unpair (Nat.find ⋯)).2) y) y
  refine Measurable.find (f := fun n : ℕ => φ n.unpair.1 n.unpair.2) (fun n => m _ _) (fun n => ?_) h
  --> n : ℕ
  --> ⊢ MeasurableSet {x | LocL (Nat.unpair n).1 (Nat.unpair n).2 (rh x / 4 ^ (Nat.unpair n).2) (x.ofLp 2 / 4 ^ (Nat.unpair n).2)}
  simp only [LocL, InL, InB, Outs, Set.ofPred_and, Set.ofPred_or]
  repeat' with_reducible first | exact MeasurableSet.const _ | apply MeasurableSet.inter | apply MeasurableSet.union
  --> ⊢ MeasurableSet {a | cro (lbx (Nat.unpair n).1 0 0) ≤ rh a / 4 ^ (Nat.unpair n).2}
  all_goals exact measurableSet_le (by fun_prop) (by fun_prop)
lemma PB.cor (k : Fin 3) : PB fun y : Space => y k := PB.norm.mono fun y => PiLp.norm_apply_le y k
def wts (s t : ℝ) : Fin 4 → ℝ := ![(1 - s) * (1 - t), s * (1 - t), (1 - s) * t, s * t]
lemma wts_sum (s t : ℝ) (f : ℕ → ℝ) : bil s t f = ∑ c, wts s t c * f c := by rw [Fin.sum_univ_four]; /-> ⊢ bil s t f = wts s t 0 * f ↑0 + wts s t 1 * f ↑1 + wts s t 2 * f ↑2 + wts s t 3 * f ↑3 -/ rfl

section
variable {F G : ℕ → ℝ × ℝ → ℝ} (H : Fld F G)
include H
lemma Fld.pb (f d) (l : d < 3) : PB fun y => jet F (cy y) f d := by
  have c : Continuous fun y => jet F (cy y) f d := by
    refine Continuous.comp (g := pd (F f) d) ?_ (by unfold cy; /-> ⊢ Continuous fun y => (y.ofLp 0 ^ 2 + y.ofLp 1 ^ 2, y.ofLp 2) -/ fun_prop)
    --> ⊢ Continuous (pd (F f) d)
    have c (v) := ((H.cF f).continuous_fderiv one_ne_zero).clm_apply (continuous_const (y := v))
    --> c : ∀ (v : ℝ × ℝ), Continuous fun x => (fderiv ℝ (F f) x) v
    interval_cases d; /-> l : 0 < 3  ⊢ Continuous (pd (F f) 0) -/ exacts [(H.cF f).continuous, c (1, 0), c (0, 1)]
  obtain ⟨B, b⟩ := (isCompact_closedBall (0 : Space) 256).exists_bound_of_continuousOn c.continuousOn
  --> B : ℝ;  b : ∀ x ∈ Metric.closedBall 0 256, ‖jet F (cy x) f d‖ ≤ B
  have p : PB fun y : Space => tlt f (d % 2) (d / 2) (y 0 ^ 2 + y 1 ^ 2) (y 2) := by
    interval_cases d <;> simp only [tlt, Nat.reduceMod, Nat.reduceDiv, one_ne_zero, if_true, if_false] <;>
      repeat' with_reducible first | exact PB.const _ | exact PB.cor _ | apply PB.add | apply PB.mul | apply PB.pow
  refine ((PB.const |B|).add p.abs).mono fun y => ?_
  --> y : Space
  --> ⊢ ‖jet F (cy y) f d‖ ≤ |B| + |tlt f (d % 2) (d / 2) (y.ofLp 0 ^ 2 + y.ofLp 1 ^ 2) (y.ofLp 2)|
  by_cases h : 16384 ≤ y 0 ^ 2 + y 1 ^ 2 ∨ 128 ≤ |y 2|
  --> h : 16384 ≤ y.ofLp 0 ^ 2 + y.ofLp 1 ^ 2 ∨ 128 ≤ |y.ofLp 2|
  · rw [cy, (H.tail h d l f).1]; /-> ⊢ ‖…‖ ≤ |B| + |tlt f (d % 2) (d / 2) (y.ofLp 0 ^ 2 + y.ofLp 1 ^ 2) (y.ofLp 2)| -/ exact le_add_of_nonneg_left (abs_nonneg _)
  --> h : ¬(16384 ≤ y.ofLp 0 ^ 2 + y.ofLp 1 ^ 2 ∨ 128 ≤ |y.ofLp 2|)
  rw [not_or, not_le, not_le] at h
  --> h : y.ofLp 0 ^ 2 + y.ofLp 1 ^ 2 < 16384 ∧ |y.ofLp 2| < 128
  refine (b y (mem_closedBall_zero_iff.2 (le_of_sq_le_sq ?_ (by norm_num)))).trans (le_add_of_le_of_nonneg (le_abs_self _) (abs_nonneg _))
  --> ⊢ ‖y‖ ^ 2 ≤ 256 ^ 2
  rw [← real_inner_self_eq_norm_sq, inn3]; /-> ⊢ y.ofLp 0 * y.ofLp 0 + y.ofLp 1 * y.ofLp 1 + y.ofLp 2 * y.ofLp 2 ≤ 256 ^ 2 -/ linarith only [h.1, asq h.2.le]
lemma Fld.lip (y z : Space) : Inner.inner ℝ (y - z) (xiF F y - xiF F z) ≤ (√(jet F (cy y) 5 0) + √(jet F (cy z) 5 0) + LIP * ‖y - z‖) ^ 2 / 8 * ‖y - z‖ ^ 2 := by
  have N {e} (p : Ph e) (v : Space) : ∃ a b c, v.ofLp = pv e a b c ∧ ‖v‖ ^ 2 = a ^ 2 + b ^ 2 + c ^ 2 := by
    obtain ⟨a, b, c, h⟩ := p.pv v.ofLp
    --> a b c : ℝ;  h : v.ofLp = pv e a b c
    exact ⟨a, b, c, h, by rw [← real_inner_self_eq_norm_sq, inn3, h, ← p.sq a b c, (pv_co e a b c).2.2]; /-> ⊢ pv e a b c 0 * pv e a b c 0 + pv e a b c 1 * pv e a b c 1 + c * c = pv e a b c 0 ^ 2 + pv e a b c 1 ^ 2 + c ^ 2 -/ ring⟩
  refine cap_lip (le_trans (by norm_num) H.fa.2.1.2.1) ((xi_cd H.cF).differentiable one_ne_zero) ((DD.jet H.cF 5).1.differentiable one_ne_zero) ?_ ?_ ?_ y z <;>
    intro y <;> obtain ⟨e, ρ, z, p, r, rfl⟩ := emb_ex y <;> obtain ⟨g0, g1, g2, g3⟩ := H.glob r z
  --> e : ℂ;  ρ z : ℝ;  p : Ph e;  r : 0 ≤ ρ;  g0 : 1e-3 ≤ Pw ρ (jet F (ρ * ρ, z))
  --> g1 : Pw ρ (jet F (ρ * ρ, z)) ≤ jet F (ρ * ρ, z) 5 0
  --> g2 : 4 * (ρ * jet F (ρ * ρ, z) 5 1) ^ 2 + jet F (ρ * ρ, z) 5 2 ^ 2 ≤ 4 * LIP ^ 2 * jet F (ρ * ρ, z) 5 0
  --> g3 : ∀ (a b c : ℝ), 0 ≤ QM ρ (jet F (ρ * ρ, z)) a b c  ⊢ 0 < jet F (cy (emb e ρ z)) 5 0
  · rw [p.cy]; /-> ⊢ 0 < jet F (ρ * ρ, z) 5 0 -/ linarith only [g0, g1]
  --> e : ℂ;  ρ z : ℝ;  p : Ph e;  r : 0 ≤ ρ;  g0 : 1e-3 ≤ Pw ρ (jet F (ρ * ρ, z))
  --> g1 : Pw ρ (jet F (ρ * ρ, z)) ≤ jet F (ρ * ρ, z) 5 0
  --> g2 : 4 * (ρ * jet F (ρ * ρ, z) 5 1) ^ 2 + jet F (ρ * ρ, z) 5 2 ^ 2 ≤ 4 * LIP ^ 2 * jet F (ρ * ρ, z) 5 0
  --> g3 : ∀ (a b c : ℝ), 0 ≤ QM ρ (jet F (ρ * ρ, z)) a b c
  --> ⊢ ∀ (v : Space), Inner.inner ℝ v ((fderiv ℝ (xiF F) (emb e ρ z)) v) ≤ jet F (cy (emb e ρ z)) 5 0 / 2 * ‖v‖ ^ 2
  · intro v; obtain ⟨a, b, c, h, n⟩ := N p v
    --> v : Space;  a b c : ℝ;  h : v.ofLp = pv e a b c;  n : ‖v‖ ^ 2 = a ^ 2 + b ^ 2 + c ^ 2
    rw [xi_inn H.cF, h, xi_quad H.cF p, p.cy, n]; /-> ⊢ Pw ρ (jet F (ρ * ρ, z)) / 2 * (a ^ 2 + b ^ 2 + c ^ 2) - QM ρ (jet F (ρ * ρ, z)) a b c ≤ jet F (ρ * ρ, z) 5 0 / 2 * (a ^ 2 + b ^ 2 + c ^ 2) -/ linear_combination g3 a b c + (a ^ 2 + b ^ 2 + c ^ 2) / 2 * g1
  --> e : ℂ;  ρ z : ℝ;  p : Ph e;  r : 0 ≤ ρ;  g0 : 1e-3 ≤ Pw ρ (jet F (ρ * ρ, z))
  --> g1 : Pw ρ (jet F (ρ * ρ, z)) ≤ jet F (ρ * ρ, z) 5 0
  --> g2 : 4 * (ρ * jet F (ρ * ρ, z) 5 1) ^ 2 + jet F (ρ * ρ, z) 5 2 ^ 2 ≤ 4 * LIP ^ 2 * jet F (ρ * ρ, z) 5 0
  --> g3 : ∀ (a b c : ℝ), 0 ≤ QM ρ (jet F (ρ * ρ, z)) a b c
  --> ⊢ ∀ (v : Space), (fderiv ℝ (fun y => jet F (cy y) 5 0) (emb e ρ z)) v ^ 2 ≤ 4 * LIP ^ 2 * jet F (cy (emb e ρ z)) 5 0 * ‖v‖ ^ 2
  · intro v; obtain ⟨a, b, c, h, n⟩ := N p v
    --> v : Space;  a b c : ℝ;  h : v.ofLp = pv e a b c;  n : ‖v‖ ^ 2 = a ^ 2 + b ^ 2 + c ^ 2
    rw [(DD.jet H.cF 5).fd, h, p.dot, p.cy, n, (pv_co e a b c).2.2]
    --> ⊢ (2 * (ρ * a) * jet F (ρ * ρ, z) 5 1 + c * jet F (ρ * ρ, z) 5 2) ^ 2 ≤ 4 * LIP ^ 2 * jet F (ρ * ρ, z) 5 0 * (a ^ 2 + b ^ 2 + c ^ 2)
    generalize jet F (ρ * ρ, z) = P at *
    --> P : ℕ → ℕ → ℝ;  g0 : 1e-3 ≤ Pw ρ P;  g1 : Pw ρ P ≤ P 5 0
    --> g2 : 4 * (ρ * P 5 1) ^ 2 + P 5 2 ^ 2 ≤ 4 * LIP ^ 2 * P 5 0;  g3 : ∀ (a b c : ℝ), 0 ≤ QM ρ P a b c
    --> ⊢ (2 * (ρ * a) * P 5 1 + c * P 5 2) ^ 2 ≤ 4 * LIP ^ 2 * P 5 0 * (a ^ 2 + b ^ 2 + c ^ 2)
    linear_combination (a ^ 2 + b ^ 2 + c ^ 2) * g2 + sq_nonneg (2 * ρ * P 5 1 * c - P 5 2 * a) + sq_nonneg (2 * ρ * P 5 1 * b) + sq_nonneg (P 5 2 * b)
lemma Fld.nobind {Z : ℝ} (Z0 : 0 < Z) (Z1 : Z ≤ ZZ) : ¬Binds Z := fun bi => by
  --> ⊢ False
  have D (f) (v : Space) : PB fun y : Space => 2 * (y 0 * v 0 + y 1 * v 1) * jet F (cy y) f 1 + v 2 * jet F (cy y) f 2 :=
    (((PB.const 2).mul (((PB.cor 0).mul (PB.const _)).add ((PB.cor 1).mul (PB.const _)))).mul (H.pb f 1 (by decide))).add ((PB.const _).mul (H.pb f 2 (by decide)))
  have J (k l) : PB fun y => Jc (xiF F) y k l := by
    have p (i) := ((PB.const (e3 k i)).mul (H.pb 1 0 (by decide))).add ((PB.cor i).mul (D 1 (e3 k)))
    --> p : ∀ (i : Fin 3), PB fun x => (e3 k).ofLp i * jet F (cy x) 1 0 + x.ofLp i * (2 * (x.ofLp 0 * (e3 k).ofLp 0 + x.ofLp 1 * (e3 k).ofLp 1) * jet F (cy x) 1 1 + (e3 k).ofLp 2 * jet F (cy x) 1 2)
    simp only [Jc, xi_fd H.cF]
    fin_cases l; exacts [p 0, p 1, D 2 (e3 k)]
  obtain ⟨ψ, t, -, a, a0, I⟩ := bi.neg (w := wF F) Z0 (xi_cd H.cF) J H.x0 (DD.jet H.cF 0).1 (H.pb 0 0 (by decide))
    (fun k => by unfold d3; simp only [(DD.jet H.cF 0).fd]; exact D 0 _) (fun _ => rfl) (w0 := 0.001) (by norm_num) fun y => by
      --> y : Space  ⊢ 1e-3 ≤ wF F y
      obtain ⟨e, ρ, z, p, r, rfl⟩ := emb_ex y; rw [wF_eq H.cF p]; /-> e : ℂ;  ρ z : ℝ;  p : Ph e;  r : 0 ≤ ρ  ⊢ 1e-3 ≤ Pw ρ (jet F (ρ * ρ, z)) -/ exact (H.glob r z).1
  --> ψ : Cf 10 → ℝ;  t : Test ψ;  a : ℝ;  a0 : a < 0
  --> I : HasI (Lden Z (wF F) (fun y => jet F (cy y) 0 0) (xiF F) ψ) a
  obtain ⟨l, g, lo, me⟩ := loc_fn H.fa
  --> l g : Space → ℕ;  lo : ∀ (y : Space), LocL (l y) (g y) (rh y / 4 ^ g y) (y.ofLp 2 / 4 ^ g y)
  --> me : ∀ (φ : ℕ → ℕ → Space → ℂ), (∀ (a b : ℕ), Measurable (φ a b)) → Measurable fun y => φ (l y) (g y) y
  have ca (x : ℝ) (g : ℕ) : x = 4 ^ g * (x / 4 ^ g) := (mul_div_cancel₀ _ (by positivity)).symm
  have ge (y) := H.g2 (lo y) (ca _ _) (ca _ _)
  --> ge : ∀ (y : Space), G2 LIP (fun c => sc (4 ^ (g y + lev (dln c (l y)))) (nod (dln c (l y)))) (SS (l y) 0 (rh y / 4 ^ g y)) (SS (l y) 1 (y.ofLp 2 / 4 ^ g y)) (rh y) (y.ofLp 2) (Pw (rh y) (jet F (rh y * rh y, y.ofLp 2))) (rh y * jet F (rh y * rh y, y.ofLp 2) 1 0) (jet F (rh y * rh y, y.ofLp 2) 2 0) √(jet F (rh y * rh y, y.ofLp 2) 5 0)
  have nd (y c) (h : c < 4) : dln c (l y) < NN ∧ lev (dln c (l y)) = min (g y + lev (dln c (l y))) 3 := by
    obtain ⟨a, b⟩ := (leaf_of H.fa (lo y).1).1 c h
    --> a0 : a✝ < 0;  I : HasI (Lden Z (wF F) (fun y => jet F (cy y) 0 0) (xiF F) ψ) a✝;  a : dln c (l y) < NN
    --> b : lev (dln c (l y)) < 3 ∧ lrg (l y) = 0 ∨ lev (dln c (l y)) = 3 ∧ lrg (l y) = 1
    refine ⟨a, ?_⟩; /-> ⊢ lev (dln c (l y)) = min (g y + lev (dln c (l y))) 3 -/ rcases (lo y).2.2 with h | ⟨h, -⟩ <;> omega
  refine a0.not_ge (nbody Z0.le (Z1.trans H.fa.2.1.1) H.fa.2.1.2.2.1 H.x0 (vf_all (F := fun f => F (3 + f)) (fun _ => H.cF _) 0).1
    (fun k => (vf_all (F := fun f => G (3 * k + f)) (fun _ => H.cG _) (Numerics.mod k)).1)
    (fun y => wts (SS (l y) 0 (rh y / 4 ^ g y)) (SS (l y) 1 (y 2 / 4 ^ g y))) (fun y c => ?_) (fun y => ?_) (fun y c k => jas (dln c (l y)) 1 k * phs y ^ Numerics.mod k)
    (fun y c X => QQ (dln c (l y)) (g y + lev (dln c (l y))) fun k => X k * conj (phs y) ^ Numerics.mod k)
    (fun y z c k => sc (4 ^ (g y + lev (dln c (l y)))) (nod (dln c (l y))) 13 + sc (4 ^ (g z + lev (dln k (l z)))) (nod (dln k (l z))) 13 +
      ∑ m ∈ range 6, TT (dln c (l y)) (g y + lev (dln c (l y))) (dln k (l z)) (g z + lev (dln k (l z))) m * cheb m ((phs y).re * (phs z).re + (phs y).im * (phs z).im))
    (fun k => ?_) (fun k => ?_) (fun y q t X => ?_) (fun y z n => ?_) (fun x σ => ?_) t I)
  --> y : Space;  c : Fin 4  ⊢ 0 ≤ wts (SS (l y) 0 (rh y / 4 ^ g y)) (SS (l y) 1 (y.ofLp 2 / 4 ^ g y)) c
  · obtain ⟨a, b, d, e⟩ := (ge y).u
    --> a0 : a✝ < 0;  I : HasI (Lden Z (wF F) (fun y => jet F (cy y) 0 0) (xiF F) ψ) a✝
    --> a : 0 ≤ SS (l y) 0 (rh y / 4 ^ g y);  b : 0 ≤ 1 - SS (l y) 0 (rh y / 4 ^ g y)
    --> d : 0 ≤ SS (l y) 1 (y.ofLp 2 / 4 ^ g y);  e : 0 ≤ 1 - SS (l y) 1 (y.ofLp 2 / 4 ^ g y)
    fin_cases c; /-> ⊢ 0 ≤ wts (SS (l y) 0 (rh y / 4 ^ g y)) (SS (l y) 1 (y.ofLp 2 / 4 ^ g y)) ((fun i => i) ⟨0, ⋯⟩) -/ exacts [mul_nonneg b e, mul_nonneg a e, mul_nonneg b d, mul_nonneg a d]
  --> y : Space  ⊢ ∑ c, wts (SS (l y) 0 (rh y / 4 ^ g y)) (SS (l y) 1 (y.ofLp 2 / 4 ^ g y)) c = 1
  · simp only [Fin.sum_univ_four, wts, Matrix.cons_val]; /-> ⊢ (1 - SS (l y) 0 (rh y / 4 ^ g y)) * (1 - SS (l y) 1 (y.ofLp 2 / 4 ^ g y)) + SS (l y) 0 (rh y / 4 ^ g y) * (1 - SS (l y) 1 (y.ofLp 2 / 4 ^ g y)) + (1 - SS (l y) 0 (rh y / 4 ^ g y)) * SS (l y) 1 (y.ofLp 2 / 4 ^ g y) + SS (l y) 0 (rh y / 4 ^ g y) * SS (l y) 1 (y.ofLp 2 / 4 ^ g y) = 1 -/ ring
  --> k : ℕ
  --> ⊢ Measurable fun y => ∑ c, ↑(wts (SS (l y) 0 (rh y / 4 ^ g y)) (SS (l y) 1 (y.ofLp 2 / 4 ^ g y)) c) * (↑(jas (dln (↑c) (l y)) 1 k) * phs y ^ mod k)
  · refine me (fun l g y => ∑ c, wts (SS l 0 (rh y / 4 ^ g)) (SS l 1 (y 2 / 4 ^ g)) c * (jas (dln c l) 1 k * phs y ^ Numerics.mod k)) fun l g => ?_
    --> lo : ∀ (y : Space), LocL (l✝ y) (g✝ y) (rh y / 4 ^ g✝ y) (y.ofLp 2 / 4 ^ g✝ y)
    --> me : ∀ (φ : ℕ → ℕ → Space → ℂ), (∀ (a b : ℕ), Measurable (φ a b)) → Measurable fun y => φ (l✝ y) (g✝ y) y
    --> ge : ∀ (y : Space), G2 LIP (fun c => sc (4 ^ (g✝ y + lev (dln c (l✝ y)))) (nod (dln c (l✝ y)))) (SS (l✝ y) 0 (rh y / 4 ^ g✝ y)) (SS (l✝ y) 1 (y.ofLp 2 / 4 ^ g✝ y)) (rh y) (y.ofLp 2) … … (jet F (rh y * rh y, y.ofLp 2) 2 0) …
    --> nd : ∀ (y : Space), ∀ c < 4, dln c (l✝ y) < NN ∧ lev (dln c (l✝ y)) = min (g✝ y + lev (dln c (l✝ y))) 3
    --> l g : ℕ
    --> ⊢ Measurable fun y => ∑ c, ↑(wts (SS l 0 (rh y / 4 ^ g)) (SS l 1 (y.ofLp 2 / 4 ^ g)) c) * (↑(jas (dln (↑c) l) 1 k) * phs y ^ mod k)
    simp only [Fin.sum_univ_four, wts, Matrix.cons_val, SS]; fun_prop
  --> k : ℕ  ⊢ ∃ B, ∀ (y : Space) (c : Fin 4), ‖↑(jas (dln (↑c) (l y)) 1 k) * phs y ^ mod k‖ ≤ B
  · refine ⟨∑ n ∈ range NN, |jas n 1 k|, fun y c => ?_⟩
    --> y : Space;  c : Fin 4  ⊢ ‖↑(jas (dln (↑c) (l y)) 1 k) * phs y ^ mod k‖ ≤ ∑ n ∈ range NN, |jas n 1 k|
    rw [norm_mul, norm_pow, (phs_ph y).one, one_pow, mul_one, Complex.norm_real]
    --> ⊢ ‖jas (dln (↑c) (l y)) 1 k‖ ≤ ∑ n ∈ range NN, |jas n 1 k|
    exact single_le_sum (f := fun n => |jas n 1 k|) (fun _ _ => abs_nonneg _) (mem_range.2 (nd y c c.2).1)
  --> y : Space;  q : Fin 3 → ℝ;  t : ℝ;  X : ℕ → ℂ
  --> ⊢ ∑ c, wts (SS (l y) 0 (rh y / 4 ^ g y)) (SS (l y) 1 (y.ofLp 2 / 4 ^ g y)) c * (t ^ 2 * QQ (dln (↑c) (l y)) (g y + lev (dln (↑c) (l y))) fun k => X k * (starRingEnd ℂ) (phs y) ^ mod k) ≤ ob Z HAR (wF F) (fun y => jet F (cy y) 0 0) (xiF F) y q t + (flux (vf 0 fun f => F (3 + f)) y q t).re + ∑ k ∈ range 31, ((starRingEnd ℂ) (X k) * flux (vf (mod k) fun f => G (3 * k + f)) y q t).re
  · obtain ⟨a, b, c, rfl⟩ := (phs_ph y).pv q
    --> a0 : a✝ < 0;  I : HasI (Lden Z (wF F) (fun y => jet F (cy y) 0 0) (xiF F) ψ) a✝;  b c : ℝ
    --> ⊢ … ≤ ob Z HAR (wF F) (fun y => jet F (cy y) 0 0) (xiF F) y (pv (phs y) a b c) t + (flux (vf 0 fun f => F (3 + f)) y (pv (phs y) a b c) t).re + ∑ k ∈ range 31, ((starRingEnd ℂ) (X k) * flux (vf (mod k) fun f => G (3 * k + f)) y (pv (phs y) a b c) t).re
    have O := ob_eq H.cF (phs_ph y) Z (rh y) (y 2) a b c t
    --> O : ob Z HAR (wF F) (fun y => jet F (cy y) 0 0) (xiF F) (emb (phs y) (rh y) (y.ofLp 2)) (pv (phs y) a b c) t + (flux (vf 0 fun f => F (3 + f)) (emb (phs y) (rh y) (y.ofLp 2)) (pv (phs y) a b c) t).re = OB Z (rh y) (y.ofLp 2) (jet F (rh y * rh y, y.ofLp 2)) a b c t
    have E := H.one (lo y) (ca _ _) (ca _ _) Z0.le Z1 a b c t fun k => X k * conj (phs y) ^ Numerics.mod k
    --> E : (bil (SS (l y) 0 (rh y / 4 ^ g y)) (SS (l y) 1 (y.ofLp 2 / 4 ^ g y)) fun k => t ^ 2 * QQ (dln k (l y)) (g y + lev (dln k (l y))) fun k => X k * (starRingEnd ℂ) (phs y) ^ mod k) ≤ OB Z (rh y) (y.ofLp 2) (jet F (rh y * rh y, y.ofLp 2)) a b c t + ∑ k ∈ range 31, FG a b c t (X k * (starRingEnd ℂ) (phs y) ^ mod k) (mod k) (rh y) fun f => jet G (rh y * rh y, y.ofLp 2) (3 * k + f)
    rw [emb_self] at O; rw [wts_sum] at E; rw [O]
    --> O : ob Z HAR (wF F) (fun y => jet F (cy y) 0 0) (xiF F) y (pv (phs y) a b c) t + (flux (vf 0 fun f => F (3 + f)) y (pv (phs y) a b c) t).re = …
    --> E : ∑ c, wts (SS (l y) 0 (rh y / 4 ^ g y)) (SS (l y) 1 (y.ofLp 2 / 4 ^ g y)) c * (t ^ 2 * QQ (dln (↑c) (l y)) (g y + lev (dln (↑c) (l y))) …) ≤ …
    --> ⊢ … ≤ OB Z (rh y) (y.ofLp 2) (jet F (rh y * rh y, y.ofLp 2)) a b c t + …
    refine E.trans_eq (congrArg _ (sum_congr rfl fun k _ => ?_))
    --> k : ℕ;  x✝ : k ∈ range 31
    --> ⊢ (FG a b c t (X k * (starRingEnd ℂ) (phs y) ^ mod k) (mod k) (rh y) fun f => jet G (rh y * rh y, y.ofLp 2) (3 * k + f)) = …
    have V := vf_flux (F := fun f => G (3 * k + f)) (fun _ => H.cG _) (phs_ph y) (Numerics.mod k) (rh y) (y 2) a b c t
    have e (X Y : ℂ) (m : ℕ) (a b : ℝ) : (conj X * (Y ^ m * ⟨a, b⟩)).re = (X * conj Y ^ m).re * a + (X * conj Y ^ m).im * b := by
      rw [← map_pow]; generalize Y ^ m = Y; simp; /-> ⊢ X.re * (Y.re * a - Y.im * b) + X.im * (Y.re * b + Y.im * a) = (X.re * Y.re + X.im * Y.im) * a + (-(X.re * Y.im) + X.im * Y.re) * b -/ ring
    rw [emb_self] at V; rw [V, e]; rfl
  --> y z : Space;  n : y ≠ z  ⊢ (long)
  · have L := H.lip y z
    --> L : Inner.inner ℝ (y - z) (xiF F y - xiF F z) ≤ (√(jet F (cy y) 5 0) + √(jet F (cy z) 5 0) + LIP * ‖y - z‖) ^ 2 / 8 * ‖y - z‖ ^ 2
    --> ⊢ (long)
    have e (y) := (phs_ph y).xi F (rh y) (y 2)
    --> e : ∀ (y : Space), xiF F (emb (phs y) (rh y) (y.ofLp 2)) = emb (phs y) (rh y * jet F (rh y * rh y, y.ofLp 2) 1 0) (jet F (rh y * rh y, y.ofLp 2) 2 0)
    --> ⊢ (long)
    have c (y) := (phs_ph y).cy (rh y) (y 2)
    --> c : ∀ (y : Space), cy (emb (phs y) (rh y) (y.ofLp 2)) = (rh y * rh y, y.ofLp 2)  ⊢ (long)
    have w (y) := wF_eq H.cF (phs_ph y) (rh y) (y 2)
    --> w : ∀ (y : Space), wF F (emb (phs y) (rh y) (y.ofLp 2)) = Pw (rh y) (jet F (rh y * rh y, y.ofLp 2))
    --> ⊢ (long)
    simp only [emb_self] at e c w
    --> e : ∀ (y : Space), xiF F y = …;  c : ∀ (y : Space), cy y = (rh y * rh y, y.ofLp 2)
    --> w : ∀ (y : Space), wF F y = Pw (rh y) (jet F (rh y * rh y, y.ofLp 2))  ⊢ (long)
    rw [e y, e z, c y, c z] at L
    --> L : Inner.inner ℝ (y - z) (emb (phs y) (rh y * jet F (rh y * rh y, y.ofLp 2) 1 0) (jet F (rh y * rh y, y.ofLp 2) 2 0) - emb (phs z) (rh z * jet F (rh z * rh z, z.ofLp 2) 1 0) (jet F (rh z * rh z, z.ofLp 2) 2 0)) ≤ (√(jet F (rh y * rh y, y.ofLp 2) 5 0) + √(jet F (rh z * rh z, z.ofLp 2) 5 0) + LIP * ‖y - z‖) ^ 2 / 8 * ‖y - z‖ ^ 2
    --> ⊢ (long)
    have T := (ge y).two (ge z) (phs_ph y) (phs_ph z) (le_trans (by norm_num) H.fa.2.1.2.1) (Real.sqrt_nonneg _) (Real.sqrt_nonneg _) (d := y - z) (by rw [emb_self, emb_self])
      (norm_sub_pos_iff.2 n) L fun c hc k hk => (H.fa.pairs (nd y c hc).1 (nd z k hk).1 (nd y c hc).2 (nd z k hk).2).at (phs_ph y) (phs_ph z)
    simp only [wts_sum] at T
    rw [e y, e z, w y, w z]; exact T
  --> x : Cf 10;  σ : Fin 10 → Fin 4  ⊢ (long)
  · simp only [Finset.sum_apply]
    exact alg (fun i => dln (σ i) (l (x i))) (fun i => g (x i) + lev (dln (σ i) (l (x i)))) (fun i => phs (x i)) (fun i => (nd _ _ (σ i).2).2) fun i => phs_ph _
end

theorem both (F : Facts) {a b : ℝ} (p : a ≤ ZZ) (q : 9 < b) : Claim a ∧ ¬Claim b := by
  obtain ⟨F, G, H⟩ := fld_ex F
  --> F G : ℕ → ℝ × ℝ → ℝ;  H : Fld F G
  exact claim_of (fun Z Z0 Z1 => H.nobind Z0 (Z1.trans p)) q
end

theorem main : Facts → Claim (6.90800) ∧ ¬Claim (9.000000000000000000000000000001) :=
  fun F => both F (by rw [Numerics.ZZ, F.1]; norm_num) (by norm_num)
```
